# A Wigner crystal of the two-dimensional electron gas (rs = 10) in a magnetic field: bounds proved in Lean

## Problem

The system is the two-dimensional electron gas, with one electron for each 60° rhombus of side 19.05 bohr, so that the Wigner–Seitz radius is 10 bohr. The electrons are nonrelativistic, have spin 1/2 and repel as 1/r, and a rigid, uniform positive background makes the system neutral. The energy includes the background's own. The n² electrons move in a plane, and the background covers n × n cells of it, in the limit of large n.

A uniform magnetic field of B = 0.14 atomic units perpendicular to the plane, which makes the filling factor about 1/7, is expected to freeze the electrons into a Wigner crystal. Their spins are all aligned, and each one's kinetic energy is (p + A)² / 2 − B / 2, so that it is measured from the lowest Landau level. You may not assume that they stay in that level, or that they form a lattice. I want rigorous lower and upper bounds on the ground-state energy, in hartree per electron.

## Result

The exact value is between -0.10684073 and -0.10555488. The bounds differ by 1.2% of the size of the lower one.

## The claim in Lean 4

```lean
import Mathlib

open MeasureTheory

abbrev Space := EuclideanSpace ℝ (Fin 2)

/-- `ψ` is a normalised state of `N` electrons, of which the first `up` have spin up. -/
def IsState (N up : ℕ) (ψ : (Fin N → Space) → ℂ) : Prop :=
  ContDiff ℝ (⊤ : ℕ∞) ψ ∧ HasCompactSupport ψ ∧
    (∀ i j : Fin N, i ≠ j → (i.val < up ↔ j.val < up) → ∀ x, ψ (x ∘ Equiv.swap i j) = -ψ x) ∧
    (∫ x, ‖ψ x‖ ^ 2) = 1

/-- The vector potential of a uniform magnetic field `B` along the z axis. -/
noncomputable def vectorPotential (B : ℝ) (r : Space) : Fin 2 → ℝ :=
  ![-(B * r 1 / 2), B * r 0 / 2]

noncomputable def kinetic {N : ℕ} (B : ℝ) (ψ : (Fin N → Space) → ℂ) : ℝ :=
  1 / 2 * ∫ x, ∑ i, ∑ k, ‖fderiv ℝ ψ x (Pi.single i (EuclideanSpace.single k 1)) +
    Complex.I * (vectorPotential B (x i) k : ℝ) * ψ x‖ ^ 2

/-- The mean energy of `ψ` in the field `B`, without the spins' Zeeman energy, if electrons at `x`
have the potential energy `V x`. -/
noncomputable def energy {N : ℕ} (B : ℝ) (V : (Fin N → Space) → ℝ) (ψ : (Fin N → Space) → ℂ) : ℝ :=
  kinetic B ψ + ∫ x, V x * ‖ψ x‖ ^ 2

/-- The magnetic field, in atomic units. -/
noncomputable def field : ℝ := 0.14

/-- The edges of a cell, which has one electron and a unit of uniform positive charge. -/
noncomputable def edge : Fin 2 → Space :=
  ![!₂[19.05, 0], !₂[9.525, 9.525 * √3]]

/-- The electric potential at `r` of the positive charge in `n` cells along each edge. -/
noncomputable def background (n : ℕ) (r : Space) : ℝ :=
  ∫ t in Set.Icc (0 : Fin 2 → ℝ) (fun _ => n), 1 / ‖r - ∑ k, t k • edge k‖

/-- The Coulomb energy of electrons at `x` and of that positive charge. -/
noncomputable def coulomb {N : ℕ} (n : ℕ) (x : Fin N → Space) : ℝ :=
  (∑ i, ∑ j ∈ Finset.Iio i, 1 / ‖x i - x j‖) - (∑ i, background n (x i)) +
    (∫ t in Set.Icc (0 : Fin 2 → ℝ) (fun _ => n), background n (∑ k, t k • edge k)) / 2

/-- At every large enough size, every state's energy per electron, measured from the lowest Landau
level, is at least `bound`. -/
def Claim (bound : ℝ) : Prop :=
  ∀ᶠ n : ℕ in Filter.atTop, ∀ ψ, IsState (n ^ 2) 0 ψ →
    n ^ 2 * (bound + field / 2) ≤ energy field (coulomb n) ψ
```

## Numerical facts

These assertions were checked in ball arithmetic. The proof assumes them, as the proposition `Facts` about exact real numbers, with their definitions in the namespace `Numerics`. A body of `...` stands for an array in the certificate.

```python
bits = 128
# ===== Lower bound: a two-point certificate for particles that carry marks =====
def siz(a: Nat) -> Nat: ...
def par(a: Nat) -> Real: ...
def bed(a: Nat) -> Real: ...
def spd(a: Nat) -> Nat: ...
def Fd(a: Nat, b: Nat, c: Nat, d: Nat) -> Real: ...
def Kd(a: Nat, b: Nat, c: Nat, d: Nat, e: Nat) -> Real: ...
def Tt(a: Nat, b: Nat, c: Nat, d: Nat) -> Real: ...
def Df(a: Nat, b: Nat) -> Real: ...
def Qc(a: Nat, b: Nat) -> Real: ...
def nub(a: Nat, b: Nat) -> Real: ...
def Jc(a: Nat) -> Real: ...
def dm(a: Nat, b: Nat) -> Real: ...
def dv(a: Nat, b: Nat) -> Nat: ...
def cb(a: Nat) -> Real: ...
def sn(a: Nat) -> Real: ...
def side(a: Nat) -> Nat: ...
def tail(a: Nat) -> Nat: ...
def xa(a: Nat) -> Real: ...
def xb(a: Nat) -> Real: ...
def wide(a: Nat) -> Nat: ...
def start(a: Nat) -> Nat: ...
def kmax(a: Nat) -> Nat: ...
nL = siz(0)
nA = siz(1)
nD = siz(2)
nC = siz(3)
nI = siz(4)
kp = siz(5)
ap = 19.05 * sqrt(0.14)
rh = 2 / (sqrt(3) * ap ** 2)
kc = 1 / sqrt(0.14) * (2 / sqrt(pi))
def jj(k: Nat) -> Nat:
    return k if k < nL else 0
def be(k: Nat) -> Real:
    return bed(0 if k < nL else k)
def bs(z: Nat, k: Nat) -> Real:
    return be(k) if z == 0 else 1 / (4 * be(k))
def sp(a: Nat) -> Nat:
    return min(spd(a), 4)
def ev(o: Nat) -> Real:
    return real(1) if o == 0 else -1
@table(nD, 5, nA)
def Fn(a: Nat, b: Nat, k: Nat) -> Real:
    return sum(Fd(3 if a == 4 else a, b, k, u) for u in range(3))
def fs(a: Nat, b: Nat) -> Nat:
    return sp(a) if b == 4 else sp(a) + 1 - 2 * (b % 2)
@table(nD, 5, nA)
def dF(a: Nat, b: Nat, k: Nat) -> Real:
    return 2 * (((real(k) + 1) * Fn(a, b, k + 1) if k + 1 < nL else 0) - be(k) * Fn(a, b, k))
@table(2, nD + 1, nD + 1, nA)
def Kc(o: Nat, a: Nat, b: Nat, k: Nat) -> Real:
    return sum(Kd(o, a, b, k, u) for u in range(3))
def ks(o: Nat, a: Nat, b: Nat) -> Nat:
    return (sp(a) - sp(b)) + (sp(b) - sp(a)) if o == 0 else sp(a) + sp(b)
gm = 1 / (4 * bed(0))
@table(10, nL, nL, nL)
def Lg(s: Nat, j: Nat, m: Nat, l: Nat) -> Real:
    return (gm / pi * (2 * gm) ** s if m == l else 0) if j == 0 else (4 * (gm * (real(s) + 2 * real(m) + 1) * Lg(s, j - 1, m, l) - m * (real(s) + m) * Lg(s, j - 1, m - 1, l) - gm ** 2 * Lg(s, j - 1, m + 1, l)) if j + m < nL else 0)
def Hc(s: Nat, k: Nat, l: Nat) -> Real:
    return (Lg(s, k, 0, l) if l < nL else 0) if k < nL else (bs(1, k) / pi * (2 * bs(1, k)) ** s if k == l else 0)
@table(2, 2, nD + 1, nD + 1, nA)
def Kz(z: Nat, o: Nat, a: Nat, b: Nat, l: Nat) -> Real:
    return Kc(o, a, b, l) if z == 0 else sum(Kc(o, a, b, k) * Hc(ks(o, a, b), k, l) for k in range(nA))
@table(nC + 1)
def cm(k: Nat) -> Real:
    return (sn(k) ** 2 + sn(k) * sn(k + 1) + sn(k + 1) ** 2) / 3 if k < nC else par(6)
@table(nC + 1)
def cw(k: Nat) -> Real:
    return kc * (sn(k + 1) - sn(k)) if k < nC else 0
@table(nC + 1)
def wR(k: Nat) -> Real:
    return par(7) if k == nC else (cw(k) if siz(6) <= k else 0)
@table(nC + 1)
def wF(k: Nat) -> Real:
    return -par(7) if k == nC else (0 if siz(6) <= k else cw(k))
@table(2, nC + 1)
def mz(z: Nat, k: Nat) -> Real:
    return cm(k) if z == 0 else 1 / (4 * cm(k))
@table(2, nC + 1)
def wz(z: Nat, k: Nat) -> Real:
    return wR(k) / 2 if z == 0 else wF(k) * (mz(1, k) / pi) / 2
assert nL <= nA and 6 <= nD and 2 <= kp and 0 < par(0) and 0 < sn(0) and 0 < par(8)
assert all((sn(0) / 2) ** 2 < be(k) for k in range(nA))
assert all((sn(0) / 2) ** 2 < cm(k) for k in range(nC + 1))
assert all(sn(k) < sn(k + 1) for k in range(nC))
assert sp(0) == 0 and sp(1) == 0 and sp(2) == 0 and sp(3) == 1 and sp(4) == 1 and sp(5) == 1 and sp(nD) == 0
assert all(0 <= Fn(2, 4, k) and Fn(5, 4, k) == dF(2, 4, k) for k in range(nA))
assert all(not (a == 1 or (a == 0 and b == 4) or ((a == 3 or a == 4) and b % 2 == 0) or (sp(a) == 0 and b % 2 == 1)) or all(Fn(a, b, k) == 0 for k in range(nA)) for a in range(nD) for b in range(5))
assert all(dv(a, s) < nD for a in range(nD) for s in range(2)) and dv(3, 1) == 0 and dm(3, 1) == -1 and dm(4, 1) == 0
def nF(a: Nat, k: Nat) -> Real:
    return 2 * real(sp(a)) * Fn(a, 4, k) + (dF(a, 4, k - 1) if 0 < k else 0)
assert all(a == 3 or a == 4 or (dv(a, s) == 0 and all(Fn(a, s, k) == 0 for k in range(nA))) or (5 <= dv(a, s) and sp(dv(a, s)) + 2 * s == sp(a) + 1 and all(dm(a, s) * Fn(dv(a, s), 4, k) == (dF(a, 4, k) if s == 0 else nF(a, k)) and (s == 0 or k + 1 < nL or dF(a, 4, k) == 0) for k in range(nA))) for a in range(nD) for s in range(2))
assert all(not ((a == nD and b < nD) or (o == 1 and ks(o, a, b) == 0)) or all(Kc(o, a, b, k) == 0 for k in range(nA)) for o in range(2) for a in range(nD + 1) for b in range(nD + 1))
def Ts(a: Nat, b: Nat, c: Nat) -> Real:
    return Tt(0, a, b, c) + Tt(1, a, b, c) - (Df(a, c) if b == 0 else 0) - (Qc(b, c) if a == 2 else 0)
assert all(Ts(a, b, c) + Ts(b, a, c) == 0 and (Tt(0, a, b, c) == 0 or (sp(c) == sp(a) + sp(b) and (a == 2 or 5 <= a))) and (Tt(1, a, b, c) == 0 or (sp(c) == sp(a) + sp(b) and (c == 2 or 5 <= c))) for a in range(nD) for b in range(nD) for c in range(nD))
assert all(nub(a, b) == 0 or (sp(b) == sp(a) and (a == 2 or 5 <= a) and (b == 2 or 5 <= b)) for a in range(nD) for b in range(nD))
assert cb(nD) == 1
assert all(Jc(a) == 0 or (sp(a) == 1 and 5 <= a) for a in range(nD))
def K0(a: Nat, b: Nat) -> Real:
    return sum(Kc(0, a, b, k) * (real(1) if jj(k) == 0 else 0) for k in range(nA)) if sp(a) == sp(b) else 0
def IK(a: Nat, b: Nat) -> Real:
    return sum(Kc(0, a, b, k) * (pi * factorial(jj(k)) / be(k) ** (jj(k) + 1)) for k in range(nA)) if sp(a) == sp(b) else 0
def lin(a: Nat) -> Real:
    return rh * sum((IK(a, b) + IK(b, a)) * cb(b) for b in range(nD + 1))
c0 = -kc * (sn(0) + rh * (pi / sn(0))) / 2 + sum(wF(k) * (rh * (pi / cm(k)) - 1) for k in range(nC + 1)) / 2 - rh * sum(IK(a, b) * (cb(a) * cb(b)) for a in range(nD + 1) for b in range(nD + 1))
def el(a: Nat, b: Nat, c: Nat, d: Nat, X: Real) -> Real:
    return X if a == c and b == d else 0
@table(nD, nD, 10)
def Oc(a: Nat, b: Nat, h: Nat) -> Real:
    return el(a, b, 0, 0, c0 - par(1) - par(2) - K0(nD, nD) - par(8) + lin(nD)) + el(a, b, 4, 4, 1 / 2) + el(a, b, 3, 3, 2 * par(2)) + el(a, b, 3, 4, 2 * par(2)) + el(a, b, 1, 1, par(4)) if h == 0 else Qc(a, b) - Df(a, b) + el(a, b, 3, 3, 2 * par(9)) + el(a, b, 3, 4, 2 * par(9)) - el(a, b, 0, 0, par(9)) + (2 * Jc(a) if b == 3 else 0) + (lin(a) - K0(a, nD) if b == 0 else 0) if h == 1 else -K0(a, b) - (par(8) if b == a else 0) if h == 2 else el(a, b, 1, 1, par(5)) - Qc(a, b) if h == 3 else el(a, b, 0, 0, -par(3)) if h == 4 else el(a, b, 0, 0, par(3)) if h == 5 else nub(a, b) + el(a, b, 4, 5, kp * (par(2) - 1 / 2)) + el(a, b, 3, 5, kp * par(2)) if h == 6 else nub(a, b) if h == 7 else el(a, b, 5, 5, real(kp) ** 2 / 8) - el(a, b, 0, 0, par(4) * real(kp) ** 2) if h == 8 else el(a, b, 0, 0, -par(5) * real(kp) ** 2)
def hi(h: Nat) -> Nat:
    return 2 if h == 2 else 1 if h == 1 or h == 3 or h == 9 else 0
def hj(h: Nat) -> Nat:
    return 2 if 8 <= h else 1 if 4 <= h else 0
def hl(h: Nat) -> Nat:
    return 0 if h == 3 or h == 5 else 2 if h == 6 or h == 9 else 3 if 7 <= h else 1
def hs(a: Nat) -> Nat:
    return 2 if a == 0 else 0 if a == 2 or 5 <= a else 1
def he(a: Nat, b: Nat, h: Nat) -> Nat:
    return 2 * kp * hi(h) + hs(a) + hs(b) + 2 * hl(h)
assert all(4 <= he(a, b, h) or Oc(a, b, h) == 0 for a in range(nD) for b in range(nD) for h in range(10))
# Taylor models on interval i: ten coefficients and a remainder. Sides: 0 distance, 1 wave number, 2 crowding.
def ord(i: Nat) -> Nat:
    return 10 if tail(i) == 0 else 0
def sg(l: Nat, X: Real) -> Real:
    return X if l < 10 else abs(X)
def b0(i: Nat) -> Real:
    return bs(side(i), wide(side(i)))
assert all(start(z) < nI and side(start(z)) == z and xa(start(z)) == 0 for z in range(3))
assert all(0 <= xa(i) and xa(i) < xb(i) and (tail(i) != 0 or (side(i) == 2 and 1 <= xb(i)) or (i + 1 < nI and side(i + 1) == side(i) and xa(i + 1) == xb(i))) for i in range(nI))
assert all(tail(i) == 0 or (side(i) < 2 and 0 < xa(i) and 20 <= 2 * b0(i) * xa(i) ** 2 and all(k == wide(side(i)) or real(10 + 2 * jj(k)) <= 2 * (bs(side(i), k) - b0(i)) * xa(i) ** 2 for k in range(nA)) and ((0 <= wz(side(i), nC) and 2 <= 2 * (b0(i) - mz(side(i), nC)) * xa(i) ** 2) if side(i) == 0 else b0(i) <= mz(side(i), nC))) for i in range(nI))
assert all(0 <= wz(z, k) for z in range(2) for k in range(nC))
def xv(i: Nat, l: Nat) -> Real:
    return xa(i) if l == 0 else xb(i) - xa(i) if l == 1 else 0
@table(nI, max(6 * kp + 8, 2 * nL + 10), 11)
def pw(i: Nat, n: Nat, l: Nat) -> Real:
    return (real(1) if l == 0 else 0) if n == 0 else ((sum(pw(i, n - 1, u) * xv(i, (l - u)) for u in range(l + 1)) if l < ord(i) else 0) if l < 10 else sum(abs(pw(i, n - 1, u)) * abs(xv(i, v)) if ord(i) <= u + v else 0 for u in range(11) for v in range(11)))
def e1(X: Real, l: Nat) -> Real:
    return sg(l, (-X) ** l / factorial(l))
def e2(X: Real, l: Nat) -> Real:
    return sg(l, (-X) ** (l // 2) / factorial(l // 2)) if l % 2 == 0 else 0
def gs(i: Nat, X: Real, l: Nat) -> Real:
    @table(l + 1)
    def f(m: Nat) -> Real:
        return e1(2 * X * xa(i) * (xb(i) - xa(i)), m)
    @table(l + 1)
    def g(m: Nat) -> Real:
        return e2(X * (xb(i) - xa(i)) ** 2, m)
    return sg(l, exp(-X * xa(i) ** 2)) * ((sum(f(u) * g((l - u)) for u in range(l + 1)) if l < ord(i) else 0) if l < 10 else sum(abs(f(u)) * abs(g(v)) if ord(i) <= u + v else 0 for u in range(11) for v in range(11)))
nR = start(2)
@table(nR, nA, 11)
def gt(i: Nat, k: Nat, l: Nat) -> Real:
    return gs(i, bs(side(i), k), l)
@table(nR, 10, nA, 11)
def bt(i: Nat, s: Nat, k: Nat, l: Nat) -> Real:
    return ((sum(pw(i, s + 2 * jj(k), u) * gt(i, k, (l - u)) for u in range(l + 1)) if l < ord(i) else 0) if l < 10 else sum(abs(pw(i, s + 2 * jj(k), u)) * abs(gt(i, k, v)) if ord(i) <= u + v else 0 for u in range(11) for v in range(11))) if tail(i) == 0 else sg(l, xa(i) ** (s + 2 * jj(k)) * exp(-bs(side(i), k) * xa(i) ** 2)) * (real(1) if l == (s + 2 * jj(k) if k == wide(side(i)) else 10) else 0)
assert all(jj(wide(z)) == 0 for z in range(2))
@table(nR, 11)
def tC(i: Nat, l: Nat) -> Real:
    return sum(sg(l, wz(side(i), k)) * gs(i, mz(side(i), k), l) if (k < kmax(i) and wz(side(i), k) != 0) or k == nC else 0 for k in range(nC + 1)) if tail(i) == 0 else sg(l, wz(side(i), nC) * exp(-mz(side(i), nC) * xa(i) ** 2)) * (real(1) if l == (2 if side(i) == 0 else 10) else 0)
@table(nR, 2, nD + 1, nD + 1, 11)
def tK(i: Nat, o: Nat, a: Nat, b: Nat, l: Nat) -> Real:
    return sum(sg(l, Kz(side(i), o, a, b, k)) * bt(i, ks(o, a, b), k, l) for k in range(nA))
nP = start(1)
@table(nP, nD, 5, 11)
def tV(i: Nat, a: Nat, b: Nat, l: Nat) -> Real:
    return sum(sg(l, Fn(a, b, k)) * bt(i, fs(a, b), k, l) for k in range(nA))
@table(nP, nD, 5, 2, 11)
def tD(i: Nat, a: Nat, b: Nat, d: Nat, l: Nat) -> Real:
    return sum(sg(l, dF(a, b, k)) * bt(i, fs(a, b) + 1, k, l) for k in range(nA)) + sg(l, 2 * real(d) * fs(a, b)) * sum(sg(l, Fn(a, b, k)) * bt(i, fs(a, b) - 1, k, l) for k in range(nA))
def tM(i: Nat, o: Nat, a: Nat, b: Nat, l: Nat) -> Real:
    return sg(l, -(-1) ** min(sp(a), sp(b))) * tK(i, 0, a, b, l) + sg(l, -ev(o)) * tK(i, 1, a, b, l)
def tT(i: Nat, w: Nat, o: Nat, a: Nat, l: Nat) -> Real:
    return sg(l, 2 * ev(o)) * tV(i, a, w, l) + sg(l, 2) * tV(i, a, w + 1, l)
@table(nP, 2, nD, nD, 11)
def tG(i: Nat, o: Nat, a: Nat, b: Nat, l: Nat) -> Real:
    return sum(sg(l, Tt(0, c, a, b) + ev(o) * Tt(1, a, b, c)) * tV(i, c, 4, l) for c in range(nD)) + (tM(i, o, a, nD, l) + tD(i, a, 0, 1, l) + tD(i, a, 1, 0, l) + (sum(sg(l, Jc(c)) * tD(i, c, 4, 1, l) for c in range(nD)) if a == 0 else 0) + sum(sg(l, dm(c, s)) * tV(i, c, s, l) if a == dv(c, s) else 0 for c in range(nD) for s in range(2)) if b == 0 else 0) + (tT(i, 0, o, a, l) if b == 3 else 0)
@table(nP, nD, nD, 11)
def tH(i: Nat, a: Nat, b: Nat, l: Nat) -> Real:
    return (tD(i, a, 2, 1, l) + tD(i, a, 3, 0, l) + (sum(((sum(tV(i, c, 2 + s, u) * tD(i, c, 4, s, (l - u)) for u in range(l + 1)) if l < ord(i) else 0) if l < 10 else sum(abs(tV(i, c, 2 + s, u)) * abs(tD(i, c, 4, s, v)) if ord(i) <= u + v else 0 for u in range(11) for v in range(11))) for c in range(nD) for s in range(2)) if a == 0 else 0) if b == 0 else 0) + (sum(((sum(tV(i, a, 2 + s, u) * tD(i, 2, 4, 0, (l - u)) for u in range(l + 1)) if l < ord(i) else 0) if l < 10 else sum(abs(tV(i, a, 2 + s, u)) * abs(tD(i, 2, 4, 0, v)) if ord(i) <= u + v else 0 for u in range(11) for v in range(11))) for s in range(2)) if b == 1 else 0)
@table(nP, 2, nD, nD, 11)
def tX(i: Nat, o: Nat, a: Nat, b: Nat, l: Nat) -> Real:
    return tM(i, o, a, b, l) + (tT(i, 2, o, a, l) if b == 3 else 0)
def tU(i: Nat, a: Nat, b: Nat, l: Nat) -> Real:
    return tC(i, l) + tM(i, 0, nD, nD, l) if a == 0 and b == 0 else 0
def tB(i: Nat, a: Nat, b: Nat, l: Nat) -> Real:
    return (sg(l, -par(3)) * tV(i, 2, 4, l) if a == 0 and b == 0 else 0) if a < nD else (sum(sg(l, -2 * nub(c, a - nD)) * tV(i, c, 4, l) for c in range(nD)) if b == 0 else 0) if b < nD else sg(l, nub(a - nD, b - nD)) * tV(i, 2, 4, l)
@table(nI, nD, nD, 11)
def tO(i: Nat, a: Nat, b: Nat, l: Nat) -> Real:
    return sum(sg(l, Oc(a, b, h)) * sum(sg(l, choose(3 - hi(h) - hj(h), m) * par(0) ** (hi(h) + m)) * pw(i, he(a, b, h) - 4 + 2 * kp * m, l) for m in range(3 - hi(h) - hj(h) + 1)) for h in range(10)) if side(i) == 2 else 0
def tE(i: Nat, m: Nat, o: Nat, a: Nat, b: Nat, l: Nat) -> Real:
    return tU(i, a, b, l) + tG(i, o, a, b, l) + tH(i, a, b, l) + sg(l, ev(m)) * tX(i, o, a, b, l) if m < 2 else tU(i, a, b, l) + tB(i, a, b, l) + (tU(i, a, b, l) + tG(i, o, a, b, l) if m == 2 and a < nD and b < nD else 0) if m < 4 else tK(i, 0, a, b, l) + sg(l, ev(o)) * tK(i, 1, a, b, l) + (tC(i, l) if a == nD and b == nD else 0) if m == 4 else tO(i, a, b, l)
def dim(m: Nat) -> Nat:
    return nD + nD if m == 2 or m == 3 else nD + 1 if m == 4 else nD
def act(m: Nat, o: Nat, a: Nat) -> Nat:
    return 0 if (m == 5 and o == 1) or (m == 1 and a == 0) or (m == 3 and 0 < a and a < nD) or (((o == 1 and sp(a - nD) == 0) or not (a - nD == 2 or 5 <= a - nD)) if m < 4 and nD <= a else (o == 1 and sp(a) == 0)) else 1
def dg(i: Nat, a: Nat) -> Nat:
    return 1 if a == 0 and side(i) == 0 else 0
def tF(i: Nat, m: Nat, o: Nat, a: Nat, b: Nat, l: Nat) -> Real:
    return tE(i, m, o, a, b, l) if tail(i) == 0 else sg(l, 1 / real(1000000000000) ** (dg(i, a) + dg(i, b))) * (tE(i, m, o, a, b, dg(i, a) + dg(i, b)) if l == 0 else sum(0 if u == dg(i, a) + dg(i, b) else abs(tE(i, m, o, a, b, u)) for u in range(11)) if l == 10 else 0)
assert all(tail(i) == 0 or side(i) != m - 3 or all(l <= dg(i, a) + dg(i, b) or tE(i, m, o, a, b, l) == 0 for a in range(dim(m)) for b in range(dim(m)) for l in range(10)) for i in range(nI) for m in range(6) for o in range(2))
def tZ(i: Nat, m: Nat, o: Nat, a: Nat, b: Nat) -> Real:
    return tF(i, m, o, a, b, 10) if act(m, o, a) != 0 and act(m, o, b) != 0 else 0
@table(10, 10)
def bz(j: Nat, l: Nat) -> Real:
    return choose(j, l) / choose(9, l)
assert all(side(i) != m - 3 or all(psd(dim(m), lambda a, b: sum(bz(j, l) * tF(i, m, o, a, b, l) for l in range(j + 1)) - (sum(tZ(i, m, o, a, c) + tZ(i, m, o, c, a) for c in range(dim(m))) / 2 if a == b else 0) if act(m, o, a) != 0 and act(m, o, b) != 0 else (real(1) if a == b else 0)) for j in range(10)) for i in range(nI) for m in range(6) for o in range(2))
assert -0.10684073 <= show(0.14 * par(1))
# ===== Upper bound: a correlated Gaussian crystal, cut off where electrons could exchange =====
def usz(a: Nat) -> Nat: ...
def up(a: Nat) -> Real: ...
def kL(a: Nat, b: Nat, c: Nat, d: Nat) -> Real: ...
def kQ(a: Nat, b: Nat, c: Nat, d: Nat) -> Real: ...
def kP(a: Nat, b: Nat, c: Nat, d: Nat) -> Real: ...
def dr(a: Nat, b: Nat) -> Nat: ...
def px(a: Nat, b: Nat) -> Nat: ...
def py(a: Nat, b: Nat) -> Nat: ...
def ew(a: Nat) -> Nat: ...
def lam(a: Nat) -> Real: ...
def mu(a: Nat) -> Real: ...
def look(a: Nat) -> Nat: ...
def un(a: Nat) -> Real: ...
nE = usz(0)
nU = usz(1)
@table(2, 73, 73, 2)
def kS(c: Nat, i: Nat, j: Nat, d: Nat) -> Real:
    return (-kP(1, i, j, d) if c == 0 else kP(0, i, j, d)) - (real(1) if i == 36 and j == 36 and d == c else 0) / 2
@table(2, 17, 17, 2)
def kC(c: Nat, i: Nat, j: Nat, d: Nat) -> Real:
    return sum(kL(c, a, b, e) * (kL(e, i - a, j - b, d) if a <= i and i - a < 2 * 4 + 1 and b <= j and j - b < 2 * 4 + 1 else 0) for a in range(2 * 4 + 1) for b in range(2 * 4 + 1) for e in range(2))
@table(2, 89, 89, 2)
def kE(c: Nat, i: Nat, j: Nat, d: Nat) -> Real:
    return sum(kQ(c, a, b, e) * (kL(e, i - a, j - b, d) if a <= i and i - a < 2 * 4 + 1 and b <= j and j - b < 2 * 4 + 1 else 0) for a in range(2 * 40 + 1) for b in range(2 * 40 + 1) for e in range(2)) - (real(1) if i == 44 and j == 44 and d == c else 0)
@table(2, 81, 81, 2)
def kW(c: Nat, i: Nat, j: Nat, d: Nat) -> Real:
    return sum(kS(c, a, b, e) * (kL(e, i - a, j - b, d) if a <= i and i - a < 2 * 4 + 1 and b <= j and j - b < 2 * 4 + 1 else 0) for a in range(2 * 36 + 1) for b in range(2 * 36 + 1) for e in range(2)) + kQ(c, i, j, d) / 2
assert all(kL(c, i, j, d) == kL(d, 2 * 4 - i, 2 * 4 - j, c) for c in range(2) for i in range(2 * 4 + 1) for j in range(2 * 4 + 1) for d in range(2))
assert all(kP(c, i, j, d) == kP(d, 2 * 36 - i, 2 * 36 - j, c) for c in range(2) for i in range(2 * 36 + 1) for j in range(2 * 36 + 1) for d in range(2))
assert all(show(sum(abs(kC(c, i, j, d)) for i in range(2 * 8 + 1) for j in range(2 * 8 + 1) for d in range(2))) <= up(0) for c in range(2))
assert all(show(sum(abs(kE(c, i, j, d)) for i in range(2 * 44 + 1) for j in range(2 * 44 + 1) for d in range(2))) <= 0.000000001 for c in range(2))
assert all(show(sum(abs(kQ(c, i, j, d)) for i in range(2 * 40 + 1) for j in range(2 * 40 + 1) for d in range(2))) <= 5 for c in range(2))
def vW(c: Nat) -> Real:
    return sum(kW(c, i, j, d) * kW(c, i, j, d) for i in range(2 * 40 + 1) for j in range(2 * 40 + 1) for d in range(2))
assert all(0 < vW(c) and vW(c) < 1 / 4 and show(1 / sqrt(1 - 4 * vW(c)) - 1) <= 2 * up(1) for c in range(2))
def dx(d: Nat) -> Nat:
    return 2 if d == 0 or d == 5 else 1 if d == 1 or d == 4 else 0
def dy(d: Nat) -> Nat:
    return 2 if d == 1 or d == 2 else 1 if d == 0 or d == 3 else 0
def dvec(d: Nat, c: Nat) -> Real:
    return (real(dx(d)) - 1 + (real(dy(d)) - 1) / 2) / ap if c == 0 else sqrt(3) / 2 * (real(dy(d)) - 1) / ap
@table(nE, 6, 2)
def co(e: Nat, t: Nat, c: Nat) -> Real:
    return (-dvec(e - 3, 1) if c == 0 else dvec(e - 3, 0)) / sqrt(3) if 3 <= e and e < 9 else dvec(dr(e, t), c)
@table(nE)
def vE(e: Nat) -> Real:
    return sum(co(e, t, c) * sum(co(e, u, d) * kC(c, px(e, u) + 8 - px(e, t), py(e, u) + 8 - py(e, t), d) for u in range(6) for d in range(2)) for t in range(6) for c in range(2))
@table(nE)
def qE(e: Nat) -> Real:
    return exp(0.01) * (exp(mu(e) ** 2 * vE(e) / 2 - mu(e) * 2.99999) / sqrt(2 * pi * vE(e)) * (1 / (lam(e) - mu(e)) + 1 / mu(e)))
def dl(m: Nat) -> Real:
    return sum(real((m + ew(e) + 9) ** 2) * (2 * qE(e)) for e in range(nE))
assert 9 <= nE and all(dr(e, t) == e + 3 * (t % 2) for e in range(3) for t in range(6))
assert all(0 < vE(e) and 0 < mu(e) and mu(e) < lam(e) and ew(e) <= 5 and all(px(e, t) <= ew(e) and py(e, t) <= ew(e) for t in range(6)) for e in range(nE))
assert all((3 <= e and e < 9) or all(px(e, t + 1) + 1 == px(e, t) + dx(dr(e, t)) and py(e, t + 1) + 1 == py(e, t) + dy(dr(e, t)) for t in range(5)) for e in range(nE))
assert all(px(e + 3, t) == 0 and py(e + 3, t) == 0 for e in range(6) for t in range(6))
assert all((c // 6 ** 0 % 6 + 3) % 6 == c // 6 ** 1 % 6 or (c // 6 ** 1 % 6 + 3) % 6 == c // 6 ** 2 % 6 or (c // 6 ** 2 % 6 + 3) % 6 == c // 6 ** 3 % 6 or (c // 6 ** 3 % 6 + 3) % 6 == c // 6 ** 4 % 6 or (c // 6 ** 4 % 6 + 3) % 6 == c // 6 ** 5 % 6 or (9 <= look(c) and look(c) < nE and all(dr(look(c), t) == c // 6 ** t % 6 for t in range(6))) for c in range(46656))
assert 0 <= up(2) and all(sum(abs(lam(e) * co(e, t, c)) if px(e, t) == px(e, u) and py(e, t) == py(e, u) else 0 for t in range(6)) <= up(2) for e in range(nE) for u in range(6) for c in range(2))
assert all(show(1.01 * sum(abs(lam(e) * co(e, t, c)) * qE(e) for e in range(nE) for t in range(6))) <= up(3) for c in range(2))
assert show(dl(13)) <= 0.005 and show(dl(80)) <= up(7) and up(7) <= 0.025 and show(2 * dl(8)) <= up(4) and 0 <= up(4) and up(4) <= 0.005
de = 1.04 * up(4)
ep = 7 * de + 8 * (14.3 * up(0) * up(3))
def vY(i: Nat, j: Nat, c: Nat, d: Nat) -> Real:
    return 2 * kC(c, 8, 8, d) - kC(c, i, j, d) - kC(d, i, j, c)
assert all((i == 8 and j == 8) or (vY(i, j, 0, 0) + vY(i, j, 1, 1) <= 7 and 0 < vY(i, j, 0, 0) + vY(i, j, 1, 1) and 1 <= vY(i, j, 0, 0) * vY(i, j, 1, 1) - vY(i, j, 0, 1) ** 2) for i in range(17) for j in range(17))
assert 2 <= up(5) and up(5) <= 3 and abs(2 * kC(0, 8, 8, 0) - up(5)) <= 0.00000001 and abs(2 * kC(1, 8, 8, 1) - up(5)) <= 0.00000001 and abs(2 * kC(0, 8, 8, 1)) <= 0.00000001 and 0 <= ep and show(ep) <= 0.1
def EG(A: Real, B: Real, C: Real, X: Real, Y: Real, Z: Real) -> Real:
    return exp(-Z * (X ** 2 + Y ** 2 + 2 * Z * (B * X ** 2 + A * Y ** 2 - 2 * C * X * Y)) / (1 + 2 * Z * (A + B) + 4 * Z ** 2 * (A * B - C ** 2))) / sqrt(1 + 2 * Z * (A + B) + 4 * Z ** 2 * (A * B - C ** 2))
@table(17, 17)
def Rx(i: Nat, j: Nat) -> Real:
    return ap * ((real(i) - 8) + (real(j) - 8) / 2)
@table(17)
def Ry(j: Nat) -> Real:
    return ap * (sqrt(3) / 2 * (real(j) - 8))
@table(17, 17)
def R2(i: Nat, j: Nat) -> Real:
    return Rx(i, j) ** 2 + Ry(j) ** 2
def PP(Z: Real) -> Real:
    return sum(0 if i == 8 and j == 8 else EG(vY(i, j, 0, 0), vY(i, j, 1, 1), vY(i, j, 0, 1), Rx(i, j), Ry(j), Z) for i in range(17) for j in range(17))
@table(nU + 1)
def Pt(k: Nat) -> Real:
    return PP(un(k) ** 2)
def NN(Z: Real) -> Real:
    return sum(0 if i == 8 and j == 8 else exp(-Z * R2(i, j)) for i in range(17) for j in range(17))
lm = 2 * (up(5) + 0.00000002)
def MM(Z: Real, A: Real, X: Real) -> Real:
    return sum(A * exp(-(Z * A) * R2(i, j)) * (1 - X * (R2(i, j) * A ** 2 + lm * A)) for i in range(17) for j in range(17))
far = 3 * (pi * rh / 0.0065 + 0.00000001 - 1 - NN(0.0065))
def cU(k: Nat) -> Real:
    return (1 + de) * max(Pt(k) - MM(un(k) ** 2, 1 / (1 + un(k) ** 2 * lm), 0), Pt(k + 1) - MM(un(k) ** 2, 1 / (1 + un(k) ** 2 * lm), un(k + 1) ** 2 - un(k) ** 2)) + de + 0.072 * ep + 0.0000001 if k < usz(2) else (1 + de) * Pt(k) + ep * un(k + 1) ** 2 * NN(un(k) ** 2) - de * NN(un(k + 1) ** 2)
def hU(k: Nat) -> Real:
    return 0 if k < usz(2) else far - pi * rh
assert un(0) == 0 and 0 < usz(2) and 0 < nU and 0.0069 <= un(nU) ** 2 and cU(0) <= 0 and all(un(k) < un(k + 1) and (un(k + 1) ** 2 <= 0.007 if k < usz(2) else 0.0069 <= un(k) ** 2) for k in range(nU))
assert show(sum(cU(k + 1) * (un(k + 2) - un(k + 1)) + hU(k + 1) / un(k + 1) - hU(k + 1) / un(k + 2) for k in range(nU - 1)) + (far - pi * rh + 867) / un(nU)) <= up(6)
ek = 1.0001 * ((1 + 1.04 * up(7)) * up(1) + up(3) + 1.25 * up(2) * up(3)) + 0.0000001
assert show(0.14 * (ek + kc / 2 * up(6) + 0.0000001)) < -0.10555488
```

The certificate's arrays, by value or by size: siz = [26, 30, 22, 3000, 6397, 13, 1586]; par: 10; bed: 30; spd = [0, 0, 0, 1, 1, 1, 1, 2, 0, 1, 2, 0, 0, 1, 0, 1, 1, 2, 0, 2, 3, 1, 0]; Fd: 22 × 5 × 30 × 3; Kd: 2 × 23 × 23 × 30 × 3; Tt: 2 × 22 × 22 × 22; Df: 22 × 22; Qc: 22 × 22; nub: 22 × 22; Jc: 22; dm: 22 × 2; dv: 22 × 2; cb: 23; sn: 3001; side: 6397; tail: 6397; xa: 6397; xb: 6397; wide = [28, 29]; start = [0, 2921, 5357]; kmax: 6397; usz = [18759, 268997, 10000]; up: 8; kL: 2 × 9 × 9 × 2; kQ: 2 × 81 × 81 × 2; kP: 2 × 73 × 73 × 2; dr: 18759 × 6; px: 18759 × 6; py: 18759 × 6; ew: 18759; lam: 18759; mu: 18759; look: 46656; un: 268998.

The calls to `show` printed:

```text
[-0.1068407244135088585146320 +/- 3.84e-26]
[4.430037011580139633148007 +/- 3.87e-25]
[4.767717742039260077095055 +/- 4.58e-25]
[2.054142926458337868650686e-12 +/- 3.75e-37]
[1.557069777187035657390494e-12 +/- 5.54e-37]
[2.395230599682133588726834 +/- 4.31e-25]
[2.461132878037574964577239 +/- 3.23e-25]
[0.003384226814989855645760751 +/- 1.58e-28]
[0.003384226814989854551026301 +/- 1.92e-28]
[4.615592914789823558377943e-6 +/- 4.68e-31]
[4.157755824924445245436709e-6 +/- 4.58e-31]
[0.0003538819435879147453653372 +/- 4.11e-29]
[0.005441264252318580852580272 +/- 1.48e-28]
[0.0004328422771661748541900887 +/- 3.76e-29]
[0.005668568543698746879106508 +/- 4.41e-28]
[-0.5011910979560163993623858 +/- 3.18e-26]
[-0.1055548882855061737709271 +/- 1.21e-26]
```

## Proof

Comments that start with `-->` or `/->` are Lean's own output: what is new in the first goal and its hypotheses before the next tactic, apart from very long entries. In them, … is a subterm that hasn't changed since that goal or hypothesis was last shown.

```lean
/-! ## Magnetic units and complex coordinates -/
noncomputable section
namespace W
open MeasureTheory Finset ComplexConjugate Filter Topology
open Complex (I)
open Real (pi)

def sB : ℝ := √0.14
def aa : ℝ := 19.05 * sB
def rho : ℝ := 2 / (√3 * aa ^ 2)
lemma sB_pos : 0 < sB := by unfold sB; /-> ⊢ 0 < √0.14 -/ positivity
lemma sB_sq : sB ^ 2 = 0.14 := Real.sq_sqrt (by norm_num)
lemma aa_pos : 0 < aa := by have := sB_pos; unfold aa; /-> this : 0 < sB  ⊢ 0 < 19.05 * sB -/ positivity
lemma aa_sq : aa ^ 2 = 50.80635 := by rw [aa, mul_pow, sB_sq]; /-> ⊢ 19.05 ^ 2 * 0.14 = 50.80635 -/ norm_num
lemma rho_pos : 0 < rho := by have := aa_pos; unfold rho; /-> this : 0 < aa  ⊢ 0 < 2 / (√3 * aa ^ 2) -/ positivity
lemma s3 : √3 ^ 2 = 3 := Real.sq_sqrt (by norm_num)
lemma nsq (z : ℂ) : ‖z‖ ^ 2 = z.re ^ 2 + z.im ^ 2 := by
  rw [Complex.sq_norm, Complex.normSq_apply]; ring
abbrev T2 := Fin 2 → ℝ
def lat (t : T2) : ℂ := (aa * (t 0 + t 1 / 2) : ℝ) + (aa * (√3 / 2 * t 1) : ℝ) * I
@[simp] lemma lat_re (t : T2) : (lat t).re = aa * (t 0 + t 1 / 2) := by simp [lat]
@[simp] lemma lat_im (t : T2) : (lat t).im = aa * (√3 / 2 * t 1) := by simp [lat]
@[fun_prop] lemma lat_cont : Continuous lat := by unfold lat; /-> ⊢ Continuous fun t => ↑(aa * (t 0 + t 1 / 2)) + ↑(aa * (√3 / 2 * t 1)) * I -/ fun_prop
lemma lat_add (s t : T2) : lat (s + t) = lat s + lat t := by apply Complex.ext <;> simp <;> ring
lemma lat_sub (s t : T2) : lat (s - t) = lat s - lat t := by apply Complex.ext <;> simp <;> ring
lemma map_lat : Measure.map lat volume = ENNReal.ofReal rho • volume := by
  have ha := aa_pos
  --> ha : 0 < aa
  let M : Matrix (Fin 2) (Fin 2) ℝ := !![aa, aa / 2; 0, aa * √3 / 2]
  have hd : M.det = rho⁻¹ := by simp [M, rho]; /-> ⊢ aa * (aa * √3 / 2) = √3 * aa ^ 2 / 2 -/ ring
  have : lat = Complex.measurableEquivPi.symm ∘ Matrix.toLin' M := by
    funext t; /-> t : T2  ⊢ lat t = (⇑Complex.measurableEquivPi.symm ∘ ⇑(Matrix.toLin' M)) t -/ apply Complex.ext <;> simp [M, dotProduct] <;> ring
  rw [this, ← Measure.map_map (MeasurableEquiv.measurable _) (LinearMap.continuous_on_pi _).measurable,
    Real.map_matrix_volume_pi_eq_smul_volume_pi (by simp [hd, rho_pos.ne']), Measure.map_smul,
    Complex.volume_preserving_equiv_pi.symm.map_eq, hd, inv_inv, abs_of_pos rho_pos]
def Om (n : ℕ) : Set T2 := Set.Icc 0 (fun _ => n)
def bg (n : ℕ) : Measure ℂ := (volume.restrict (Om n)).map lat
instance (n : ℕ) : IsFiniteMeasure (volume.restrict (Om n)) :=
  isFiniteMeasure_restrict.2 isCompact_Icc.measure_lt_top.ne
instance (n : ℕ) : IsFiniteMeasure (bg n) := by unfold bg; /-> ⊢ IsFiniteMeasure (Measure.map lat (volume.restrict (Om n))) -/ infer_instance
lemma bg_le (n : ℕ) : bg n ≤ ENNReal.ofReal rho • volume :=
  map_lat ▸ Measure.map_mono Measure.restrict_le_self lat_cont.measurable
lemma bg_ac (n : ℕ) : bg n ≪ volume := Measure.absolutelyContinuous_of_le_smul (bg_le n)
def pot (k : ℂ → ℝ) (n : ℕ) (z : ℂ) : ℝ := ∫ y, k (z - y) ∂bg n
def slf (k : ℂ → ℝ) (n : ℕ) : ℝ := ∫ z, pot k n z ∂bg n
variable {ι : Type} [Fintype ι] [DecidableEq ι]
def Jel (k : ℂ → ℝ) (n : ℕ) (x : ι → ℂ) : ℝ :=
  (∑ i, ∑ j, k (x i - x j)) / 2 - ∑ i, pot k n (x i) + slf k n / 2
def cou (r : ℂ) : ℝ := 1 / ‖r‖
@[fun_prop] lemma cou_meas : Measurable cou := by unfold cou; fun_prop
lemma pot_meas {k : ℂ → ℝ} (h : Measurable k) (n : ℕ) : Measurable (pot k n) :=
  (StronglyMeasurable.integral_prod_right' (f := fun p : ℂ × ℂ => k (p.1 - p.2))
    (h.comp (by fun_prop)).stronglyMeasurable).measurable
lemma int_bg {k : ℂ → ℝ} (h : Measurable k) (n : ℕ) : ∫ y, k y ∂bg n = ∫ t in Om n, k (lat t) :=
  integral_map lat_cont.aemeasurable h.aestronglyMeasurable
def Dv (ψ : (ι → ℂ) → ℂ) (i : ι) (v : ℂ) (x : ι → ℂ) : ℂ :=
  fderiv ℝ ψ x (Pi.single i v) + I * ((conj (x i) * v).im / 2 : ℝ) * ψ x
def kin (ψ : (ι → ℂ) → ℂ) (x : ι → ℂ) : ℝ := (∑ i, (‖Dv ψ i 1 x‖ ^ 2 + ‖Dv ψ i I x‖ ^ 2)) / 2
structure Nice (ψ : (ι → ℂ) → ℂ) : Prop where
  sm : ContDiff ℝ (⊤ : ℕ∞) ψ
  cs : HasCompactSupport ψ
def En (n : ℕ) (ψ : (ι → ℂ) → ℂ) : ℝ := (∫ x, kin ψ x) + 1 / sB * ∫ x, Jel cou n x * ‖ψ x‖ ^ 2
def Nm (ψ : (ι → ℂ) → ℂ) : ℝ := ∫ x, ‖ψ x‖ ^ 2
lemma Nice.df {ψ : (ι → ℂ) → ℂ} (h : Nice ψ) : Differentiable ℝ ψ := h.sm.differentiable (by simp)

def cz : Space ≃L[ℝ] ℂ := (Complex.orthonormalBasisOneI.repr.symm.toLinearEquiv.trans
  (LinearEquiv.smulOfNeZero ℝ ℂ sB sB_pos.ne')).toContinuousLinearEquiv
lemma cz_eq (r : Space) : cz r = sB • Complex.orthonormalBasisOneI.repr.symm r := rfl
@[simp] lemma cz_re (r : Space) : (cz r).re = sB * r 0 := by simp [cz_eq]
@[simp] lemma cz_im (r : Space) : (cz r).im = sB * r 1 := by simp [cz_eq]
lemma cz_cou (r : Space) : 1 / ‖r‖ = sB * cou (cz r) := by
  have := sB_pos
  --> this : 0 < sB
  rw [cou, cz_eq, norm_smul, LinearIsometryEquiv.norm_map, Real.norm_of_nonneg this.le]; /-> ⊢ 1 / ‖r‖ = sB * (1 / (sB * ‖r‖)) -/ field_simp
lemma cz_lat (t : T2) : cz (∑ k, t k • edge k) = lat t := by
  apply Complex.ext <;> simp [edge, aa] <;> ring
lemma back_eq (n : ℕ) (r : Space) : background n r = sB * pot cou n (cz r) := by
  rw [pot, int_bg (by fun_prop), ← integral_const_mul]
  --> ⊢ background n r = ∫ (a : T2) in Om n, sB * cou (cz r - lat a)
  simp only [background, cz_cou, map_sub, cz_lat, Om]
def CZ {N : ℕ} (e : ι ≃ Fin N) : (Fin N → Space) ≃L[ℝ] (ι → ℂ) :=
  ((LinearEquiv.funCongrLeft ℝ Space e).trans (LinearEquiv.piCongrRight fun _ => cz.toLinearEquiv)).toContinuousLinearEquiv
lemma CZ_eq {N : ℕ} (e : ι ≃ Fin N) (x i) : CZ e x i = cz (x (e i)) := rfl
lemma coulomb_eq {N : ℕ} (e : ι ≃ Fin N) (n : ℕ) (x) : coulomb n x = sB * Jel cou n (CZ e x) := by
  have h1 : ∑ i, ∑ j, 1 / ‖x i - x j‖ = 2 * ∑ i, ∑ j ∈ Iio i, 1 / ‖x i - x j‖ := by
    simp only [← filter_gt_eq_Iio, sum_filter, two_mul]
    --> ⊢ ∑ i, ∑ j, 1 / ‖x i - x j‖ = (∑ x_1, ∑ a, if a < x_1 then 1 / ‖x x_1 - x a‖ else 0) + ∑ x_1, ∑ a, if a < x_1 then 1 / ‖x x_1 - x a‖ else 0
    nth_rw 3 [sum_comm]
    --> ⊢ ∑ i, ∑ j, 1 / ‖x i - x j‖ = … + ∑ y, ∑ x_1, if y < x_1 then 1 / ‖x x_1 - x y‖ else 0
    simp only [← sum_add_distrib]
    --> ⊢ ∑ i, ∑ j, 1 / ‖x i - x j‖ = ∑ x_1, ∑ x_2, ((if x_2 < x_1 then 1 / ‖x x_1 - x x_2‖ else 0) + if x_1 < x_2 then 1 / ‖x x_2 - x x_1‖ else 0)
    refine sum_congr rfl fun i _ => sum_congr rfl fun j _ => ?_
    --> i : Fin N;  x✝¹ : i ∈ univ;  j : Fin N;  x✝ : j ∈ univ
    --> ⊢ 1 / ‖x i - x j‖ = (if j < i then 1 / ‖x i - x j‖ else 0) + if i < j then 1 / ‖x j - x i‖ else 0
    rcases lt_trichotomy i j with h | h | h
    --> h : i < j
    · simp [h, h.not_gt, norm_sub_rev]
    --> h : i = j
    · simp [h]
    --> h : j < i
    · simp [h, h.not_gt]
  have h2 : ∑ i, ∑ j, 1 / ‖x i - x j‖ = sB * ∑ i, ∑ j, cou (CZ e x i - CZ e x j) := by
    simp only [← e.sum_comp, cz_cou, CZ_eq, mul_sum, map_sub]
  have h3 : ∑ i, background n (x i) = sB * ∑ i, pot cou n (CZ e x i) := by
    simp only [← e.sum_comp, back_eq, CZ_eq, mul_sum]
  rw [coulomb, h3, Jel, slf, int_bg (pot_meas cou_meas n)]
  --> ⊢ ∑ i, ∑ j < i, 1 / ‖x i - x j‖ - sB * ∑ i, pot cou n ((CZ e) x i) + (∫ (t : Fin 2 → ℝ) in Set.Icc 0 fun x => ↑n, background n (∑ k, t k • edge k)) / 2 = sB * ((∑ i, ∑ j, cou ((CZ e) x i - (CZ e) x j)) / 2 - ∑ i, pot cou n ((CZ e) x i) + (∫ (t : T2) in Om n, pot cou n (lat t)) / 2)
  simp only [back_eq, cz_lat, integral_const_mul, Om]
  --> ⊢ … + (sB * ∫ (a : Fin 2 → ℝ) in Set.Icc 0 fun x => ↑n, pot cou n (lat a)) / 2 = sB * (… + (∫ (t : T2) in Set.Icc 0 fun x => ↑n, pot cou n (lat t)) / 2)
  linarith
lemma transfer {N : ℕ} (e : ι ≃ Fin N) : ∃ c : ℝ, 0 < c ∧ ∀ ψ : (ι → ℂ) → ℂ,
    (∫ x, ‖ψ (CZ e x)‖ ^ 2) = c * Nm ψ ∧ ∀ n, energy field (coulomb n) (ψ ∘ CZ e) = c * 0.14 * En n ψ := by
  have := (CZ e).isAddHaarMeasure_map volume
  --> this : (Measure.map (⇑(CZ e)) volume).IsAddHaarMeasure
  have hm := Measure.isAddLeftInvariant_eq_smul (Measure.map (CZ e) volume) volume
  --> hm : Measure.map (⇑(CZ e)) volume = (Measure.map (⇑(CZ e)) volume).addHaarScalarFactor volume • volume
  have hp := Measure.addHaarScalarFactor_pos_of_isAddHaarMeasure (Measure.map (CZ e) volume) volume
  --> hp : 0 < (Measure.map (⇑(CZ e)) volume).addHaarScalarFactor volume
  generalize Measure.addHaarScalarFactor (Measure.map (CZ e) volume) volume = c at hm hp
  --> c : NNReal;  hm : Measure.map (⇑(CZ e)) volume = c • volume;  hp : 0 < c
  have hi (f : (ι → ℂ) → ℝ) : ∫ x, f (CZ e x) = c * ∫ x, f x := by
    have := (CZ e).toHomeomorph.measurableEmbedding.integral_map (μ := volume) f
    --> this : ∫ (y : ι → ℂ), f y ∂Measure.map (⇑(CZ e).toHomeomorph) volume = ∫ (x : Fin N → Space), f ((CZ e).toHomeomorph x)
    simp only [ContinuousLinearEquiv.coe_toHomeomorph] at this
    --> this : ∫ (y : ι → ℂ), f y ∂Measure.map (⇑(CZ e)) volume = ∫ (x : Fin N → Space), f ((CZ e) x)
    rw [← this, hm, integral_smul_nnreal_measure]; /-> ⊢ c • ∫ (x : ι → ℂ), f x ∂volume = ↑c * ∫ (x : ι → ℂ), f x -/ rfl
  refine ⟨c, hp, fun ψ => ⟨hi (fun x => ‖ψ x‖ ^ 2), fun n => ?_⟩⟩
  --> ψ : (ι → ℂ) → ℂ;  n : ℕ  ⊢ energy field (coulomb n) (ψ ∘ ⇑(CZ e)) = ↑c * 0.14 * En n ψ
  have hd (x i) (k : Fin 2) : fderiv ℝ (ψ ∘ CZ e) x (Pi.single (e i) (EuclideanSpace.single k 1)) +
      I * (vectorPotential field (x (e i)) k : ℝ) * (ψ ∘ CZ e) x = sB * Dv ψ i (![1, I] k) (CZ e x) := by
    have h1 : CZ e (Pi.single (e i) (EuclideanSpace.single k 1)) = sB • Pi.single i (![1, I] k) := by
      funext j; by_cases h : j = i
      --> j : ι;  h : j = i
      --> ⊢ (CZ e) (Pi.single (e i) (EuclideanSpace.single k 1)) j = (sB • Pi.single i (![1, I] k)) j
      · subst h; /-> ⊢ (CZ e) (Pi.single (e j) (EuclideanSpace.single k 1)) j = (sB • Pi.single j (![1, I] k)) j -/ fin_cases k <;> apply Complex.ext <;> simp [CZ_eq]
      --> j : ι;  h : ¬j = i
      --> ⊢ (CZ e) (Pi.single (e i) (EuclideanSpace.single k 1)) j = (sB • Pi.single i (![1, I] k)) j
      · simp [CZ_eq, h]
    have h2 : vectorPotential field (x (e i)) k = sB * ((conj (CZ e x i) * ![1, I] k).im / 2) := by
      rw [field, ← sB_sq]; /-> ⊢ vectorPotential (sB ^ 2) (x (e i)) k = sB * (((starRingEnd ℂ) ((CZ e) x i) * ![1, I] k).im / 2) -/ fin_cases k <;> simp [vectorPotential, CZ_eq] <;> ring
    rw [(CZ e).comp_right_fderiv, ContinuousLinearMap.comp_apply, ContinuousLinearEquiv.coe_coe, h1, h2, map_smul,
      Dv, Complex.real_smul, Complex.ofReal_mul, Function.comp]; /-> ⊢ ↑sB * (fderiv ℝ ψ ((CZ e) x)) (Pi.single i (![1, I] k)) + I * (↑sB * ↑(((starRingEnd ℂ) ((CZ e) x i) * ![1, I] k).im / 2)) * ψ ((CZ e) x) = ↑sB * ((fderiv ℝ ψ ((CZ e) x)) (Pi.single i (![1, I] k)) + I * ↑(((starRingEnd ℂ) ((CZ e) x i) * ![1, I] k).im / 2) * ψ ((CZ e) x)) -/ ring
  have hk : kinetic field (ψ ∘ CZ e) = 0.14 * ∫ x, kin ψ (CZ e x) := by
    rw [kinetic, ← integral_const_mul, ← integral_const_mul]; congr 1; funext x
    --> x : Fin N → Space
    --> ⊢ 1 / 2 * ∑ i, ∑ k, ‖(fderiv ℝ (ψ ∘ ⇑(CZ e)) x) (Pi.single i (EuclideanSpace.single k 1)) + I * ↑(vectorPotential field (x i) k) * (ψ ∘ ⇑(CZ e)) x‖ ^ 2 = 0.14 * kin ψ ((CZ e) x)
    rw [← e.sum_comp]; simp only [hd]
    --> ⊢ 1 / 2 * ∑ x_1, ∑ x_2, ‖↑sB * Dv ψ x_1 (![1, I] x_2) ((CZ e) x)‖ ^ 2 = 0.14 * kin ψ ((CZ e) x)
    simp [kin, mul_pow, sB_sq, ← mul_add, ← mul_sum]; /-> ⊢ 2⁻¹ * (0.14 * ∑ i, (‖Dv ψ i 1 ((CZ e) x)‖ ^ 2 + ‖Dv ψ i I ((CZ e) x)‖ ^ 2)) = 0.14 * ((∑ i, (‖Dv ψ i 1 ((CZ e) x)‖ ^ 2 + ‖Dv ψ i I ((CZ e) x)‖ ^ 2)) / 2) -/ ring
  rw [energy, hk, hi]
  --> ⊢ 0.14 * (↑c * ∫ (x : ι → ℂ), kin ψ x) + ∫ (x : Fin N → Space), coulomb n x * ‖(ψ ∘ ⇑(CZ e)) x‖ ^ 2 = ↑c * 0.14 * En n ψ
  simp only [coulomb_eq e, mul_assoc, integral_const_mul, Function.comp]
  --> ⊢ … + sB * ∫ (a : Fin N → Space), Jel cou n ((CZ e) a) * ‖ψ ((CZ e) a)‖ ^ 2 = ↑c * (0.14 * En n ψ)
  rw [hi (fun x => Jel cou n x * ‖ψ x‖ ^ 2), En, ← sB_sq]
  --> ⊢ sB ^ 2 * (↑c * ∫ (x : ι → ℂ), kin ψ x) + sB * (↑c * ∫ (x : ι → ℂ), Jel cou n x * ‖ψ x‖ ^ 2) = ↑c * (sB ^ 2 * ((∫ (x : ι → ℂ), kin ψ x) + 1 / sB * ∫ (x : ι → ℂ), Jel cou n x * ‖ψ x‖ ^ 2))
  have := sB_pos; /-> this : 0 < sB -/ field_simp

lemma claim_of (e b : ℝ) (hb : b ≤ 0.14 * e) (h : ∀ᶠ n : ℕ in atTop, ∀ ψ : (Fin (n ^ 2) → ℂ) → ℂ,
    Nice ψ → n ^ 2 * (e + 1 / 2) * Nm ψ ≤ En n ψ) : Claim b := by
  filter_upwards [h] with n hn ψ ⟨h1, h2, _, h3⟩
  --> n : ℕ;  hn : ∀ (ψ : (Fin (n ^ 2) → ℂ) → ℂ), Nice ψ → ↑n ^ 2 * (e + 1 / 2) * Nm ψ ≤ En n ψ
  --> ψ : (Fin (n ^ 2) → Space) → ℂ;  h1 : ContDiff ℝ (↑⊤) ψ;  h2 : HasCompactSupport ψ
  --> left✝ : ∀ (i j : Fin (n ^ 2)), i ≠ j → (↑i < 0 ↔ ↑j < 0) → ∀ (x : Fin (n ^ 2) → Space), ψ (x ∘ ⇑(Equiv.swap i j)) = -ψ x
  --> h3 : ∫ (x : Fin (n ^ 2) → Space), ‖ψ x‖ ^ 2 = 1
  --> ⊢ ↑n ^ 2 * (b + field / 2) ≤ energy field (coulomb n) ψ
  obtain ⟨c, hc, H⟩ := transfer (Equiv.refl (Fin (n ^ 2)))
  --> c : ℝ;  hc : 0 < c
  --> H : ∀ (ψ : (Fin (n ^ 2) → ℂ) → ℂ), ∫ (x : Fin (n ^ 2) → Space), ‖ψ ((CZ (Equiv.refl (Fin (n ^ 2)))) x)‖ ^ 2 = c * Nm ψ ∧ ∀ (n_1 : ℕ), energy field (coulomb n_1) (ψ ∘ ⇑(CZ (Equiv.refl (Fin (n ^ 2))))) = c * 0.14 * En n_1 ψ
  generalize CZ (Equiv.refl (Fin (n ^ 2))) = L at H
  --> L : (Fin (n ^ 2) → Space) ≃L[ℝ] Fin (n ^ 2) → ℂ
  --> H : ∀ (ψ : (Fin (n ^ 2) → ℂ) → ℂ), ∫ (x : Fin (n ^ 2) → Space), ‖ψ (L x)‖ ^ 2 = c * Nm ψ ∧ ∀ (n_1 : ℕ), energy field (coulomb n_1) (ψ ∘ ⇑L) = c * 0.14 * En n_1 ψ
  have h4 := hn (ψ ∘ L.symm) ⟨h1.comp L.symm.contDiff, h2.comp_homeomorph L.symm.toHomeomorph⟩
  --> h4 : ↑n ^ 2 * (e + 1 / 2) * Nm (ψ ∘ ⇑L.symm) ≤ En n (ψ ∘ ⇑L.symm)
  obtain ⟨h5, h6⟩ := H (ψ ∘ L.symm)
  --> h5 : ∫ (x : Fin (n ^ 2) → Space), ‖(ψ ∘ ⇑L.symm) (L x)‖ ^ 2 = c * Nm (ψ ∘ ⇑L.symm)
  --> h6 : ∀ (n_1 : ℕ), energy field (coulomb n_1) ((ψ ∘ ⇑L.symm) ∘ ⇑L) = c * 0.14 * En n_1 (ψ ∘ ⇑L.symm)
  rw [show (ψ ∘ L.symm) ∘ L = ψ by funext x; simp] at h6
  --> h6 : ∀ (n_1 : ℕ), energy field (coulomb n_1) ψ = c * 0.14 * En n_1 (ψ ∘ ⇑L.symm)
  simp only [Function.comp_apply, L.symm_apply_apply, h3] at h5
  --> h5 : 1 = c * Nm (ψ ∘ ⇑L.symm)
  rw [h6, field]
  --> ⊢ ↑n ^ 2 * (b + 0.14 / 2) ≤ c * 0.14 * En n (ψ ∘ ⇑L.symm)
  have h7 := mul_le_mul_of_nonneg_left h4 hc.le
  --> h7 : c * (↑n ^ 2 * (e + 1 / 2) * Nm (ψ ∘ ⇑L.symm)) ≤ c * En n (ψ ∘ ⇑L.symm)
  rw [mul_left_comm, ← h5] at h7
  --> h7 : ↑n ^ 2 * (e + 1 / 2) * 1 ≤ c * En n (ψ ∘ ⇑L.symm)
  nlinarith [sq_nonneg (n : ℝ)]

lemma not_claim_of (e b : ℝ) (hb : 0.14 * e < b) (n : ℕ) (hn : 0 < n) (hc : Fintype.card ι = n ^ 2)
    (ψ : (ι → ℂ) → ℂ) (h : Nice ψ) (ha : ∀ i j, i ≠ j → ∀ x, ψ (x ∘ Equiv.swap i j) = -ψ x)
    (h0 : 0 < Nm ψ) (hE : En n ψ ≤ n ^ 2 * (e + 1 / 2) * Nm ψ) :
    ¬ ∀ ψ, IsState (n ^ 2) 0 ψ → n ^ 2 * (b + field / 2) ≤ energy field (coulomb n) ψ := by
  intro H
  --> H : ∀ (ψ : (Fin (n ^ 2) → Space) → ℂ), IsState (n ^ 2) 0 ψ → ↑n ^ 2 * (b + field / 2) ≤ energy field (coulomb n) ψ
  --> ⊢ False
  have q := Fintype.equivFinOfCardEq hc
  --> q : ι ≃ Fin (n ^ 2)
  obtain ⟨c, hc, G⟩ := transfer q
  --> c : ℝ;  hc : 0 < c
  --> G : ∀ (ψ : (ι → ℂ) → ℂ), ∫ (x : Fin (n ^ 2) → Space), ‖ψ ((CZ q) x)‖ ^ 2 = c * Nm ψ ∧ ∀ (n_1 : ℕ), energy field (coulomb n_1) (ψ ∘ ⇑(CZ q)) = c * 0.14 * En n_1 ψ
  obtain ⟨k, hk⟩ : ∃ k : ℂ, c * ‖k‖ ^ 2 * Nm ψ = 1 := ⟨√(1 / (c * Nm ψ)), by
    --> ⊢ c * ‖↑√(1 / (c * Nm ψ))‖ ^ 2 * Nm ψ = 1
    rw [Complex.norm_real, Real.norm_eq_abs, sq_abs, Real.sq_sqrt (by positivity)]; /-> ⊢ c * (1 / (c * Nm ψ)) * Nm ψ = 1 -/ field_simp⟩
  obtain ⟨h5, h6⟩ := G (fun x => k * ψ x)
  --> h5 : ∫ (x : Fin (n ^ 2) → Space), ‖k * ψ ((CZ q) x)‖ ^ 2 = c * Nm fun x => k * ψ x
  --> h6 : ∀ (n_1 : ℕ), energy field (coulomb n_1) ((fun x => k * ψ x) ∘ ⇑(CZ q)) = c * 0.14 * En n_1 fun x => k * ψ x
  have h1 := H ((fun x => k * ψ x) ∘ CZ q) ⟨(contDiff_const.mul h.sm).comp (CZ q).contDiff,
    (h.cs.mul_left (f := fun _ => k)).comp_homeomorph (CZ q).toHomeomorph, fun i j hij _ x => by
      --> i j : Fin (n ^ 2);  hij : i ≠ j;  x✝ : ↑i < 0 ↔ ↑j < 0;  x : Fin (n ^ 2) → Space
      --> ⊢ ((fun x => k * ψ x) ∘ ⇑(CZ q)) (x ∘ ⇑(Equiv.swap i j)) = -((fun x => k * ψ x) ∘ ⇑(CZ q)) x
      have : CZ q (x ∘ Equiv.swap i j) = CZ q x ∘ Equiv.swap (q.symm i) (q.symm j) := by
        funext l; /-> l : ι  ⊢ (CZ q) (x ∘ ⇑(Equiv.swap i j)) l = ((CZ q) x ∘ ⇑(Equiv.swap (q.symm i) (q.symm j))) l -/ simp [CZ_eq, q.injective.map_swap]
      simp [this, ha _ _ (q.symm.injective.ne hij)], h5.trans (by
      --> ⊢ (c * Nm fun x => k * ψ x) = 1
      rw [← hk]; /-> ⊢ (c * Nm fun x => k * ψ x) = c * ‖k‖ ^ 2 * Nm ψ -/ simp [Nm, mul_pow, integral_const_mul, mul_assoc])⟩
  --> h1 : ↑n ^ 2 * (b + field / 2) ≤ energy field (coulomb n) ((fun x => k * ψ x) ∘ ⇑(CZ q))
  have hd (i v x) : Dv (fun x => k * ψ x) i v x = k * Dv ψ i v x := by
    simp only [Dv, fderiv_const_mul (h.df x), ContinuousLinearMap.smul_apply, smul_eq_mul]; /-> ⊢ k * (fderiv ℝ ψ x) (Pi.single i v) + I * ↑(((starRingEnd ℂ) (x i) * v).im / 2) * (k * ψ x) = k * ((fderiv ℝ ψ x) (Pi.single i v) + I * ↑(((starRingEnd ℂ) (x i) * v).im / 2) * ψ x) -/ ring
  have h2 : En n (fun x => k * ψ x) = ‖k‖ ^ 2 * En n ψ := by
    simp only [En, kin, hd, norm_mul, mul_pow, ← mul_add, ← mul_sum, mul_div_assoc,
      mul_left_comm (Jel _ _ _), integral_const_mul]; /-> ⊢ (‖k‖ ^ 2 * ∫ (a : ι → ℂ), (∑ i, (‖Dv ψ i 1 a‖ ^ 2 + ‖Dv ψ i I a‖ ^ 2)) / 2) + 1 / sB * (‖k‖ ^ 2 * ∫ (a : ι → ℂ), Jel cou n a * ‖ψ a‖ ^ 2) = ‖k‖ ^ 2 * ((∫ (x : ι → ℂ), (∑ i, (‖Dv ψ i 1 x‖ ^ 2 + ‖Dv ψ i I x‖ ^ 2)) / 2) + 1 / sB * ∫ (x : ι → ℂ), Jel cou n x * ‖ψ x‖ ^ 2) -/ ring
  rw [h6, h2, field] at h1
  --> h1 : ↑n ^ 2 * (b + 0.14 / 2) ≤ c * 0.14 * (‖k‖ ^ 2 * En n ψ)
  have h7 := mul_le_mul_of_nonneg_left hE (by positivity : 0 ≤ c * ‖k‖ ^ 2)
  --> h7 : c * ‖k‖ ^ 2 * En n ψ ≤ c * ‖k‖ ^ 2 * (↑n ^ 2 * (e + 1 / 2) * Nm ψ)
  rw [mul_left_comm (c * _), hk] at h7
  --> h7 : c * ‖k‖ ^ 2 * En n ψ ≤ ↑n ^ 2 * (e + 1 / 2) * 1
  have : (0:ℝ) < n ^ 2 := by positivity
  nlinarith

lemma Nice.dsm {ψ : (ι → ℂ) → ℂ} (h : Nice ψ) : ContDiff ℝ (⊤ : ℕ∞) (fderiv ℝ ψ) := h.sm.fderiv_right (by simp)
lemma Nice.cD {ψ : (ι → ℂ) → ℂ} (h : Nice ψ) (i v) : Continuous (Dv ψ i v) := by
  have := h.sm.continuous; have := h.dsm.continuous
  --> this✝ : Continuous ψ;  this : Continuous (fderiv ℝ ψ)
  unfold Dv; /-> ⊢ Continuous fun x => (fderiv ℝ ψ x) (Pi.single i v) + I * ↑(((starRingEnd ℂ) (x i) * v).im / 2) * ψ x -/ fun_prop
lemma off_supp {ψ : (ι → ℂ) → ℂ} {x} (h : x ∉ tsupport ψ) : ψ x = 0 ∧ ∀ i v, Dv ψ i v x = 0 := by
  simp [Dv, image_eq_zero_of_notMem_tsupport h, fderiv_of_notMem_tsupport ℝ h]
lemma Nice.int {ψ : (ι → ℂ) → ℂ} (h : Nice ψ) {f : (ι → ℂ) → ℝ} (hf : Continuous f)
    (h0 : ∀ x, ψ x = 0 → (∀ i v, Dv ψ i v x = 0) → f x = 0) : Integrable f :=
  hf.integrable_of_hasCompactSupport (.intro h.cs fun x hx => h0 x (off_supp hx).1 (off_supp hx).2)
lemma Nice.ikin {ψ : (ι → ℂ) → ℂ} (h : Nice ψ) : Integrable (kin ψ) :=
  h.int (by have := h.cD; unfold kin; fun_prop) fun x _ h => by simp [kin, h]
lemma Nice.iP {ψ : (ι → ℂ) → ℂ} (h : Nice ψ) : Integrable fun x => ‖ψ x‖ ^ 2 :=
  h.int (by have := h.sm.continuous; fun_prop) fun x h _ => by simp [h]
lemma ae_inj : ∀ᵐ x : ι → ℂ, ∀ i j, j ≠ i → x i - x j ≠ 0 := by
  simp only [ae_all_iff]; intro i j h
  --> i j : ι;  h : j ≠ i  ⊢ ∀ᵐ (a : ι → ℂ), a i - a j ≠ 0
  let L : (ι → ℂ) →ₗ[ℝ] ℂ := LinearMap.proj (R := ℝ) (φ := fun _ : ι => ℂ) i - LinearMap.proj (R := ℝ) (φ := fun _ : ι => ℂ) j
  have := Measure.addHaar_submodule (volume : Measure (ι → ℂ)) (LinearMap.ker L) (fun H => by
      --> H : L.ker = ⊤  ⊢ False
      have := Submodule.eq_top_iff'.1 H (Pi.single i 1); /-> this : Pi.single i 1 ∈ L.ker -/ simp [L, h] at this)
  --> this : volume ↑L.ker = 0
  exact measure_eq_zero_iff_ae_notMem.1 this
lemma Nice.ipair {ψ : (ι → ℂ) → ℂ} (h : Nice ψ) {k : ℂ → ℝ} (hk : Integrable k) (hm : Measurable k) (i j) :
    Integrable fun x => k (x i - x j) * ‖ψ x‖ ^ 2 := by
  by_cases hij : j = i
  --> hij : j = i
  · simpa [hij] using h.iP.const_mul (k 0)
  --> hij : ¬j = i
  have hc := h.sm.continuous
  --> hc : Continuous ψ
  let L0 : (ι → ℂ) →ₗ[ℝ] (ι → ℂ) := LinearMap.pi fun l => if l = i then .proj j - .proj i else .proj l
  have hL0 (x l) : L0 x l = if l = i then x j - x i else x l := by by_cases h : l = i <;> simp [L0, h]
  have hinv : Function.Involutive L0 := fun x => by funext l; /-> x : ι → ℂ;  l : ι  ⊢ L0 (L0 x) l = x l -/ by_cases h : l = i <;> simp [hL0, h, hij]
  let L := (LinearEquiv.ofInvolutive L0 hinv).toContinuousLinearEquiv
  have := L.isAddHaarMeasure_map volume
  --> this : (Measure.map (⇑L) volume).IsAddHaarMeasure
  obtain ⟨R, hR⟩ := h.cs.isCompact.exists_bound_of_continuousOn L.continuous.continuousOn
  --> R : ℝ;  hR : ∀ x ∈ tsupport ψ, ‖L x‖ ≤ R
  obtain ⟨C, hC⟩ := h.cs.exists_bound_of_continuous hc
  --> C : ℝ;  hC : ∀ (x : ι → ℂ), ‖ψ x‖ ≤ C
  let f : ι → ℂ → ℝ := fun l => if l = i then fun z => |k (-z)| else (Metric.closedBall 0 R).indicator 1
  have h1 : Integrable (fun x : ι → ℂ => ∏ l, f l (x l)) (Measure.map L volume) := by
    rw [Measure.isAddLeftInvariant_eq_smul (Measure.map L volume) volume]
    --> ⊢ Integrable (fun x => ∏ l, f l (x l)) ((Measure.map (⇑L) volume).addHaarScalarFactor volume • volume)
    refine (Integrable.fintype_prod fun l => ?_).smul_measure_nnreal
    --> l : ι  ⊢ Integrable (f l) volume
    simp only [f]; split_ifs
    --> h✝ : l = i  ⊢ Integrable (fun z => |k (-z)|) volume
    · exact hk.comp_neg.abs
    --> h✝ : ¬l = i  ⊢ Integrable ((Metric.closedBall 0 R).indicator 1) volume
    · exact (integrable_indicator_iff measurableSet_closedBall).2 (integrableOn_const measure_closedBall_lt_top.ne)
  refine ((h1.comp_measurable L.continuous.measurable).mul_const (C ^ 2)).mono
    (Measurable.aestronglyMeasurable (by fun_prop)) (.of_forall fun x => ?_)
  --> x : ι → ℂ  ⊢ ‖k (x i - x j) * ‖ψ x‖ ^ 2‖ ≤ ‖((fun x => ∏ l, f l (x l)) ∘ ⇑L) x * C ^ 2‖
  by_cases hx : x ∈ tsupport ψ
  --> hx : x ∈ tsupport ψ
  · rw [Function.comp, Fintype.prod_eq_single i fun l hl => by
      --> l : ι;  hl : l ≠ i  ⊢ f l (L x l) = 1
      simp [f, hl, (norm_le_pi_norm (L x) l).trans (hR x hx)]]
    --> ⊢ ‖k (x i - x j) * ‖ψ x‖ ^ 2‖ ≤ ‖f i (L x i) * C ^ 2‖
    have : L x i = x j - x i := (hL0 x i).trans (if_pos rfl)
    simp [f, this]; gcongr; /-> ⊢ ‖ψ x‖ ≤ C -/ exact hC x
  --> hx : x ∉ tsupport ψ
  · rw [(off_supp hx).1]; simp; /-> ⊢ 0 ≤ (∏ x_1, |f x_1 (L x x_1)|) * C ^ 2 -/ positivity
end W
end

/-! ## The background, boundary effects, and the Gaussian splitting of 1/r -/
noncomputable section
namespace W
open MeasureTheory Finset ComplexConjugate Filter Topology
open Complex (I)
open scoped Real
variable {ι : Type} [Fintype ι] [DecidableEq ι]

def ga (b : ℝ) (r : ℂ) : ℝ := Real.exp (-b * ‖r‖ ^ 2)
@[fun_prop] lemma ga_cont : Continuous fun p : ℝ × ℂ => ga p.1 p.2 := by unfold ga; fun_prop
@[fun_prop] lemma ga_meas : Measurable fun p : ℝ × ℂ => ga p.1 p.2 := ga_cont.measurable
lemma ga_pos (b r) : 0 < ga b r := Real.exp_pos _
@[simp] lemma ga_zero (b) : ga b 0 = 1 := by simp [ga]
lemma ga_mono {a b : ℝ} (h : a ≤ b) (r) : ga b r ≤ ga a r := by unfold ga; /-> ⊢ rexp (-b * ‖r‖ ^ 2) ≤ rexp (-a * ‖r‖ ^ 2) -/ gcongr
lemma ga_le {b : ℝ} (h : 0 ≤ b) (r) : ‖ga b r‖ ≤ 1 := by simpa [ga] using ga_mono h r
lemma int_ga {b : ℝ} (h : 0 < b) : ∫ r, ga b r = π / b := by
  simpa [ga] using GaussianFourier.integral_rexp_neg_mul_sq_norm (V := ℂ) h
structure L1 (k : ℂ → ℝ) : Prop where
  i : Integrable k
  m : Measurable k
lemma L1.ga {b : ℝ} (h : 0 < b) : L1 (ga b) :=
  ⟨.of_integral_ne_zero (by rw [int_ga h]; positivity), by fun_prop⟩
variable {k l : ℂ → ℝ}
lemma L1.add (h : L1 k) (g : L1 l) : L1 fun r => k r + l r := ⟨h.i.add g.i, h.m.add g.m⟩
lemma L1.sub (h : L1 k) (g : L1 l) : L1 fun r => k r - l r := ⟨h.i.sub g.i, h.m.sub g.m⟩
lemma L1.mul (h : L1 k) (c : ℝ) : L1 fun r => c * k r := ⟨h.i.const_mul c, h.m.const_mul c⟩
lemma L1.sum {α} {s : Finset α} {k : α → ℂ → ℝ} (h : ∀ a ∈ s, L1 (k a)) : L1 fun r => ∑ a ∈ s, k a r :=
  ⟨integrable_finset_sum _ fun a ha => (h a ha).i, Finset.measurable_sum _ fun a ha => (h a ha).m⟩
lemma L1.ilat (h : L1 k) (z) : Integrable fun t => k (z - lat t) :=
  Integrable.comp_measurable (g := fun y => k (z - y))
    (map_lat ▸ (h.i.comp_sub_left z).smul_measure (by simp)) lat_cont.measurable
lemma int_lat (h : Measurable k) (z) : ∫ t, k (z - lat t) = rho * ∫ r, k r := by
  rw [← integral_map (f := fun y => k (z - y)) lat_cont.aemeasurable (Measurable.aestronglyMeasurable (by fun_prop)),
    map_lat, integral_smul_measure, integral_sub_left_eq_self]; /-> ⊢ (ENNReal.ofReal rho).toReal • ∫ (x : ℂ), k x ∂volume = rho * ∫ (r : ℂ), k r -/ simp [rho_pos.le]
lemma pot_eq (h : Measurable k) (n z) : pot k n z = ∫ t in Om n, k (z - lat t) := int_bg (by fun_prop) n
def df (k : ℂ → ℝ) (n : ℕ) (z : ℂ) : ℝ := rho * (∫ r, k r) - pot k n z
lemma L1.df_eq (h : L1 k) (n z) : df k n z = ∫ t in (Om n)ᶜ, k (z - lat t) := by
  rw [setIntegral_compl (s := Om n) measurableSet_Icc (h.ilat z), int_lat h.m, df, pot_eq h.m]
lemma L1.set_le (h : L1 k) (s z) : |∫ t in s, k (z - lat t)| ≤ rho * ∫ r, |k r| := by
  rw [← int_lat h.m.abs z]
  --> ⊢ |∫ (t : T2) in s, k (z - lat t)| ≤ ∫ (t : T2), |k (z - lat t)|
  exact abs_integral_le_integral_abs.trans (setIntegral_le_integral (h.ilat z).abs (.of_forall fun _ => abs_nonneg _))
lemma L1.df_ge (h : L1 k) (g : L1 l) (c : ℝ) (H : ∀ r ≠ 0, c * l r ≤ k r) (n z) : c * df l n z ≤ df k n z := by
  rw [h.df_eq, g.df_eq, ← integral_const_mul]
  --> ⊢ ∫ (a : T2) in (Om n)ᶜ, c * l (z - lat a) ≤ ∫ (t : T2) in (Om n)ᶜ, k (z - lat t)
  refine setIntegral_mono_ae ((g.mul c).ilat z).integrableOn (h.ilat z).integrableOn ?_
  --> ⊢ (fun a => c * l (z - lat a)) ≤ᵐ[volume] fun t => k (z - lat t)
  refine ae_of_ae_map (p := fun y => c * l (z - y) ≤ k (z - y)) lat_cont.aemeasurable ?_
  --> ⊢ ∀ᵐ (y : ℂ) ∂Measure.map lat volume, c * l (z - y) ≤ k (z - y)
  rw [map_lat]; apply Measure.ae_smul_measure
  --> ⊢ ∀ᵐ (x : ℂ), c * l (z - x) ≤ k (z - x)
  filter_upwards [Measure.ae_ne volume z] with y hy using H _ (sub_ne_zero.2 hy.symm)
structure OK (k : ℂ → ℝ) : Prop where
  m : Measurable k
  i : ∀ n z, Integrable (fun y => k (z - y)) (bg n)
  b : ∀ n, ∃ C, ∀ z, ‖pot k n z‖ ≤ C
lemma L1.ok (h : L1 k) : OK k := ⟨h.m, fun n z => (h.i.comp_sub_left z).of_measure_le_smul (by simp) (bg_le n),
  fun n => ⟨_, fun z => pot_eq h.m n z ▸ h.set_le _ z⟩⟩
lemma bint {α} [MeasurableSpace α] {μ : Measure α} [IsFiniteMeasure μ] {f : α → ℝ} (C : ℝ)
    (h : ∀ x, ‖f x‖ ≤ C) (m : Measurable f) : Integrable f μ := .of_bound m.aestronglyMeasurable C (.of_forall h)
lemma OK.bd (m : Measurable k) (C) (h : ∀ r, ‖k r‖ ≤ C) : OK k :=
  ⟨m, fun _ _ => bint C (fun _ => h _) (by fun_prop), fun _ => ⟨_, fun _ => norm_integral_le_of_norm_le_const (.of_forall fun _ => h _)⟩⟩
lemma OK.ip (h : OK k) (n) : Integrable (pot k n) (bg n) := let ⟨C, g⟩ := h.b n; bint C g (pot_meas h.m n)
lemma Jel_add (h : OK k) (g : OK l) (n) (x : ι → ℂ) : Jel (fun r => k r + l r) n x = Jel k n x + Jel l n x := by
  have this (z) : pot (fun r => k r + l r) n z = pot k n z + pot l n z := integral_add (h.i n z) (g.i n z)
  simp only [Jel, slf, this, sum_add_distrib, integral_add (h.ip n) (g.ip n)]; /-> ⊢ (∑ x_1, ∑ x_2, k (x x_1 - x x_2) + ∑ x_1, ∑ x_2, l (x x_1 - x x_2)) / 2 - (∑ x_1, pot k n (x x_1) + ∑ x_1, pot l n (x x_1)) + (∫ (a : ℂ), pot k n a ∂bg n + ∫ (a : ℂ), pot l n a ∂bg n) / 2 = (∑ x_1, ∑ x_2, k (x x_1 - x x_2)) / 2 - ∑ x_1, pot k n (x x_1) + (∫ (a : ℂ), pot k n a ∂bg n) / 2 + ((∑ x_1, ∑ x_2, l (x x_1 - x x_2)) / 2 - ∑ x_1, pot l n (x x_1) + (∫ (a : ℂ), pot l n a ∂bg n) / 2) -/ ring
lemma Jel_mul (c : ℝ) (n) (x : ι → ℂ) : Jel (fun r => c * k r) n x = c * Jel k n x := by
  simp only [Jel, slf, pot, integral_const_mul, ← mul_sum]; /-> ⊢ (c * ∑ i, ∑ i_1, k (x i - x i_1)) / 2 - c * ∑ i, ∫ (a : ℂ), k (x i - a) ∂bg n + (c * ∫ (a : ℂ), ∫ (a_1 : ℂ), k (a - a_1) ∂bg n ∂bg n) / 2 = c * ((∑ i, ∑ j, k (x i - x j)) / 2 - ∑ i, ∫ (y : ℂ), k (x i - y) ∂bg n + (∫ (z : ℂ), ∫ (y : ℂ), k (z - y) ∂bg n ∂bg n) / 2) -/ ring

def st {n : ℕ} (i : Fin 2 → Fin n) : T2 := fun c => (i c : ℕ)
lemma vol1 : volume (Om 1) = 1 := by simp [Om, Real.volume_Icc_pi]
instance : IsProbabilityMeasure (volume.restrict (Om 1)) := ⟨by simp [vol1]⟩
lemma cells {f : T2 → ℝ} {n} (h : IntegrableOn f (Om n)) :
    ∫ t in Om n, f t = ∑ i : Fin 2 → Fin n, ∫ t in Om 1, f (st i + t) := by
  let S (a b : T2) := Set.univ.pi fun c => Set.Ico (a c) (b c)
  have e (a b : T2) : S a b =ᵐ[volume] Set.Icc a b := Measure.univ_pi_Ico_ae_eq_Icc
  have m (a b) : MeasurableSet (S a b) := .univ_pi fun _ => measurableSet_Ico
  have u : S 0 (fun _ => n) = ⋃ i : Fin 2 → Fin n, S (st i) (st i + 1) := by
    ext t; simp only [S, Set.mem_iUnion, Set.mem_univ_pi, Set.mem_Ico]
    --> t : Fin 2 → ℝ
    --> ⊢ (∀ (i : Fin 2), 0 i ≤ t i ∧ t i < ↑n) ↔ ∃ i, ∀ (i_1 : Fin 2), st i i_1 ≤ t i_1 ∧ t i_1 < (st i + 1) i_1
    refine ⟨fun H => ⟨fun c => ⟨⌊t c⌋₊, (Nat.floor_lt (H c).1).2 (H c).2⟩,
      fun c => ⟨Nat.floor_le (H c).1, Nat.lt_floor_add_one _⟩⟩, fun ⟨i, H⟩ c =>
      ⟨(Nat.cast_nonneg _).trans (H c).1, (H c).2.trans_le ?_⟩⟩
    --> x✝ : ∃ i, ∀ (i_1 : Fin 2), st i i_1 ≤ t i_1 ∧ t i_1 < (st i + 1) i_1;  c : Fin 2;  i : Fin 2 → Fin n
    --> H : ∀ (i_1 : Fin 2), st i i_1 ≤ t i_1 ∧ t i_1 < (st i + 1) i_1  ⊢ (st i + 1) c ≤ ↑n
    show ((i c : ℕ) : ℝ) + 1 ≤ n
    exact_mod_cast (i c).2
  --> u : (S 0 fun x => ↑n) = ⋃ i, S (st i) (st i + 1)
  rw [Om, ← setIntegral_congr_set (e _ _), u, integral_iUnion_fintype (fun _ => m _ _)]
  --> ⊢ ∑ i, ∫ (x : Fin 2 → ℝ) in S (st i) (st i + 1), f x ∂volume = ∑ i, ∫ (t : T2) in Om 1, f (st i + t)
  · refine sum_congr rfl fun i _ => ?_
    --> i : Fin 2 → Fin n;  x✝ : i ∈ univ
    --> ⊢ ∫ (x : Fin 2 → ℝ) in S (st i) (st i + 1), f x ∂volume = ∫ (t : T2) in Om 1, f (st i + t)
    rw [setIntegral_congr_set (e _ _), ← (measurePreserving_add_left volume (st i)).setIntegral_preimage_emb
      (measurableEmbedding_addLeft _)]
    --> ⊢ ∫ (x : T2) in (fun x => st i + x) ⁻¹' Set.Icc (st i) (st i + 1), f (st i + x) = ∫ (t : T2) in Om 1, f (st i + t)
    simp [Om]; /-> ⊢ ∫ (x : T2) in Set.Icc 0 1, f (st i + x) = ∫ (x : T2) in Set.Icc 0 fun x => 1, f (st i + x) -/ rfl
  --> ⊢ Pairwise (Function.onFun Disjoint fun x => S (st x) (st x + 1))
  · refine fun i j hij => Set.disjoint_left.2 fun t a b => hij (funext fun c => Fin.ext ?_)
    --> i j : Fin 2 → Fin n;  hij : i ≠ j;  t : Fin 2 → ℝ;  a : t ∈ (fun x => S (st x) (st x + 1)) i
    --> b : t ∈ (fun x => S (st x) (st x + 1)) j;  c : Fin 2  ⊢ ↑(i c) = ↑(j c)
    exact (Nat.floor_eq_on_Ico _ _ (a c trivial)).symm.trans (Nat.floor_eq_on_Ico _ _ (b c trivial))
  --> ⊢ ∀ (i : Fin 2 → Fin n), IntegrableOn f (S (st i) (st i + 1)) volume
  · exact fun i => (h.congr_set_ae (e _ _)).mono_set (u ▸ Set.subset_iUnion (fun i => S (st i) (st i + 1)) i)
lemma cells' {n} (h : Integrable k (bg n)) (m : Measurable k) :
    ∫ y, k y ∂bg n = ∑ i : Fin 2 → Fin n, ∫ t in Om 1, k (lat (st i) + lat t) := by
  rw [int_bg m, cells (f := fun t => k (lat t)) (h.comp_measurable lat_cont.measurable)]; /-> ⊢ ∑ i, ∫ (t : T2) in Om 1, k (lat (st i + t)) = ∑ i, ∫ (t : T2) in Om 1, k (lat (st i) + lat t) -/ simp only [lat_add]
lemma lat_sq (t : T2) : ‖lat t‖ ^ 2 = 50.80635 * (t 0 ^ 2 + t 0 * t 1 + t 1 ^ 2) := by
  simp only [nsq, lat_re, lat_im, mul_pow, div_pow, s3, aa_sq]; /-> ⊢ 50.80635 * (t 0 + t 1 / 2) ^ 2 + 50.80635 * (3 / 2 ^ 2 * t 1 ^ 2) = 50.80635 * (t 0 ^ 2 + t 0 * t 1 + t 1 ^ 2) -/ ring
lemma lat_ge (t : T2) (c) : 6 * |t c| ≤ ‖lat t‖ := by
  apply le_of_sq_le_sq _ (norm_nonneg _)
  --> ⊢ (6 * |t c|) ^ 2 ≤ ‖lat t‖ ^ 2
  rw [lat_sq, mul_pow, sq_abs]
  --> ⊢ 6 ^ 2 * t c ^ 2 ≤ 50.80635 * (t 0 ^ 2 + t 0 * t 1 + t 1 ^ 2)
  fin_cases c <;> simp <;> nlinarith [sq_nonneg (t 0), sq_nonneg (t 1), sq_nonneg (t 0 + 2 * t 1), sq_nonneg (2 * t 0 + t 1)]
lemma lat_le {t : T2} (h : t ∈ Om 1) : ‖lat t‖ ≤ 15 := by
  apply le_of_sq_le_sq _ (by norm_num)
  --> ⊢ ‖lat t‖ ^ 2 ≤ 15 ^ 2
  have a := h.1 0; have b := h.1 1; have c := h.2 0; have d := h.2 1
  --> a : 0 0 ≤ t 0;  b : 0 1 ≤ t 1;  c : t 0 ≤ (fun x => ↑1) 0;  d : t 1 ≤ (fun x => ↑1) 1
  simp at a b c d; rw [lat_sq]; /-> a : 0 ≤ t 0;  b : 0 ≤ t 1;  c : t 0 ≤ 1;  d : t 1 ≤ 1  ⊢ 50.80635 * (t 0 ^ 2 + t 0 * t 1 + t 1 ^ 2) ≤ 15 ^ 2 -/ nlinarith
lemma L1.deep (h : L1 k) {η : ℝ} (hη : 0 < η) : ∃ D : ℕ, ∀ n (i : Fin 2 → Fin n) u, ‖u‖ ≤ 15 →
    (∀ c, D ≤ i c ∧ i c + D < n) → |df k n (lat (st i) + u)| ≤ η := by
  have m (D : ℕ) : MeasurableSet {r : ℂ | D ≤ ‖r‖} := measurableSet_le (by fun_prop) (by fun_prop)
  have := tendsto_setIntegral_of_antitone m (fun a b hab r (hr : (b:ℝ) ≤ _) => le_trans (Nat.cast_le.2 hab) hr)
    ⟨0, h.i.abs.integrableOn⟩
  --> this : Tendsto (fun i => ∫ (x : ℂ) in {r | ↑i ≤ ‖r‖}, |k x| ∂volume) atTop (𝓝 (∫ (x : ℂ) in ⋂ n, {r | ↑n ≤ ‖r‖}, |k x| ∂volume))
  rw [show ⋂ D : ℕ, {r : ℂ | D ≤ ‖r‖} = ∅ by ext r; simpa using exists_nat_gt ‖r‖] at this
  --> this : Tendsto (fun i => ∫ (x : ℂ) in {r | ↑i ≤ ‖r‖}, |k x| ∂volume) atTop (𝓝 (∫ (x : ℂ) in ∅, |k x| ∂volume))
  obtain ⟨D, hD⟩ := ((this.const_mul rho).eventually_lt_const (u := η) (by simpa)).exists
  --> D : ℕ;  hD : rho * ∫ (x : ℂ) in {r | ↑D ≤ ‖r‖}, |k x| ∂volume < η
  refine ⟨D + 15, fun n i u hu H => le_trans ?_ hD.le⟩
  --> n : ℕ;  i : Fin 2 → Fin n;  u : ℂ;  hu : ‖u‖ ≤ 15
  --> H : ∀ (c : Fin 2), D + 15 ≤ ↑(i c) ∧ ↑(i c) + (D + 15) < n
  --> ⊢ |df k n (lat (st i) + u)| ≤ rho * ∫ (x : ℂ) in {r | ↑D ≤ ‖r‖}, |k x| ∂volume
  refine (congrArg abs ?_).trans_le ((L1.set_le ⟨h.i.indicator (m D), h.m.indicator (m D)⟩ (Om n)ᶜ (lat (st i) + u)).trans_eq (congrArg _ ?_))
  --> ⊢ df k n (lat (st i) + u) = ∫ (t : T2) in (Om n)ᶜ, {r | ↑D ≤ ‖r‖}.indicator k (lat (st i) + u - lat t)
  · rw [h.df_eq]; refine setIntegral_congr_fun measurableSet_Icc.compl fun t ht => (Set.indicator_of_mem ?_ _).symm
    --> t : T2;  ht : t ∈ (Om n)ᶜ  ⊢ lat (st i) + u - lat t ∈ {r | ↑D ≤ ‖r‖}
    by_contra hh; apply ht
    --> hh : lat (st i) + u - lat t ∉ {r | ↑D ≤ ‖r‖}  ⊢ t ∈ Om n
    have this (c) : 0 ≤ t c ∧ t c ≤ n := by
      have h1 := lat_ge (st i - t) c
      --> h1 : 6 * |(st i - t) c| ≤ ‖lat (st i - t)‖
      rw [show lat (st i - t) = lat (st i) + u - lat t - u by rw [lat_sub]; ring] at h1
      --> h1 : 6 * |(st i - t) c| ≤ ‖lat (st i) + u - lat t - u‖
      have h2 := h1.trans (norm_sub_le _ _)
      --> h2 : 6 * |(st i - t) c| ≤ ‖lat (st i) + u - lat t‖ + ‖u‖
      have h3 := not_le.1 (show ¬ (D:ℝ) ≤ _ from hh)
      --> h3 : ‖lat (st i) + u - lat t‖ < ↑D
      obtain ⟨a, b⟩ := H c; rify at a b
      --> a : ↑D + 15 ≤ ↑↑(i c);  b : ↑↑(i c) + (↑D + 15) < ↑n
      rw [show (st i - t) c = (i c : ℕ) - t c from rfl] at h2
      --> h2 : 6 * |↑↑(i c) - t c| ≤ ‖lat (st i) + u - lat t‖ + ‖u‖
      have := Nat.cast_nonneg (α := ℝ) D
      --> this : 0 ≤ ↑D
      constructor <;> linarith [le_abs_self ((i c : ℕ) - t c), neg_le_abs ((i c : ℕ) - t c)]
    exact ⟨fun c => (this c).1, fun c => (this c).2⟩
  --> ⊢ ∫ (r : ℂ), |{r | ↑D ≤ ‖r‖}.indicator k r| = ∫ (x : ℂ) in {r | ↑D ≤ ‖r‖}, |k x| ∂volume
  · rw [← integral_indicator (m D)]; congr 1; funext r; simp only [Set.indicator]; /-> r : ℂ  ⊢ |if r ∈ {r | ↑D ≤ ‖r‖} then k r else 0| = if r ∈ {r | ↑D ≤ ‖r‖} then |k r| else 0 -/ split_ifs <;> simp
lemma L1.bulk (h : L1 k) {η : ℝ} (hη : 0 < η) : ∀ᶠ n : ℕ in atTop, ∀ u : (Fin 2 → Fin n) → ℂ,
    (∀ i, ‖u i‖ ≤ 15) → |n ^ 2 * (rho * ∫ r, k r) - ∑ i, pot k n (lat (st i) + u i)| ≤ η * n ^ 2 := by
  obtain ⟨D, hD⟩ := h.deep (half_pos hη)
  --> D : ℕ
  --> hD : ∀ (n : ℕ) (i : Fin 2 → Fin n) (u : ℂ), ‖u‖ ≤ 15 → (∀ (c : Fin 2), D ≤ ↑(i c) ∧ ↑(i c) + D < n) → |df k n (lat (st i) + u)| ≤ η / 2
  obtain ⟨C, hC⟩ : ∃ C, ∀ n z, |df k n z| ≤ C := ⟨_, fun n z => h.df_eq n z ▸ h.set_le _ z⟩
  have C0 := (abs_nonneg _).trans (hC 0 0)
  --> C0 : 0 ≤ C
  filter_upwards [(tendsto_natCast_atTop_atTop (R := ℝ)).eventually_ge_atTop (8 * C * D / η), eventually_ge_atTop (D + D)] with n hn h2 u hu
  --> n : ℕ;  hn : 8 * C * ↑D / η ≤ ↑n;  h2 : D + D ≤ n;  u : (Fin 2 → Fin n) → ℂ
  --> hu : ∀ (i : Fin 2 → Fin n), ‖u i‖ ≤ 15
  let w (j : ℕ) : ℝ := if j ∈ Ico D (n - D) then 1 else 0
  have h1 (i) : |df k n (lat (st i) + u i)| ≤ η / 2 + C - C * ∏ c, w (i c) := by
    simp only [w, Fintype.prod_boole]; split_ifs with H
    --> H : ∀ (i_1 : Fin 2), ↑(i i_1) ∈ Ico D (n - D)  ⊢ |df k n (lat (st i) + u i)| ≤ η / 2 + C - C * 1
    · simpa using hD n i _ (hu i) fun c => by have := mem_Ico.1 (H c); /-> c : Fin 2;  this : D ≤ ↑(i c) ∧ ↑(i c) < n - D  ⊢ D ≤ ↑(i c) ∧ ↑(i c) + D < n -/ omega
    --> H : ¬∀ (i_1 : Fin 2), ↑(i i_1) ∈ Ico D (n - D)  ⊢ |df k n (lat (st i) + u i)| ≤ η / 2 + C - C * 0
    · linarith [hC n (lat (st i) + u i)]
  have h3 : ∑ j : Fin n, w j = n - (D + D) := by
    rw [← sum_range, sum_ite_mem, inter_eq_right.2 (fun j => by simp; omega)]; /-> ⊢ ∑ i ∈ Ico D (n - D), 1 = ↑n - (↑D + ↑D) -/ simp [Nat.sub_sub, h2]
  have := (abs_sum_le_sum_abs _ univ).trans (sum_le_sum fun i _ => h1 i)
  --> this : |∑ i, df k n (lat (st i) + u i)| ≤ ∑ i, (η / 2 + C - C * ∏ c, w ↑(i c))
  simp only [df, sum_sub_distrib, ← mul_sum] at this
  --> this : |(rho * ∑ i, ∫ (r : ℂ), k r) - ∑ x, pot k n (lat (st x) + u x)| ≤ ∑ x, (η / 2 + C) - C * ∑ i, ∏ c, w ↑(i c)
  rw [← Fintype.prod_sum (fun (_ : Fin 2) (j : Fin n) => w j), h3] at this
  --> this : |(rho * ∑ i, ∫ (r : ℂ), k r) - ∑ x, pot k n (lat (st x) + u x)| ≤ ∑ x, (η / 2 + C) - C * ∏ i, (↑n - (↑D + ↑D))
  simp at this
  --> this : |rho * (↑n ^ 2 * ∫ (r : ℂ), k r) - ∑ x, pot k n (lat (st x) + u x)| ≤ ↑n ^ 2 * (η / 2) + ↑n ^ 2 * C - C * (↑n - (↑D + ↑D)) ^ 2
  rw [mul_left_comm]; refine this.trans ?_
  --> ⊢ ↑n ^ 2 * (η / 2) + ↑n ^ 2 * C - C * (↑n - (↑D + ↑D)) ^ 2 ≤ η * ↑n ^ 2
  rw [div_le_iff₀ hη] at hn
  --> hn : 8 * C * ↑D ≤ ↑n * η
  nlinarith [mul_le_mul_of_nonneg_left hn n.cast_nonneg, mul_nonneg C0 (sq_nonneg (D:ℝ))]
lemma OK.ic (h : OK k) (n z) : IntegrableOn (fun t => pot k n (z + lat t)) (Om 1) :=
  let ⟨C, g⟩ := h.b n; bint C (fun _ => g _) ((pot_meas h.m n).comp (by fun_prop))
lemma L1.self (h : L1 k) {η : ℝ} (hη : 0 < η) : ∀ᶠ n : ℕ in atTop, |n ^ 2 * (rho * ∫ r, k r) - slf k n| ≤ η * n ^ 2 := by
  filter_upwards [h.bulk hη] with n hn
  --> n : ℕ
  --> hn : ∀ (u : (Fin 2 → Fin n) → ℂ), (∀ (i : Fin 2 → Fin n), ‖u i‖ ≤ 15) → |↑n ^ 2 * (rho * ∫ (r : ℂ), k r) - ∑ i, pot k n (lat (st i) + u i)| ≤ η * ↑n ^ 2
  have := norm_integral_le_of_norm_le_const (G := ℝ) (μ := volume.restrict (Om 1))
    (ae_restrict_of_forall_mem measurableSet_Icc fun t ht => hn (fun _ => lat t) fun _ => lat_le ht)
  --> this : ‖∫ (x : T2) in Om 1, ↑n ^ 2 * (rho * ∫ (r : ℂ), k r) - ∑ i, pot k n (lat (st i) + lat x)‖ ≤ η * ↑n ^ 2 * (volume.restrict (Om 1)).real Set.univ
  rw [integral_sub (integrable_const _) (integrable_finset_sum _ fun _ _ => h.ok.ic _ _),
    integral_finset_sum _ fun _ _ => h.ok.ic _ _, ← cells' (h.ok.ip n) (pot_meas h.m n)] at this
  --> this : ‖(∫ (a : T2) in Om 1, ↑n ^ 2 * (rho * ∫ (r : ℂ), k r)) - ∫ (y : ℂ), pot k n y ∂bg n‖ ≤ …
  simpa [slf] using this

def vL (s0 : ℝ) (r : ℂ) : ℝ := 2 / √π * ∫ s in Set.Ioc 0 s0, ga (s ^ 2) r
def vS (s0 : ℝ) (r : ℂ) : ℝ := cou r - vL s0 r
lemma ga_swap (s : ℝ) (r) : ga (s ^ 2) r = Real.exp (-‖r‖ ^ 2 * s ^ 2) := by rw [ga]; /-> ⊢ rexp (-s ^ 2 * ‖r‖ ^ 2) = rexp (-‖r‖ ^ 2 * s ^ 2) -/ ring_nf
lemma ga_is {r : ℂ} (h : r ≠ 0) : Integrable fun s : ℝ => ga (s ^ 2) r := by
  simp only [ga_swap]; exact integrable_exp_neg_mul_sq (by positivity)
variable {s0 : ℝ}
lemma vS_eq (h0 : 0 < s0) {r : ℂ} (h : r ≠ 0) : vS s0 r = 2 / √π * ∫ s in Set.Ioi s0, ga (s ^ 2) r := by
  have := integral_gaussian_Ioi (‖r‖ ^ 2)
  --> this : ∫ (x : ℝ) in Set.Ioi 0, rexp (-‖r‖ ^ 2 * x ^ 2) = √(π / ‖r‖ ^ 2) / 2
  simp only [← ga_swap] at this
  --> this : ∫ (x : ℝ) in Set.Ioi 0, ga (x ^ 2) r = √(π / ‖r‖ ^ 2) / 2
  rw [← Set.Ioc_union_Ioi_eq_Ioi h0.le, setIntegral_union Set.Ioc_disjoint_Ioi_same measurableSet_Ioi
    (ga_is h).integrableOn (ga_is h).integrableOn, Real.sqrt_div Real.pi_pos.le, Real.sqrt_sq (norm_nonneg _)] at this
  --> this : (∫ (x : ℝ) in Set.Ioc 0 s0, ga (x ^ 2) r) + ∫ (x : ℝ) in Set.Ioi s0, ga (x ^ 2) r = √π / ‖r‖ / 2
  rw [vS, vL, eq_sub_of_add_eq this, cou]; field_simp; /-> ⊢ √π - (√π - ‖r‖ * 2 * ∫ (x : ℝ) in Set.Ioi s0, ga (x ^ 2) r) = ‖r‖ * 2 * ∫ (x : ℝ) in Set.Ioi s0, ga (x ^ 2) r -/ ring
lemma vS_zero (h0 : 0 < s0) : vS s0 0 = -(2 / √π * s0) := by simp [vS, vL, cou, h0.le]
lemma vS_nn (h0 : 0 < s0) {r : ℂ} (h : r ≠ 0) : 0 ≤ vS s0 r := by
  rw [vS_eq h0 h]; unfold ga; /-> ⊢ 0 ≤ 2 / √π * ∫ (s : ℝ) in Set.Ioi s0, rexp (-s ^ 2 * ‖r‖ ^ 2) -/ positivity
lemma vL_meas : Measurable (vL s0) :=
  (StronglyMeasurable.integral_prod_right' (f := fun p : ℂ × ℝ => ga (p.2 ^ 2) p.1)
    (Measurable.stronglyMeasurable (by fun_prop))).measurable.const_mul _
lemma vL_bd (s0) : ∃ C, ∀ r, ‖vL s0 r‖ ≤ C := ⟨_, fun r => norm_mul_le_of_le le_rfl
  (norm_integral_le_of_norm_le_const (.of_forall fun s => ga_le (sq_nonneg s) r))⟩
lemma vL_ok : OK (vL s0) := let ⟨C, h⟩ := vL_bd s0; .bd vL_meas C h
lemma isq (h0 : 0 < s0) (c : ℝ) : IntegrableOn (fun s => c / s ^ 2) (Set.Ioi s0) ∧ ∫ s in Set.Ioi s0, c / s ^ 2 = c / s0 := by
  have a := (integrableOn_Ioi_rpow_of_lt (a := -2) (by norm_num) h0).const_mul c
  have b := integral_Ioi_rpow_of_lt (a := -2) (by norm_num) h0
  norm_num [Real.rpow_neg_one] at a b
  simp only [div_eq_mul_inv, integral_const_mul]; exact ⟨a, congrArg _ b⟩
lemma vS_L1 (h0 : 0 < s0) : L1 (vS s0) ∧ ∫ r, vS s0 r = 2 / √π * (π / s0) := by
  have e : Set.EqOn (fun s => π / s ^ 2) (fun s => ∫ r, ga (s ^ 2) r) (Set.Ioi s0) :=
    fun s hs => (int_ga (pow_pos (h0.trans hs) 2)).symm
  have i : Integrable (fun p : ℝ × ℂ => ga (p.1 ^ 2) p.2) ((volume.restrict (Set.Ioi s0)).prod volume) := by
    refine (integrable_prod_iff (Continuous.aestronglyMeasurable (by fun_prop))).2
      ⟨ae_restrict_of_forall_mem measurableSet_Ioi fun s hs => (L1.ga (pow_pos (h0.trans hs) 2)).i, ?_⟩
    --> ⊢ Integrable (fun x => ∫ (y : ℂ), ‖ga ((x, y).1 ^ 2) (x, y).2‖) (volume.restrict (Set.Ioi s0))
    simp only [Real.norm_of_nonneg (ga_pos _ _).le]
    --> ⊢ Integrable (fun x => ∫ (y : ℂ), ga (x ^ 2) y) (volume.restrict (Set.Ioi s0))
    exact (isq h0 π).1.congr_fun e measurableSet_Ioi
  have a : vS s0 =ᵐ[volume] fun r => 2 / √π * ∫ s in Set.Ioi s0, ga (s ^ 2) r :=
    (Measure.ae_ne volume 0).mono fun r => vS_eq h0
  refine ⟨⟨(i.integral_prod_right.const_mul _).congr a.symm, cou_meas.sub vL_meas⟩, ?_⟩
  --> ⊢ ∫ (r : ℂ), vS s0 r = 2 / √π * (π / s0)
  rw [integral_congr_ae a, integral_const_mul, ← integral_integral_swap (f := fun s r => ga (s ^ 2) r) i,
    ← setIntegral_congr_fun measurableSet_Ioi e, (isq h0 _).2]
lemma Jel_split (h0 : 0 < s0) (n) (x : ι → ℂ) : Jel cou n x = Jel (vL s0) n x + Jel (vS s0) n x := by
  rw [← Jel_add vL_ok (vS_L1 h0).1.ok]; congr 1; funext r; rw [vS]; /-> r : ℂ  ⊢ cou r = vL s0 r + (cou r - vL s0 r) -/ ring
lemma Jel_vL (s0 n) (x : ι → ℂ) : IntegrableOn (fun s => Jel (ga (s ^ 2)) n x) (Set.Ioc 0 s0) ∧
    Jel (vL s0) n x = 2 / √π * ∫ s in Set.Ioc 0 s0, Jel (ga (s ^ 2)) n x := by
  unfold vL IntegrableOn; rw [Jel_mul]
  --> ⊢ Integrable (fun s => Jel (ga (s ^ 2)) n x) (volume.restrict (Set.Ioc 0 s0)) ∧ 2 / √π * Jel (fun r => ∫ (s : ℝ) in Set.Ioc 0 s0, ga (s ^ 2) r) n x = …
  have : IsFiniteMeasure (volume.restrict (Set.Ioc 0 s0)) := inferInstance
  generalize volume.restrict (Set.Ioc 0 s0) = μ at *
  --> μ : Measure ℝ;  this : IsFiniteMeasure μ
  --> ⊢ Integrable (fun s => Jel (ga (s ^ 2)) n x) μ ∧ 2 / √π * Jel (fun r => ∫ (s : ℝ), ga (s ^ 2) r ∂μ) n x = 2 / √π * ∫ (s : ℝ), Jel (ga (s ^ 2)) n x ∂μ
  have a (r) : Integrable (fun s => ga (s ^ 2) r) μ := bint 1 (fun _ => ga_le (sq_nonneg _) _) (by fun_prop)
  have b (z) : Integrable (Function.uncurry fun s y => ga (s ^ 2) (z - y)) (μ.prod (bg n)) :=
    bint 1 (fun _ => ga_le (sq_nonneg _) _) (by fun_prop)
  have c : Integrable (Function.uncurry fun s z => pot (ga (s ^ 2)) n z) (μ.prod (bg n)) :=
    bint _ (fun _ => norm_integral_le_of_norm_le_const (.of_forall fun _ => ga_le (sq_nonneg _) _))
      (StronglyMeasurable.integral_prod_right' (f := fun p : (ℝ × ℂ) × ℂ => ga (p.1.1 ^ 2) (p.1.2 - p.2))
        (Measurable.stronglyMeasurable (by fun_prop))).measurable
  have b' (z) : Integrable (fun s => pot (ga (s ^ 2)) n z) μ := (b z).integral_prod_left
  have c' : Integrable (fun s => slf (ga (s ^ 2)) n) μ := c.integral_prod_left
  have e (z) : pot (fun r => ∫ s, ga (s ^ 2) r ∂μ) n z = ∫ s, pot (ga (s ^ 2)) n z ∂μ := (integral_integral_swap (b z)).symm
  unfold Jel
  --> ⊢ Integrable (fun s => (∑ i, ∑ j, ga (s ^ 2) (x i - x j)) / 2 - ∑ i, pot (ga (s ^ 2)) n (x i) + slf (ga (s ^ 2)) n / 2) μ ∧ 2 / √π * ((∑ i, ∑ j, … (x i - x j)) / 2 - ∑ i, pot (fun r => ∫ (s : ℝ), ga (s ^ 2) r ∂μ) n (x i) + slf (fun r => ∫ (s : ℝ), ga (s ^ 2) r ∂μ) n / 2) = 2 / √π * ∫ (s : ℝ), (∑ i, ∑ j, ga (s ^ 2) (x i - x j)) / 2 - ∑ i, pot (ga (s ^ 2)) n (x i) + slf (ga (s ^ 2)) n / 2 ∂μ
  refine ⟨by fun_prop, ?_⟩
  --> ⊢ 2 / √π * ((∑ i, ∑ j, (fun r => ∫ (s : ℝ), ga (s ^ 2) r ∂μ) (x i - x j)) / 2 - ∑ i, pot (fun r => ∫ (s : ℝ), ga (s ^ 2) r ∂μ) n (x i) + slf (fun r => ∫ (s : ℝ), ga (s ^ 2) r ∂μ) n / 2) = 2 / √π * ∫ (s : ℝ), (∑ i, ∑ j, ga (s ^ 2) (x i - x j)) / 2 - ∑ i, pot (ga (s ^ 2)) n (x i) + slf (ga (s ^ 2)) n / 2 ∂μ
  rw [integral_add (by fun_prop) (by fun_prop), integral_sub (by fun_prop) (by fun_prop), integral_div, integral_div,
    integral_finset_sum _ fun _ _ => b' _, integral_finset_sum _ fun _ _ => by fun_prop]
  --> ⊢ … = 2 / √π * ((∑ i, ∫ (a : ℝ), ∑ j, ga (a ^ 2) (x i - x j) ∂μ) / 2 - ∑ i, ∫ (a : ℝ), pot (ga (a ^ 2)) n (x i) ∂μ + (∫ (a : ℝ), slf (ga (a ^ 2)) n ∂μ) / 2)
  simp only [slf, e, integral_integral_swap c, integral_finset_sum _ fun _ _ => a _]
lemma Nice.iJ {ψ : (ι → ℂ) → ℂ} (h : Nice ψ) (g : OK k) (H : ∀ i j, Integrable fun x => k (x i - x j) * ‖ψ x‖ ^ 2) (n) :
    Integrable fun x => Jel k n x * ‖ψ x‖ ^ 2 := by
  obtain ⟨C, hC⟩ := g.b n
  --> C : ℝ;  hC : ∀ (z : ℂ), ‖pot k n z‖ ≤ C
  simp only [Jel, add_mul, sub_mul, div_mul_eq_mul_div, sum_mul]
  --> ⊢ Integrable (fun x => (∑ x_1, ∑ i, k (x x_1 - x i) * ‖ψ x‖ ^ 2) / 2 - ∑ i, pot k n (x i) * ‖ψ x‖ ^ 2 + slf k n * ‖ψ x‖ ^ 2 / 2) volume
  exact (((integrable_finset_sum _ fun i _ => integrable_finset_sum _ fun j _ => H i j).div_const _).sub
    (integrable_finset_sum _ fun i _ => h.iP.bdd_mul ((pot_meas g.m n).comp (measurable_pi_apply i)).aestronglyMeasurable
      (.of_forall fun _ => hC _))).add ((h.iP.const_mul _).div_const _)
lemma Nice.iJel {ψ : (ι → ℂ) → ℂ} (h : Nice ψ) (n) : Integrable fun x => Jel cou n x * ‖ψ x‖ ^ 2 := by
  simp only [Jel_split one_pos, add_mul]
  --> ⊢ Integrable (fun x => Jel (vL 1) n x * ‖ψ x‖ ^ 2 + Jel (vS 1) n x * ‖ψ x‖ ^ 2) volume
  obtain ⟨C, hC⟩ := vL_bd 1
  --> C : ℝ;  hC : ∀ (r : ℂ), ‖vL 1 r‖ ≤ C
  have g := (vS_L1 one_pos).1
  --> g : L1 (vS 1)
  exact (h.iJ vL_ok (fun i j => h.iP.bdd_mul (vL_meas.comp (by fun_prop)).aestronglyMeasurable
    (.of_forall fun _ => hC _)) n).add (h.iJ g.ok (h.ipair g.i g.m) n)
end W
end

/-! ## Fourier transforms; few electrons leave the bulk -/
noncomputable section
namespace W
open MeasureTheory Finset ComplexConjugate Filter Topology
open Complex (I)
open scoped Real
variable {ι : Type} [Fintype ι] [DecidableEq ι]

/-- `A`, `B` are twice the Wirtinger derivatives of `F` along the complex line `e`. -/
structure HD {E : Type} [NormedAddCommGroup E] [NormedSpace ℝ E] (e : ℂ → E) (F A B : E → ℂ) : Prop where
  f : Continuous F
  a : Continuous A
  b : Continuous B
  d : ∀ x v, HasDerivAt (fun t : ℝ => F (x + t • e v)) ((A x * v + B x * conj v) / 2) 0
section
variable {E : Type} [NormedAddCommGroup E] [NormedSpace ℝ E] {e : ℂ → E} {F A B G C D : E → ℂ}
lemma HD.cg (h : HD e F A B) (f : ∀ x, G x = F x) (a : ∀ x, C x = A x) (b : ∀ x, D x = B x) : HD e G C D := by
  rwa [funext f, funext a, funext b]
lemma HD.const (c : ℂ) : HD e (fun _ => c) (fun _ => 0) (fun _ => 0) :=
  ⟨by fun_prop, by fun_prop, by fun_prop, fun _ _ => by simpa using hasDerivAt_const _ _⟩
lemma HD.add (h : HD e F A B) (g : HD e G C D) : HD e (fun x => F x + G x) (fun x => A x + C x) (fun x => B x + D x) :=
  ⟨h.f.add g.f, h.a.add g.a, h.b.add g.b, fun x v => ((h.d x v).add (g.d x v)).congr_deriv (by ring)⟩
lemma HD.mul (h : HD e F A B) (g : HD e G C D) :
    HD e (fun x => F x * G x) (fun x => A x * G x + F x * C x) (fun x => B x * G x + F x * D x) :=
  ⟨h.f.mul g.f, (h.a.mul g.f).add (h.f.mul g.a), (h.b.mul g.f).add (h.f.mul g.b),
    fun x v => ((h.d x v).mul (g.d x v)).congr_deriv (by simp only [zero_smul, add_zero]; /-> ⊢ (A x * v + B x * (starRingEnd ℂ) v) / 2 * G x + F x * ((C x * v + D x * (starRingEnd ℂ) v) / 2) = ((A x * G x + F x * C x) * v + (B x * G x + F x * D x) * (starRingEnd ℂ) v) / 2 -/ ring)⟩
lemma HD.cj (h : HD e F A B) : HD e (fun x => conj (F x)) (fun x => conj (B x)) (fun x => conj (A x)) :=
  ⟨h.f.star, h.b.star, h.a.star, fun x v => (h.d x v).star.congr_deriv (by simp; /-> ⊢ (starRingEnd ℂ) (A x) * (starRingEnd ℂ) v + (starRingEnd ℂ) (B x) * v = (starRingEnd ℂ) (B x) * v + (starRingEnd ℂ) (A x) * (starRingEnd ℂ) v -/ ring)⟩
lemma HD.sum {α} (s : Finset α) {F A B : α → E → ℂ} (h : ∀ a ∈ s, HD e (F a) (A a) (B a)) :
    HD e (fun x => ∑ a ∈ s, F a x) (fun x => ∑ a ∈ s, A a x) (fun x => ∑ a ∈ s, B a x) := by
  induction s using Finset.cons_induction with
  --> h : ∀ a ∈ ∅, HD e (F a) (A a) (B a)
  --> ⊢ HD e (fun x => ∑ a ∈ ∅, F a x) (fun x => ∑ a ∈ ∅, A a x) fun x => ∑ a ∈ ∅, B a x
  | empty => exact .const 0
  --> a : α;  h✝ : a ∉ s
  --> ih : (∀ a ∈ s, HD e (F a) (A a) (B a)) → HD e (fun x => ∑ a ∈ s, F a x) (fun x => ∑ a ∈ s, A a x) fun x => ∑ a ∈ s, B a x
  --> h : ∀ a_1 ∈ cons a s h✝, HD e (F a_1) (A a_1) (B a_1)
  --> ⊢ HD e (fun x => ∑ a ∈ cons a s h✝, F a x) (fun x => ∑ a ∈ cons a s h✝, A a x) fun x => ∑ a ∈ cons a s h✝, B a x
  | cons a s _ ih => simp only [sum_cons]; /-> ⊢ HD e (fun x => F a x + ∑ a ∈ s, F a x) (fun x => A a x + ∑ a ∈ s, A a x) fun x => B a x + ∑ a ∈ s, B a x -/ exact (h a (by simp)).add (ih fun b hb => h b (by simp [hb]))
lemma HD.comp (h : HD e F A B) {f f' : ℂ → ℂ} (d : ∀ x, HasDerivAt f (f' (F x)) (F x)) (c : Continuous fun x => f' (F x)) :
    HD e (fun x => f (F x)) (fun x => f' (F x) * A x) (fun x => f' (F x) * B x) :=
  ⟨continuous_iff_continuousAt.2 fun x => (d x).continuousAt.comp h.f.continuousAt, c.mul h.a, c.mul h.b,
    fun x v => ((d x).comp_of_eq 0 (h.d x v) (by simp)).congr_deriv (by ring)⟩
lemma HD.pow (h : HD e F A B) (n : ℕ) : HD e (fun x => F x ^ n) (fun x => n * F x ^ (n - 1) * A x) (fun x => n * F x ^ (n - 1) * B x) :=
  h.comp (f := (· ^ n)) (f' := fun z => n * z ^ (n - 1)) (fun _ => hasDerivAt_pow _ _) (by have := h.f; /-> this : Continuous[PseudoMetricSpace.toUniformSpace.toTopologicalSpace, _] F  ⊢ Continuous[PseudoMetricSpace.toUniformSpace.toTopologicalSpace, _] fun x => ↑n * F x ^ (n - 1) -/ fun_prop)
lemma HD.exp (h : HD e F A B) : HD e (fun x => (F x).exp) (fun x => (F x).exp * A x) (fun x => (F x).exp * B x) :=
  h.comp (fun _ => Complex.hasDerivAt_exp _) h.f.cexp
end
lemma HD.idd : HD id (fun x : ℂ => x) (fun _ => 2) (fun _ => 0) :=
  ⟨by fun_prop, by fun_prop, by fun_prop, fun x v => (((hasDerivAt_id (0:ℝ)).smul_const v).const_add x).congr_deriv (by simp)⟩
lemma csq (r : ℂ) : (‖r‖ : ℂ) ^ 2 = r * conj r := (Complex.mul_conj' r).symm
def mo (β : ℝ) (a b : ℕ) (r : ℂ) : ℂ := r ^ a * conj r ^ b * ga β r
lemma mo_HD (β a b) : HD id (mo β a b) (fun r => 2 * a * mo β (a - 1) b r - 2 * β * mo β a (b + 1) r)
    (fun r => 2 * b * mo β a (b - 1) r - 2 * β * mo β (a + 1) b r) := by
  refine (((HD.idd.pow a).mul (HD.idd.cj.pow b)).mul ((HD.const (-β)).mul (HD.idd.mul HD.idd.cj)).exp).cg ?_ ?_ ?_ <;>
    intro r <;> simp only [mo, ga] <;> push_cast <;> simp only [csq, map_zero, map_ofNat] <;> ring
lemma mo_cj (β a b r) : conj (mo β a b r) = mo β b a r := by simp [mo, mul_comm]
def Dom (γ : ℝ) (f : ℂ → ℂ) : Prop := Continuous f ∧ ∃ C, ∀ r, ‖f r‖ ≤ C * ga γ r
lemma Dom.int {γ f} (h : Dom γ f) (g : 0 < γ) : Integrable f :=
  let ⟨C, H⟩ := h.2; ((L1.ga g).mul C).i.mono' h.1.aestronglyMeasurable (.of_forall H)
lemma Dom.mul {γ f} (h : Dom γ f) (c : ℂ) : Dom γ fun r => c * f r :=
  let ⟨C, H⟩ := h.2; ⟨continuous_const.mul h.1, ‖c‖ * C, fun r => by grw [norm_mul, H, mul_assoc]⟩
lemma Dom.sum {γ α} {s : Finset α} {f : α → ℂ → ℂ} (h : ∀ a ∈ s, Dom γ (f a)) : Dom γ fun r => ∑ a ∈ s, f a r := by
  choose! c C H using h
  --> c : ∀ a ∈ s, Continuous (f a);  C : α → ℝ;  H : ∀ a ∈ s, ∀ (r : ℂ), ‖f a r‖ ≤ C a * ga γ r
  exact ⟨continuous_finset_sum _ c, ∑ a ∈ s, C a, fun r => by rw [sum_mul]; /-> r : ℂ  ⊢ ‖(fun r => ∑ a ∈ s, f a r) r‖ ≤ ∑ i ∈ s, C i * ga γ r -/ exact norm_sum_le_of_le _ fun a ha => H a ha r⟩
lemma mo_dom {γ β : ℝ} (h : γ < β) (a b) : Dom γ (mo β a b) := by
  refine ⟨(mo_HD β a b).f, Real.exp ((a + b) ^ 2 / (β - γ)), fun r => ?_⟩
  --> r : ℂ  ⊢ ‖mo β a b r‖ ≤ rexp ((↑a + ↑b) ^ 2 / (β - γ)) * ga γ r
  have h1 : ‖r‖ ≤ Real.exp ‖r‖ := by linarith [Real.add_one_le_exp ‖r‖]
  simp only [mo, norm_mul, norm_pow, Complex.norm_conj, Complex.norm_real, Real.norm_of_nonneg (ga_pos _ _).le, ← pow_add]
  --> ⊢ ‖r‖ ^ (a + b) * ga β r ≤ rexp ((↑a + ↑b) ^ 2 / (β - γ)) * ga γ r
  refine (mul_le_mul_of_nonneg_right (pow_le_pow_left₀ (norm_nonneg _) h1 _) (ga_pos _ _).le).trans ?_
  --> ⊢ rexp ‖r‖ ^ (a + b) * ga β r ≤ rexp ((↑a + ↑b) ^ 2 / (β - γ)) * ga γ r
  simp only [ga, ← Real.exp_nat_mul, ← Real.exp_add, Real.exp_le_exp]
  --> ⊢ ↑(a + b) * ‖r‖ + -β * ‖r‖ ^ 2 ≤ (↑a + ↑b) ^ 2 / (β - γ) + -γ * ‖r‖ ^ 2
  rw [← sub_le_iff_le_add, le_div_iff₀ (sub_pos.2 h)]; push_cast
  --> ⊢ ((↑a + ↑b) * ‖r‖ + -β * ‖r‖ ^ 2 - -γ * ‖r‖ ^ 2) * (β - γ) ≤ (↑a + ↑b) ^ 2
  nlinarith [sq_nonneg ((a + b) / 2 - (β - γ) * ‖r‖), sq_nonneg (a + b : ℝ)]
def ee (q r : ℂ) : ℂ := Complex.exp (I / 2 * (q * conj r + conj q * r))
lemma ee_eq (q r) : ee q r = Complex.exp (I * (inner ℝ r q : ℝ)) := by
  rw [ee, Complex.inner, Complex.re_eq_add_conj]; congr 1; simp; /-> ⊢ I / 2 * (q * (starRingEnd ℂ) r + (starRingEnd ℂ) q * r) = I * ((q * (starRingEnd ℂ) r + (starRingEnd ℂ) q * r) / 2) -/ ring
@[simp] lemma ee_norm (q r) : ‖ee q r‖ = 1 := by rw [ee_eq, Complex.norm_exp_I_mul_ofReal]
@[fun_prop] lemma ee_cont : Continuous fun p : ℂ × ℂ => ee p.1 p.2 := by unfold ee; /-> ⊢ Continuous fun p => Complex.exp (I / 2 * (p.1 * (starRingEnd ℂ) p.2 + (starRingEnd ℂ) p.1 * p.2)) -/ fun_prop
lemma ee_sub (q x y) : ee q (x - y) = ee q x * conj (ee q y) := by
  simp only [ee, ← Complex.exp_conj, ← Complex.exp_add]; congr 1; simp [map_ofNat]; /-> ⊢ I / 2 * (q * ((starRingEnd ℂ) x - (starRingEnd ℂ) y) + (starRingEnd ℂ) q * (x - y)) = I / 2 * (q * (starRingEnd ℂ) x + (starRingEnd ℂ) q * x) + -I / 2 * ((starRingEnd ℂ) q * y + q * (starRingEnd ℂ) y) -/ ring
lemma int_ee {f : ℂ → ℂ} (h : Integrable f) (r) : Integrable fun q => f q * ee q r :=
  h.mul_bdd (c := 1) (Continuous.aestronglyMeasurable (by fun_prop)) (by simp)
lemma mo_int {γ : ℝ} (h : 0 < γ) (a b) : Integrable (mo γ a b) := (mo_dom (half_lt_self h) a b).int (half_pos h)
def TT (γ : ℝ) (a b : ℕ) (r : ℂ) : ℂ := ∫ q, mo γ a b q * ee q r
lemma ft_ibp {F A B : ℂ → ℂ} (h : HD id F A B) (f : Integrable F) (a : Integrable A) (b : Integrable B) (r) :
    r * (∫ q, F q * ee q r) = I * (∫ q, B q * ee q r) ∧ conj r * (∫ q, F q * ee q r) = I * ∫ q, A q * ee q r := by
  have g : HD id (ee · r) (fun q => I * conj r * ee q r) (fun q => I * r * ee q r) := by
    refine ((HD.const (I / 2)).mul ((HD.idd.mul (.const (conj r))).add (HD.idd.cj.mul (.const r)))).exp.cg (fun _ => rfl) ?_ ?_ <;>
      intro q <;> simp only [ee, map_zero, map_ofNat] <;> ring
  replace f := int_ee f r; replace a := int_ee a r; replace b := int_ee b r
  --> f : Integrable (fun q => F q * ee q r) volume;  a : Integrable (fun q => A q * ee q r) volume
  --> b : Integrable (fun q => B q * ee q r) volume
  have H (v : ℂ) : v / 2 * (∫ q, A q * ee q r) + conj v / 2 * (∫ q, B q * ee q r) = -(I * (conj r * v + r * conj v) / 2 * ∫ q, F q * ee q r) := by
    have := integral_bilinear_hasLineDerivAt_right_eq_neg_left_of_integrable (μ := volume) (B := ContinuousLinearMap.mul ℝ ℂ)
      (f := (ee · r)) (g := F) (v := v) (f' := fun q => (I * conj r * ee q r * v + I * r * ee q r * conj v) / 2)
      (g' := fun q => (A q * v + B q * conj v) / 2)
    have e1 (q) : (I * conj r * ee q r * v + I * r * ee q r * conj v) / 2 * F q = I * (conj r * v + r * conj v) / 2 * (F q * ee q r) := by ring
    have e2 (q) : ee q r * ((A q * v + B q * conj v) / 2) = v / 2 * (A q * ee q r) + conj v / 2 * (B q * ee q r) := by ring
    simp only [ContinuousLinearMap.mul_apply', e1, e2, mul_comm (ee _ _) (F _), integral_add (a.const_mul _) (b.const_mul _), integral_const_mul] at this
    exact this (f.const_mul _) ((a.const_mul _).add (b.const_mul _)) f (fun x _ => g.d x v) (fun x _ => h.d x v)
  have h1 := H 1; have h2 := H I
  --> h1 : (1 / 2 * ∫ (q : ℂ), A q * ee q r) + (starRingEnd ℂ) 1 / 2 * ∫ (q : ℂ), B q * ee q r = -(I * ((starRingEnd ℂ) r * 1 + r * (starRingEnd ℂ) 1) / 2 * ∫ (q : ℂ), F q * ee q r)
  --> h2 : (I / 2 * ∫ (q : ℂ), A q * ee q r) + (starRingEnd ℂ) I / 2 * ∫ (q : ℂ), B q * ee q r = -(I * ((starRingEnd ℂ) r * I + r * (starRingEnd ℂ) I) / 2 * ∫ (q : ℂ), F q * ee q r)
  simp only [map_one, Complex.conj_I] at h1 h2
  --> h1 : (1 / 2 * ∫ (q : ℂ), A q * ee q r) + 1 / 2 * ∫ (q : ℂ), B q * ee q r = -(I * ((starRingEnd ℂ) r * 1 + r * 1) / 2 * ∫ (q : ℂ), F q * ee q r)
  --> h2 : (I / 2 * ∫ (q : ℂ), A q * ee q r) + -I / 2 * ∫ (q : ℂ), B q * ee q r = -(I * ((starRingEnd ℂ) r * I + r * -I) / 2 * ∫ (q : ℂ), F q * ee q r)
  have := Complex.I_sq
  --> this : I ^ 2 = -1
  constructor <;> grind
lemma TT_rec {γ : ℝ} (h : 0 < γ) (a b r) : r * TT γ a b r = I * (2 * b * TT γ a (b - 1) r - 2 * γ * TT γ (a + 1) b r) ∧
    conj r * TT γ a b r = I * (2 * a * TT γ (a - 1) b r - 2 * γ * TT γ a (b + 1) r) := by
  have i := mo_int h
  --> i : ∀ (a b : ℕ), Integrable (mo γ a b) volume
  have := ft_ibp (mo_HD γ a b) (i a b) (((i _ _).const_mul _).sub ((i _ _).const_mul _)) (((i _ _).const_mul _).sub ((i _ _).const_mul _)) r
  --> this : r * ∫ (q : ℂ), mo γ a b q * ee q r = I * ∫ (q : ℂ), (2 * ↑b * mo γ a (b - 1) q - 2 * ↑γ * mo γ (a + 1) b q) * ee q r ∧ (starRingEnd ℂ) r * ∫ (q : ℂ), mo γ a b q * ee q r = I * ∫ (q : ℂ), (2 * ↑a * mo γ (a - 1) b q - 2 * ↑γ * mo γ a (b + 1) q) * ee q r
  simpa only [TT, sub_mul, mul_assoc _ (mo _ _ _ _), integral_sub ((int_ee (i _ _) r).const_mul _) ((int_ee (i _ _) r).const_mul _),
    integral_const_mul] using this
def LL (γ : ℝ) (s : ℕ) : ℕ → ℕ → ℕ → ℝ
  | 0, m, l => if m = l then γ / π * (2 * γ) ^ s else 0
  | j + 1, m, l => 4 * (γ * (s + 2 * m + 1) * LL γ s j m l - m * (s + m) * LL γ s j (m - 1) l - γ ^ 2 * LL γ s j (m + 1) l)
lemma TT_LL {γ : ℝ} (r r' g : ℂ) (T : ℕ → ℕ → ℂ) (h0 : γ / π * T 0 0 = g)
    (h1 : ∀ a b, r * T a b = I * (2 * b * T a (b - 1) - 2 * γ * T (a + 1) b))
    (h2 : ∀ a b, r' * T a b = I * (2 * a * T (a - 1) b - 2 * γ * T a (b + 1))) (s j n : ℕ) (hj : j < n) :
    r ^ (s + j) * r' ^ j * g = (-I) ^ s * ∑ l ∈ range n, LL γ s j 0 l * T (s + l) l := by
  have hI := Complex.I_sq
  --> hI : I ^ 2 = -1
  have a : r ^ s * g = (-I) ^ s * (γ / π * (2 * γ) ^ s) * T s 0 := by
    induction s with
    --> ⊢ r ^ 0 * g = (-I) ^ 0 * (↑γ / ↑π * (2 * ↑γ) ^ 0) * T 0 0
    | zero => simp [h0]
    --> ih : r ^ s * g = (-I) ^ s * (↑γ / ↑π * (2 * ↑γ) ^ s) * T s 0
    --> ⊢ r ^ (s + 1) * g = (-I) ^ (s + 1) * (↑γ / ↑π * (2 * ↑γ) ^ (s + 1)) * T (s + 1) 0
    | succ s ih => have := h1 s 0; push_cast at this; /-> this : r * T s 0 = I * (2 * 0 * T s 0 - 2 * ↑γ * T (s + 1) 0) -/ linear_combination r * ih + (-I) ^ s * (γ / π * (2 * γ) ^ s) * this
  have b (m : ℕ) : r * r' * T (s + m) m = 4 * (γ * (s + 2 * m + 1) * T (s + m) m - m * (s + m) * T (s + (m - 1)) (m - 1) - γ ^ 2 * T (s + (m + 1)) (m + 1)) := by
    have c := h2 (s + m + 1) m
    --> c : r' * T (s + m + 1) m = I * (2 * ↑(s + m + 1) * T (s + m + 1 - 1) m - 2 * ↑γ * T (s + m + 1) (m + 1))
    have d : m * (r' * T (s + m) (m - 1)) = m * (I * (2 * (s + m) * T (s + (m - 1)) (m - 1) - 2 * γ * T (s + m) m)) := by
      rw [h2]; /-> ⊢ ↑m * (I * (2 * ↑(s + m) * T (s + m - 1) (m - 1) - 2 * ↑γ * T (s + m) (m - 1 + 1))) = … -/ cases m <;> simp
    simp only [Nat.add_sub_cancel] at c; push_cast at c; rw [← add_assoc s]
    --> c : r' * T (s + m + 1) m = I * (2 * (↑s + ↑m + 1) * T (s + m) m - 2 * ↑γ * T (s + m + 1) (m + 1))
    --> ⊢ r * r' * T (s + m) m = 4 * (… - ↑γ ^ 2 * T (s + m + 1) (m + 1))
    linear_combination r' * h1 (s + m) m + 2 * I * d - 2 * γ * I * c - 4 * (γ * (s + 2 * m + 1) * T (s + m) m - m * (s + m) * T (s + (m - 1)) (m - 1) - γ ^ 2 * T (s + m + 1) (m + 1)) * hI
  have c (j) : ∀ m, j + m < n → ∑ l ∈ range n, LL γ s j m l * T (s + l) l = γ / π * (2 * γ) ^ s * (r * r') ^ j * T (s + m) m := by
    induction j with
    --> hj : j < n
    --> ⊢ ∀ (m : ℕ), 0 + m < n → ∑ l ∈ range n, ↑(LL γ s 0 m l) * T (s + l) l = ↑γ / ↑π * (2 * ↑γ) ^ s * (r * r') ^ 0 * T (s + m) m
    | zero => intro m hm; rw [sum_eq_single_of_mem m (by simpa using hm) fun l _ hl => by simp [LL, hl.symm]]; /-> m : ℕ;  hm : 0 + m < n  ⊢ ↑(LL γ s 0 m m) * T (s + m) m = ↑γ / ↑π * (2 * ↑γ) ^ s * (r * r') ^ 0 * T (s + m) m -/ simp [LL]
    | succ j ih =>
      --> ih : ∀ (m : ℕ), j + m < n → ∑ l ∈ range n, ↑(LL γ s j m l) * T (s + l) l = ↑γ / ↑π * (2 * ↑γ) ^ s * (r * r') ^ j * T (s + m) m
      --> ⊢ ∀ (m : ℕ), j + 1 + m < n → ∑ l ∈ range n, ↑(LL γ s (j + 1) m l) * T (s + l) l = ↑γ / ↑π * (2 * ↑γ) ^ s * (r * r') ^ (j + 1) * T (s + m) m
      intro m hm
      --> m : ℕ;  hm : j + 1 + m < n
      have e (l) : LL γ s (j + 1) m l * T (s + l) l = 4 * γ * (s + 2 * m + 1) * (LL γ s j m l * T (s + l) l) - 4 * m * (s + m) * (LL γ s j (m - 1) l * T (s + l) l) - 4 * γ ^ 2 * (LL γ s j (m + 1) l * T (s + l) l) := by
        simp only [LL]; push_cast; /-> ⊢ 4 * (↑γ * (↑s + 2 * ↑m + 1) * ↑(LL γ s j m l) - ↑m * (↑s + ↑m) * ↑(LL γ s j (m - 1) l) - ↑γ ^ 2 * ↑(LL γ s j (m + 1) l)) * T (s + l) l = … -/ ring
      simp only [e, sum_sub_distrib, ← mul_sum]
      --> ⊢ 4 * ↑γ * (↑s + 2 * ↑m + 1) * ∑ i ∈ range n, ↑(LL γ s j m i) * T (s + i) i - 4 * ↑m * (↑s + ↑m) * ∑ i ∈ range n, ↑(LL γ s j (m - 1) i) * T (s + i) i - 4 * ↑γ ^ 2 * ∑ i ∈ range n, ↑(LL γ s j (m + 1) i) * T (s + i) i = …
      rw [ih m (by omega), ih (m - 1) (by omega), ih (m + 1) (by omega)]
      --> ⊢ 4 * ↑γ * (↑s + 2 * ↑m + 1) * (↑γ / ↑π * (2 * ↑γ) ^ s * (r * r') ^ j * T (s + m) m) - 4 * ↑m * (↑s + ↑m) * (↑γ / ↑π * (2 * ↑γ) ^ s * (r * r') ^ j * T (s + (m - 1)) (m - 1)) - 4 * ↑γ ^ 2 * (↑γ / ↑π * (2 * ↑γ) ^ s * (r * r') ^ j * T (s + (m + 1)) (m + 1)) = …
      linear_combination -(γ / π * (2 * γ) ^ s * (r * r') ^ j) * b m
  rw [c j 0 hj, add_zero]; /-> ⊢ r ^ (s + j) * r' ^ j * g = (-I) ^ s * (↑γ / ↑π * (2 * ↑γ) ^ s * (r * r') ^ j * T s 0) -/ linear_combination (r * r') ^ j * a
def FT (s : ℕ) (F f : ℂ → ℂ) : Prop := Integrable F ∧ ∀ r, f r = (-I) ^ s * (∫ q, F q * ee q r) ∧
  conj (f r) = (-I) ^ s * ∫ q, conj (F q) * ee q r
lemma int_cj {F : ℂ → ℂ} (h : Integrable F) : Integrable fun q => conj (F q) :=
  Complex.conjCLE.toContinuousLinearMap.integrable_comp h
lemma mo_FT {β : ℝ} (h : 0 < β) (s j n : ℕ) (hj : j < n) :
    FT s (fun q => ∑ l ∈ range n, LL (1 / (4 * β)) s j 0 l * mo (1 / (4 * β)) (s + l) l q) (mo β (s + j) j) := by
  have g : 0 < 1 / (4 * β) := by positivity
  refine ⟨integrable_finset_sum _ fun _ _ => (mo_int g _ _).const_mul _, fun r => ?_⟩
  --> r : ℂ
  --> ⊢ mo β (s + j) j r = (-I) ^ s * ∫ (q : ℂ), … q * ee q r ∧ (starRingEnd ℂ) (mo β (s + j) j r) = (-I) ^ s * ∫ (q : ℂ), (starRingEnd ℂ) ((fun q => ∑ l ∈ range n, ↑(LL (1 / (4 * β)) s j 0 l) * mo (1 / (4 * β)) (s + l) l q) q) * ee q r
  have h0 : (1 / (4 * β) : ℝ) / π * TT (1 / (4 * β)) 0 0 r = ga β r := by
    have := GaussianFourier.integral_cexp_neg_mul_sq_norm_add (b := (1 / (4 * β) : ℝ)) g I r
    --> this : ∫ (v : ℂ), Complex.exp (-↑(1 / (4 * β)) * ↑‖v‖ ^ 2 + I * ↑(inner ℝ r v)) = (↑π / ↑(1 / (4 * β))) ^ (↑(Module.finrank ℝ ℂ) / 2) * Complex.exp (I ^ 2 * ↑‖r‖ ^ 2 / (4 * ↑(1 / (4 * β))))
    simp only [TT, mo, ga, ee_eq, pow_zero, one_mul]; push_cast at this ⊢
    --> this : ∫ (v : ℂ), Complex.exp (-(1 / (4 * ↑β)) * ↑‖v‖ ^ 2 + I * ↑(inner ℝ r v)) = (↑π / (1 / (4 * ↑β))) ^ (↑(Module.finrank ℝ ℂ) / 2) * Complex.exp (I ^ 2 * ↑‖r‖ ^ 2 / (4 * (1 / (4 * ↑β))))
    --> ⊢ 1 / (4 * ↑β) / ↑π * ∫ (q : ℂ), Complex.exp (-(1 / (4 * ↑β)) * ↑‖q‖ ^ 2) * Complex.exp (I * ↑(inner ℝ r q)) = Complex.exp (-↑β * ↑‖r‖ ^ 2)
    simp only [← Complex.exp_add, this, Complex.finrank_real_complex]
    --> ⊢ 1 / (4 * ↑β) / ↑π * ((↑π / (1 / (4 * ↑β))) ^ (↑2 / 2) * Complex.exp (I ^ 2 * ↑‖r‖ ^ 2 / (4 * (1 / (4 * ↑β))))) = Complex.exp (-↑β * ↑‖r‖ ^ 2)
    have : (β : ℂ) ≠ 0 := by simp [h.ne']
    norm_num; /-> ⊢ (↑β)⁻¹ * (1 / 4) / ↑π * (↑π / ((↑β)⁻¹ * (1 / 4)) * Complex.exp (-↑‖r‖ ^ 2 / (4 * ((↑β)⁻¹ * (1 / 4))))) = Complex.exp (-(↑β * ↑‖r‖ ^ 2)) -/ field_simp
  simp only [map_sum, map_mul, Complex.conj_ofReal, mo_cj, sum_mul, mul_assoc,
    integral_finset_sum _ fun _ _ => (int_ee (mo_int g _ _) r).const_mul _, integral_const_mul]
  --> ⊢ mo β (s + j) j r = (-I) ^ s * ∑ x ∈ range n, ↑(LL (1 / (4 * β)) s j 0 x) * ∫ (a : ℂ), mo (1 / (4 * β)) (s + x) x a * ee a r ∧ mo β j (s + j) r = (-I) ^ s * ∑ x ∈ range n, ↑(LL (1 / (4 * β)) s j 0 x) * ∫ (a : ℂ), mo (1 / (4 * β)) x (s + x) a * ee a r
  exact ⟨TT_LL r _ _ (TT _ · · r) h0 (fun a b => (TT_rec g a b r).1) (fun a b => (TT_rec g a b r).2) s j n hj,
    (by rw [mo]; ring : _ = _).trans (TT_LL (conj r) r _ (fun a b => TT _ b a r) h0 (fun a b => (TT_rec g b a r).2) (fun a b => (TT_rec g b a r).1) s j n hj)⟩

def mh (μ : Measure ℂ) (q : ℂ) : ℂ := ∫ x, ee q x ∂μ
def BF (k : ℂ → ℝ) (μ ν : Measure ℂ) : ℝ := ∫ x, ∫ y, k (x - y) ∂ν ∂μ
/-- `k` is the real part of the Fourier transform of `H`. -/
def RF (H : ℂ → ℂ) (k : ℂ → ℝ) : Prop := Integrable H ∧ ∀ r, k r = (∫ q, H q * ee q r).re
variable {H G : ℂ → ℂ} {k l : ℂ → ℝ}
lemma RF.cg (h : RF H k) (a : ∀ q, G q = H q) (b : ∀ r, l r = k r) : RF G l := by rwa [funext a, funext b]
lemma RF.mul (h : RF H k) (c : ℝ) : RF (fun q => c * H q) (fun r => c * k r) :=
  ⟨h.1.const_mul _, fun r => by simp only [mul_assoc, integral_const_mul, h.2, Complex.re_ofReal_mul]⟩
lemma RF.sum {α} (s : Finset α) {H : α → ℂ → ℂ} {k : α → ℂ → ℝ} (h : ∀ a ∈ s, RF (H a) (k a)) :
    RF (fun q => ∑ a ∈ s, H a q) (fun r => ∑ a ∈ s, k a r) :=
  ⟨integrable_finset_sum _ fun a ha => (h a ha).1, fun r => by
    --> ⊢ (fun r => ∑ a ∈ s, k a r) r = (∫ (q : ℂ), (fun q => ∑ a ∈ s, H a q) q * ee q r).re
    simp only [sum_mul]; rw [integral_finset_sum _ fun a ha => int_ee (h a ha).1 r, Complex.re_sum]
    --> ⊢ ∑ a ∈ s, k a r = ∑ i ∈ s, (∫ (a : ℂ), H i a * ee a r).re
    exact sum_congr rfl fun a ha => (h a ha).2 r⟩
lemma FT.rf {s F f} (h : FT s F f) (Z : ℂ) : RF (fun q => (-I) ^ s * (Z * F q).re) (fun r => (Z * f r).re) := by
  refine ⟨(h.1.const_mul Z).re.ofReal.const_mul _, fun r => ?_⟩
  --> r : ℂ  ⊢ (fun r => (Z * f r).re) r = (∫ (q : ℂ), (fun q => (-I) ^ s * ↑(Z * F q).re) q * ee q r).re
  refine (Complex.ofReal_re _).symm.trans (congrArg _ ?_)
  --> ⊢ ↑((fun r => (Z * f r).re) r) = ∫ (q : ℂ), (fun q => (-I) ^ s * ↑(Z * F q).re) q * ee q r
  simp only [Complex.re_eq_add_conj, map_mul, div_eq_inv_mul, mul_assoc, add_mul, integral_const_mul,
    integral_add ((int_ee h.1 r).const_mul _) ((int_ee (int_cj h.1) r).const_mul _)]
  --> ⊢ 2⁻¹ * (Z * f r + (starRingEnd ℂ) Z * (starRingEnd ℂ) (f r)) = (-I) ^ s * (2⁻¹ * ((Z * ∫ (a : ℂ), F a * ee a r) + (starRingEnd ℂ) Z * ∫ (a : ℂ), (starRingEnd ℂ) (F a) * ee a r))
  rw [(h.2 r).2, (h.2 r).1]; /-> ⊢ 2⁻¹ * (Z * ((-I) ^ s * ∫ (q : ℂ), F q * ee q r) + (starRingEnd ℂ) Z * ((-I) ^ s * ∫ (q : ℂ), (starRingEnd ℂ) (F q) * ee q r)) = … -/ ring
def HI {α} [MeasurableSpace α] (μ : Measure α) (f : α → ℝ) (v : ℝ) : Prop := Integrable f μ ∧ ∫ x, f x ∂μ = v
section
variable {α : Type} [MeasurableSpace α] {μ : Measure α} {f g : α → ℝ} {v w : ℝ}
lemma HI.add (a : HI μ f v) (b : HI μ g w) : HI μ (fun x => f x + g x) (v + w) := ⟨a.1.add b.1, by rw [integral_add a.1 b.1, a.2, b.2]⟩
lemma HI.sub (a : HI μ f v) (b : HI μ g w) : HI μ (fun x => f x - g x) (v - w) := ⟨a.1.sub b.1, by rw [integral_sub a.1 b.1, a.2, b.2]⟩
lemma HI.mul (a : HI μ f v) (c : ℝ) : HI μ (fun x => c * f x) (c * v) := ⟨a.1.const_mul c, by rw [integral_const_mul, a.2]⟩
lemma HI.sum {β} (s : Finset β) {f : β → α → ℝ} {v : β → ℝ} (h : ∀ b ∈ s, HI μ (f b) (v b)) :
    HI μ (fun x => ∑ b ∈ s, f b x) (∑ b ∈ s, v b) := ⟨integrable_finset_sum _ fun b hb => (h b hb).1,
  (integral_finset_sum _ fun b hb => (h b hb).1).trans (sum_congr rfl fun b hb => (h b hb).2)⟩
lemma HI.le' (a : HI μ f v) (b : HI μ g w) (h : ∀ᵐ x ∂μ, f x ≤ g x) : v ≤ w := a.2 ▸ b.2 ▸ integral_mono_ae a.1 b.1 h
lemma HI.le (a : HI μ f v) (b : HI μ g w) (h : ∀ x, f x ≤ g x) : v ≤ w := a.le' b (.of_forall h)
lemma HI.nn (a : HI μ f v) (h : ∀ x, 0 ≤ f x) : 0 ≤ v := a.2 ▸ integral_nonneg h
lemma HI.ae (a : HI μ f v) (h : ∀ᵐ x ∂μ, f x = g x) : HI μ g v := ⟨a.1.congr h, (integral_congr_ae h).symm.trans a.2⟩
lemma HI.cg (a : HI μ f v) (h : ∀ x, g x = f x) (e : w = v) : HI μ g w := by rwa [funext h, e]
end
lemma RF.bf (h : RF H k) (μ ν : Measure ℂ) [IsFiniteMeasure μ] [IsFiniteMeasure ν] :
    HI volume (fun q => (H q * (mh μ q * conj (mh ν q))).re) (BF k μ ν) := by
  have i : Integrable (Function.uncurry fun q (p : ℂ × ℂ) => H q * ee q (p.1 - p.2)) (volume.prod (μ.prod ν)) :=
    (h.1.comp_fst _).mul_bdd (c := 1) (Continuous.aestronglyMeasurable (by fun_prop)) (by simp)
  have e (q) : H q * (mh μ q * conj (mh ν q)) = ∫ p, H q * ee q (p.1 - p.2) ∂μ.prod ν := by
    simp only [ee_sub, mh]; /-> ⊢ H q * ((∫ (x : ℂ), ee q x ∂μ) * (starRingEnd ℂ) (∫ (x : ℂ), ee q x ∂ν)) = ∫ (p : ℂ × ℂ), H q * (ee q p.1 * (starRingEnd ℂ) (ee q p.2)) ∂μ.prod ν -/ rw [integral_const_mul, ← integral_conj, ← integral_prod_mul]
  simp only [e, BF, h.2]
  --> ⊢ HI volume (fun q => (∫ (p : ℂ × ℂ), H q * ee q (p.1 - p.2) ∂μ.prod ν).re) (∫ (x : ℂ), ∫ (y : ℂ), (∫ (q : ℂ), H q * ee q (x - y)).re ∂ν ∂μ)
  exact ⟨i.integral_prod_left.re, (integral_re i.integral_prod_left).trans <| (congrArg _ (integral_integral_swap i)).trans <|
    (integral_re i.integral_prod_right).symm.trans (integral_prod _ i.integral_prod_right.re)⟩
lemma RF.pp (h : RF H k) (x y) : HI volume (fun q => (H q * (ee q x * conj (ee q y))).re) (k (x - y)) := by
  simpa only [mh, BF, integral_dirac] using h.bf (.dirac x) (.dirac y)
lemma RF.pb (h : RF H k) (n x) : HI volume (fun q => (H q * (ee q x * conj (mh (bg n) q))).re) (pot k n x) := by
  simpa only [mh, BF, pot, integral_dirac] using h.bf (.dirac x) (bg n)
lemma RF.bp (h : RF H k) (n x) : HI volume (fun q => (H q * (mh (bg n) q * conj (ee q x))).re) (pot (fun r => k (-r)) n x) := by
  simpa only [mh, BF, pot, integral_dirac, neg_sub] using h.bf (bg n) (.dirac x)
lemma RF.bb (h : RF H k) (n) : HI volume (fun q => (H q * (mh (bg n) q * conj (mh (bg n) q))).re) (slf k n) := h.bf _ _
def gh (β : ℝ) (q : ℂ) : ℝ := 1 / (4 * β) / π * ga (1 / (4 * β)) q
lemma gh_nn {β : ℝ} (h : 0 < β) (q) : 0 ≤ gh β q := by unfold gh ga; /-> ⊢ 0 ≤ 1 / (4 * β) / π * rexp (-(1 / (4 * β)) * ‖q‖ ^ 2) -/ positivity
lemma ga_RF {β : ℝ} (h : 0 < β) : RF (fun q => gh β q) (ga β) :=
  ((mo_FT h 0 0 1 one_pos).rf 1).cg (fun q => by simp [gh, mo, LL]) (fun r => by simp [mo])
def nu (n : ℕ) (x : ι → ℂ) (q : ℂ) : ℂ := ∑ i, ee q (x i) - mh (bg n) q
lemma RF.jel {H : ℂ → ℝ} (h : RF (fun q => H q) k) (n) (x : ι → ℂ) : HI volume (fun q => H q * ‖nu n x q‖ ^ 2 / 2) (Jel k n x) := by
  refine ((((HI.sum univ fun i _ => .sum univ fun j _ => h.pp (x i) (x j)).add (h.bb n)).mul (1 / 2)).sub
    (.sum univ fun i _ => h.pb n (x i))).cg (fun q => ?_) (by rw [Jel]; /-> ⊢ (∑ i, ∑ j, k (x i - x j)) / 2 - ∑ i, pot k n (x i) + slf k n / 2 = 1 / 2 * (∑ b, ∑ b_1, k (x b - x b_1) + slf k n) - ∑ b, pot k n (x b) -/ ring)
  --> q : ℂ
  --> ⊢ H q * ‖nu n x q‖ ^ 2 / 2 = 1 / 2 * (∑ b, ∑ b_1, (↑(H q) * (ee q (x b) * (starRingEnd ℂ) (ee q (x b_1)))).re + (↑(H q) * (mh (bg n) q * (starRingEnd ℂ) (mh (bg n) q))).re) - ∑ b, (↑(H q) * (ee q (x b) * (starRingEnd ℂ) (mh (bg n) q))).re
  simp only [← Complex.re_sum, ← mul_sum, ← sum_mul, ← map_sum, nu]
  --> ⊢ H q * ‖∑ i, ee q (x i) - mh (bg n) q‖ ^ 2 / 2 = 1 / 2 * ((↑(H q) * ((∑ i, ee q (x i)) * (starRingEnd ℂ) (∑ i, ee q (x i)))).re + …) - (↑(H q) * ((∑ i, ee q (x i)) * (starRingEnd ℂ) (mh (bg n) q))).re
  generalize ∑ i, ee q (x i) = z
  --> z : ℂ
  --> ⊢ H q * ‖z - mh (bg n) q‖ ^ 2 / 2 = 1 / 2 * ((↑(H q) * (z * (starRingEnd ℂ) z)).re + …) - (↑(H q) * (z * (starRingEnd ℂ) (mh (bg n) q))).re
  simp [nsq]; /-> ⊢ H q * ((z.re - (mh (bg n) q).re) ^ 2 + (z.im - (mh (bg n) q).im) ^ 2) / 2 = 2⁻¹ * (H q * (z.re * z.re + z.im * z.im) + H q * ((mh (bg n) q).re * (mh (bg n) q).re + (mh (bg n) q).im * (mh (bg n) q).im)) - H q * (z.re * (mh (bg n) q).re + z.im * (mh (bg n) q).im) -/ ring
lemma Jel_nn {β : ℝ} (h : 0 < β) (n) (x : ι → ℂ) : 0 ≤ Jel (ga β) n x :=
  ((ga_RF h).jel n x).nn fun q => by have := gh_nn h q; /-> this : 0 ≤ gh β q  ⊢ 0 ≤ gh β q * ‖nu n x q‖ ^ 2 / 2 -/ positivity
lemma gh_mono {a b : ℝ} (h : 0 < a) (g : a ≤ b) (q) : a * gh a q ≤ b * gh b q := by
  have := h.trans_le g
  --> this : 0 < b
  unfold gh; field_simp; /-> ⊢ ga (1 / (a * 4)) q ≤ ga (1 / (4 * b)) q -/ exact ga_mono (one_div_le_one_div_of_le (by positivity) (by linarith)) q
lemma Jel_mono {a b : ℝ} (h : 0 < a) (g : a ≤ b) (n) (x : ι → ℂ) : a * Jel (ga a) n x ≤ b * Jel (ga b) n x :=
  (((ga_RF h).jel n x).mul a).le (((ga_RF (h.trans_le g)).jel n x).mul b) fun q => by
    --> ⊢ a * (gh a q * ‖nu n x q‖ ^ 2 / 2) ≤ b * (gh b q * ‖nu n x q‖ ^ 2 / 2)
    nlinarith [gh_mono h g q, sq_nonneg ‖nu n x q‖]
lemma Jel_long {s s0 : ℝ} (h : 0 < s) (g : 2 * s ≤ s0) (n) (x : ι → ℂ) : s * Jel (ga (s ^ 2)) n x ≤ 4 * Jel (vL s0) n x := by
  obtain ⟨i, e⟩ := Jel_vL s0 n x
  --> i : IntegrableOn (fun s => Jel (ga (s ^ 2)) n x) (Set.Ioc 0 s0) volume
  --> e : Jel (vL s0) n x = 2 / √π * ∫ (s : ℝ) in Set.Ioc 0 s0, Jel (ga (s ^ 2)) n x
  have sub := Set.Ioc_subset_Ioc h.le g
  --> sub : Set.Ioc s (2 * s) ⊆ Set.Ioc 0 s0
  have a := setIntegral_mono_set i (ae_restrict_of_forall_mem measurableSet_Ioc fun t ht => Jel_nn (pow_pos ht.1 2) n x) sub.eventuallyLE
  --> a : ∫ (x_1 : ℝ) in Set.Ioc s (2 * s), Jel (ga (x_1 ^ 2)) n x ≤ ∫ (x_1 : ℝ) in Set.Ioc 0 s0, Jel (ga (x_1 ^ 2)) n x
  have b := setIntegral_mono_on (integrable_const (Jel (ga (s ^ 2)) n x / 4)) (i.mono_set sub) measurableSet_Ioc fun t ht => by
    --> t : ℝ;  ht : t ∈ Set.Ioc s (2 * s)  ⊢ Jel (ga (s ^ 2)) n x / 4 ≤ Jel (ga (t ^ 2)) n x
    have a := Jel_mono (pow_pos h 2) (pow_le_pow_left₀ h.le ht.1.le 2) n x
    --> a : s ^ 2 * Jel (ga (s ^ 2)) n x ≤ t ^ 2 * Jel (ga (t ^ 2)) n x
    have b := mul_le_mul_of_nonneg_right (pow_le_pow_left₀ (h.trans ht.1).le ht.2 2) (Jel_nn (pow_pos (h.trans ht.1) 2) n x)
    --> b : t ^ 2 * Jel (ga (t ^ 2)) n x ≤ (2 * s) ^ 2 * Jel (ga (t ^ 2)) n x
    nlinarith [pow_pos h 2]
  --> b : ∫ (x_1 : ℝ) in Set.Ioc s (2 * s), Jel (ga (s ^ 2)) n x / 4 ≤ ∫ (x_1 : ℝ) in Set.Ioc s (2 * s), Jel (ga (x_1 ^ 2)) n x
  rw [setIntegral_const, Real.volume_real_Ioc_of_le (by linarith), smul_eq_mul] at b
  --> b : (2 * s - s) * (Jel (ga (s ^ 2)) n x / 4) ≤ ∫ (x_1 : ℝ) in Set.Ioc s (2 * s), Jel (ga (x_1 ^ 2)) n x
  have c : 1 ≤ 2 / √π := (one_le_div (by positivity)).2 (Real.sqrt_le_iff.2 ⟨by norm_num, by linarith [Real.pi_le_four]⟩)
  nlinarith [mul_nonneg h.le (Jel_nn (pow_pos h 2) n x)]
lemma long_nn {s0 : ℝ} (h : 0 < s0) (n) (x : ι → ℂ) : 0 ≤ Jel (vL s0) n x := by
  nlinarith [Jel_long (s0 := s0) (half_pos h) (by linarith) n x, Jel_nn (pow_pos (half_pos h) 2) n x]
/-- Few particles are outside the bulk, unless the long-range energy is large. -/
lemma count {s ε : ℝ} (h : 0 < s) (hε : 0 < ε) : ∀ᶠ n : ℕ in atTop, ∀ x : Fin (n ^ 2) → ℂ,
    ∑ i, df (ga (s ^ 2)) n (x i) ≤ ε * (n ^ 2 + Jel (vL (2 * s)) n x) := by
  have hs := pow_pos h 2
  --> hs : 0 < s ^ 2
  have hr := mul_pos rho_pos Real.pi_pos
  --> hr : 0 < rho * π
  obtain ⟨η, ⟨h1, h2, h3⟩, hη⟩ : ∃ η : ℝ, (η < 1 ∧ η ^ 2 < s ∧ η * (rho * π + 12 + 8 * s) < s ^ 2 * ε) ∧ 0 < η := by
    refine (Eventually.and (Eventually.filter_mono nhdsWithin_le_nhds (.and ?_ (.and ?_ ?_))) (eventually_mem_nhdsWithin (a := (0:ℝ)) (s := Set.Ioi 0))).exists <;>
      exact ContinuousAt.eventually_lt (by fun_prop) (by fun_prop) (by simp [h, hε])
  have ht := pow_pos hη 2
  --> ht : 0 < η ^ 2
  have hu := pow_pos ht 2
  --> hu : 0 < (η ^ 2) ^ 2
  filter_upwards [(L1.ga hs).self (div_pos ht hs), (L1.ga hu).self (div_pos ht hu)] with n a b x
  --> n : ℕ;  a : |↑n ^ 2 * (rho * ∫ (r : ℂ), ga (s ^ 2) r) - slf (ga (s ^ 2)) n| ≤ η ^ 2 / s ^ 2 * ↑n ^ 2
  --> b : |↑n ^ 2 * (rho * ∫ (r : ℂ), ga ((η ^ 2) ^ 2) r) - slf (ga ((η ^ 2) ^ 2)) n| ≤ η ^ 2 / (η ^ 2) ^ 2 * ↑n ^ 2
  --> x : Fin (n ^ 2) → ℂ
  have sc {β S : ℝ} (hβ : 0 < β) (H : |n ^ 2 * (rho * ∫ r, ga β r) - S| ≤ η ^ 2 / β * n ^ 2) : |n ^ 2 * (rho * π) - β * S| ≤ η ^ 2 * n ^ 2 := by
    have := mul_le_mul_of_nonneg_left H (abs_nonneg β)
    --> this : |β| * |↑n ^ 2 * (rho * ∫ (r : ℂ), ga β r) - S| ≤ |β| * (η ^ 2 / β * ↑n ^ 2)
    rw [← abs_mul, int_ga hβ, abs_of_pos hβ] at this
    --> this : |β * (↑n ^ 2 * (rho * (π / β)) - S)| ≤ β * (η ^ 2 / β * ↑n ^ 2)
    field_simp at this ⊢; /-> this : |↑n ^ 2 * rho * π - β * S| ≤ ↑n ^ 2 * η ^ 2  ⊢ |↑n ^ 2 * rho * π - β * S| ≤ ↑n ^ 2 * η ^ 2 -/ exact this
  replace a := abs_le.1 (sc hs a); replace b := abs_le.1 (sc hu b)
  --> a : -(η ^ 2 * ↑n ^ 2) ≤ ↑n ^ 2 * (rho * π) - s ^ 2 * slf (ga (s ^ 2)) n ∧ ↑n ^ 2 * (rho * π) - s ^ 2 * slf (ga (s ^ 2)) n ≤ η ^ 2 * ↑n ^ 2
  --> b : -(η ^ 2 * ↑n ^ 2) ≤ ↑n ^ 2 * (rho * π) - (η ^ 2) ^ 2 * slf (ga ((η ^ 2) ^ 2)) n ∧ ↑n ^ 2 * (rho * π) - (η ^ 2) ^ 2 * slf (ga ((η ^ 2) ^ 2)) n ≤ η ^ 2 * ↑n ^ 2
  have A := ((ga_RF hs).bb n).mul (s ^ 2); have B := ((ga_RF hu).bb n).mul ((η ^ 2) ^ 2)
  --> A : HI volume (fun x => s ^ 2 * (↑(gh (s ^ 2) x) * (mh (bg n) x * (starRingEnd ℂ) (mh (bg n) x))).re) (s ^ 2 * slf (ga (s ^ 2)) n)
  --> B : HI volume (fun x => (η ^ 2) ^ 2 * (↑(gh ((η ^ 2) ^ 2) x) * (mh (bg n) x * (starRingEnd ℂ) (mh (bg n) x))).re) ((η ^ 2) ^ 2 * slf (ga ((η ^ 2) ^ 2)) n)
  have key := ((A.sub ((HI.sum univ fun i _ => (ga_RF hs).pb n (x i)).mul (s ^ 2))).mul η).le
    ((((B.mul (η ^ 2)).add (A.sub B)).add (((ga_RF hu).jel n x).mul (2 * (η ^ 2) ^ 2))).add (((ga_RF hs).jel n x).mul (2 * η ^ 2 * s ^ 2))) (fun q => by
    --> q : ℂ  ⊢ (long)
    simp only [← Complex.re_sum, ← mul_sum, ← sum_mul]
    rw [show ∑ i, ee q (x i) = nu n x q + mh (bg n) q by simp [nu]]
    generalize nu n x q = z; generalize mh (bg n) q = w
    --> z w : ℂ  ⊢ (long)
    have u := mul_nonneg hu.le (gh_nn hu q)
    --> u : 0 ≤ (η ^ 2) ^ 2 * gh ((η ^ 2) ^ 2) q  ⊢ (long)
    have v := sub_nonneg.2 (gh_mono hu (pow_le_pow_left₀ ht.le h2.le 2) q)
    --> v : 0 ≤ s ^ 2 * gh (s ^ 2) q - (η ^ 2) ^ 2 * gh ((η ^ 2) ^ 2) q  ⊢ (long)
    have P (a b : ℝ) : 0 ≤ η ^ 2 * a ^ 2 + η * a * b + b ^ 2 := by nlinarith only [sq_nonneg (η * a + b / 2), sq_nonneg b]
    simp [nsq]
    linarith [mul_nonneg u (add_nonneg (P w.re z.re) (P w.im z.im)), mul_nonneg v (add_nonneg (P z.re w.re) (P z.im w.im)),
      mul_nonneg u (by positivity : 0 ≤ η ^ 2 * (z.re ^ 2 + z.im ^ 2))])
  --> key : η * (s ^ 2 * slf (ga (s ^ 2)) n - s ^ 2 * ∑ b, pot (ga (s ^ 2)) n (x b)) ≤ η ^ 2 * ((η ^ 2) ^ 2 * slf (ga ((η ^ 2) ^ 2)) n) + (s ^ 2 * slf (ga (s ^ 2)) n - (η ^ 2) ^ 2 * slf (ga ((η ^ 2) ^ 2)) n) + 2 * (η ^ 2) ^ 2 * Jel (ga ((η ^ 2) ^ 2)) n x + 2 * η ^ 2 * s ^ 2 * Jel (ga (s ^ 2)) n x
  have c := mul_le_mul_of_nonneg_left (Jel_long h le_rfl n x) (mul_pos ht h).le
  --> c : η ^ 2 * s * (s * Jel (ga (s ^ 2)) n x) ≤ η ^ 2 * s * (4 * Jel (vL (2 * s)) n x)
  have d := mul_le_mul_of_nonneg_left (Jel_long (s0 := 2 * s) ht (by linarith) n x) ht.le
  --> d : η ^ 2 * (η ^ 2 * Jel (ga ((η ^ 2) ^ 2)) n x) ≤ η ^ 2 * (4 * Jel (vL (2 * s)) n x)
  have L0 := long_nn (mul_pos two_pos h) n x
  --> L0 : 0 ≤ Jel (vL (2 * s)) n x
  generalize Jel (vL (2 * s)) n x = L at *
  --> L : ℝ;  c : η ^ 2 * s * (s * Jel (ga (s ^ 2)) n x) ≤ η ^ 2 * s * (4 * L)
  --> d : η ^ 2 * (η ^ 2 * Jel (ga ((η ^ 2) ^ 2)) n x) ≤ η ^ 2 * (4 * L);  L0 : 0 ≤ L
  --> ⊢ ∑ i, df (ga (s ^ 2)) n (x i) ≤ ε * (↑n ^ 2 + L)
  apply le_of_mul_le_mul_left _ hs
  --> ⊢ s ^ 2 * ∑ i, df (ga (s ^ 2)) n (x i) ≤ s ^ 2 * (ε * (↑n ^ 2 + L))
  rw [← mul_assoc]; grw [← h3]
  --> ⊢ s ^ 2 * ∑ i, df (ga (s ^ 2)) n (x i) ≤ η * (rho * π + 12 + 8 * s) * (↑n ^ 2 + L)
  rw [show s ^ 2 * ∑ i, df (ga (s ^ 2)) n (x i) = n ^ 2 * (rho * π) - s ^ 2 * ∑ i, pot (ga (s ^ 2)) n (x i) by
    simp [df, int_ga hs]; /-> ⊢ s ^ 2 * (↑n ^ 2 * (rho * (π / s ^ 2)) - ∑ x_1, pot (ga (s ^ 2)) n (x x_1)) = ↑n ^ 2 * (rho * π) - s ^ 2 * ∑ x_1, pot (ga (s ^ 2)) n (x x_1) -/ field_simp]
  --> ⊢ ↑n ^ 2 * (rho * π) - s ^ 2 * ∑ i, pot (ga (s ^ 2)) n (x i) ≤ η * (rho * π + 12 + 8 * s) * (↑n ^ 2 + L)
  apply le_of_mul_le_mul_left _ hη
  --> ⊢ η * (↑n ^ 2 * (rho * π) - …) ≤ η * (η * (rho * π + 12 + 8 * s) * (↑n ^ 2 + L))
  have p1 : 0 ≤ η ^ 2 * n ^ 2 := by positivity
  have p2 : 0 ≤ η ^ 2 * L := by positivity
  linarith [mul_le_mul_of_nonneg_left a.2 hη.le, mul_le_mul_of_nonneg_left b.1 ht.le, a.1, b.2, mul_nonneg p1 h.le, mul_nonneg p2 hr.le,
    mul_le_mul_of_nonneg_left h1.le p1, mul_le_mul_of_nonneg_left h1.le (mul_nonneg p1 hη.le)]
end W
end

/-! ## Integration by parts and curl identities, valid for every state -/
noncomputable section
namespace W
open MeasureTheory Finset ComplexConjugate Filter Topology
open Complex (I)
open scoped Real
set_option maxHeartbeats 1000000
variable {ι : Type} [Fintype ι] [DecidableEq ι] {ψ : (ι → ℂ) → ℂ}
@[fun_prop] lemma cont_cj {X} [TopologicalSpace X] {f : X → ℂ} (h : Continuous f) : Continuous fun x => conj (f x) := h.star
@[simp] lemma cj2 : conj (2 : ℂ) = 2 := map_ofNat _ _
def Null (ψ : (ι → ℂ) → ℂ) (f : (ι → ℂ) → ℝ) : Prop := HI volume (fun x => f x * ‖ψ x‖ ^ 2) 0
def Inj (x : ι → ℂ) : Prop := ∀ i j, j ≠ i → x i - x j ≠ 0
section
variable {f g : (ι → ℂ) → ℝ}
lemma Null.add (a : Null ψ f) (b : Null ψ g) : Null ψ fun x => f x + g x := (HI.add a b).cg (fun _ => by ring) (by simp)
lemma Null.mul (a : Null ψ f) (c : ℝ) : Null ψ fun x => c * f x := (HI.mul a c).cg (fun _ => by ring) (by simp)
lemma Null.sum {β} (s : Finset β) {f : β → (ι → ℂ) → ℝ} (h : ∀ b ∈ s, Null ψ (f b)) : Null ψ fun x => ∑ b ∈ s, f b x :=
  (HI.sum s h).cg (fun _ => sum_mul ..) (by simp)
lemma Null.cg (a : Null ψ f) (h : ∀ x, Inj x → g x = f x) : Null ψ g := HI.ae a (ae_inj.mono fun x hx => by rw [h x hx])
lemma Null.zero (h : ∀ x, g x = 0) : Null ψ g := by simp [Null, HI, h]
end
def lg (ψ : (ι → ℂ) → ℂ) (i : ι) (v : ℂ) (x : ι → ℂ) : ℂ := Dv ψ i v x / ψ x
lemma lg_mul (i : ι) (v : ℂ) (x : ι → ℂ) : lg ψ i v x * (‖ψ x‖ ^ 2 : ℝ) = conj (ψ x) * Dv ψ i v x := by
  by_cases h : ψ x = 0
  --> h : ψ x = 0
  · simp [h]
  --> h : ¬ψ x = 0
  · push_cast; rw [csq, lg]; /-> ⊢ Dv ψ i v x / ψ x * (ψ x * (starRingEnd ℂ) (ψ x)) = (starRingEnd ℂ) (ψ x) * Dv ψ i v x -/ field_simp
lemma lg_re (i : ι) (v : ℂ) (x : ι → ℂ) : (lg ψ i v x).re * ‖ψ x‖ ^ 2 = (conj (ψ x) * Dv ψ i v x).re := by rw [← lg_mul, Complex.re_mul_ofReal]
lemma lg_im (i : ι) (v : ℂ) (x : ι → ℂ) : (lg ψ i v x).im * ‖ψ x‖ ^ 2 = (conj (ψ x) * Dv ψ i v x).im := by rw [← lg_mul, Complex.im_mul_ofReal]
lemma Nice.ld (h : Nice ψ) (x v) : HasDerivAt (fun t : ℝ => ψ (x + t • v)) (fderiv ℝ ψ x v) 0 := (h.df x).hasFDerivAt.hasLineDerivAt v
lemma int_ld {E : Type} [NormedAddCommGroup E] [NormedSpace ℝ E] [MeasurableSpace E] [BorelSpace E] [FiniteDimensional ℝ E]
    {μ : Measure E} [μ.IsAddHaarMeasure] {f g : E → ℝ} {v : E} (h : ∀ x, HasDerivAt (fun t : ℝ => f (x + t • v)) (g x) 0)
    (a : Integrable f μ) (b : Integrable g μ) : HI μ g 0 := ⟨b, by
  --> ⊢ ∫ (x : E), g x ∂μ = 0
  simpa using integral_bilinear_hasLineDerivAt_right_eq_neg_left_of_integrable (μ := μ) (B := ContinuousLinearMap.mul ℝ ℝ)
    (f := fun _ => 1) (f' := fun _ => 0) (g := f) (g' := g) (v := v) (by simp) (by simpa) (by simpa)
    (fun _ _ => hasDerivAt_const (0:ℝ) (1:ℝ)) (fun x _ => h x)⟩
lemma d_re {f : ℝ → ℂ} {a t} (h : HasDerivAt f a t) : HasDerivAt (fun t => (f t).re) a.re t := Complex.reCLM.hasFDerivAt.comp_hasDerivAt t h
lemma d_im {f : ℝ → ℂ} {a t} (h : HasDerivAt f a t) : HasDerivAt (fun t => (f t).im) a.im t := Complex.imCLM.hasFDerivAt.comp_hasDerivAt t h
lemma Nice.aez (h : Nice ψ) (i v) : ∀ᵐ x, ψ x = 0 → Dv ψ i v x = 0 := by
  suffices ∀ w, ∀ᵐ x, x ∈ {x | ψ x = 0 → fderiv ℝ ψ x w = 0} from (this (Pi.single i v)).mono fun x a b => by simp [Dv, a b, b]
  intro w
  --> w : ι → ℂ
  have c := h.sm.continuous; have d := h.dsm.continuous
  --> c : Continuous ψ;  d : Continuous (fderiv ℝ ψ)
  refine ae_mem_of_ae_add_linearMap_mem (LinearMap.toSpanSingleton ℝ _ w) volume volume
    (.imp (isClosed_eq c continuous_const).measurableSet (isClosed_eq (by fun_prop) continuous_const).measurableSet) fun y => ?_
  --> y : ι → ℂ
  --> ⊢ ∀ᵐ (x : ℝ), y + (LinearMap.toSpanSingleton ℝ (ι → ℂ) w) x ∈ {x | ψ x = 0 → (fderiv ℝ ψ x) w = 0}
  rw [ae_iff]; by_contra H
  --> H : ¬volume {a | y + (LinearMap.toSpanSingleton ℝ (ι → ℂ) w) a ∉ {x | ψ x = 0 → (fderiv ℝ ψ x) w = 0}} = 0
  --> ⊢ False
  generalize hS : {a : ℝ | ¬ _} = S at H
  --> S : Set ℝ
  --> hS : {a | y + (LinearMap.toSpanSingleton ℝ (ι → ℂ) w) a ∉ {x | ψ x = 0 → (fderiv ℝ ψ x) w = 0}} = S
  --> H : ¬volume S = 0
  have : DiscreteTopology S := discreteTopology_subtype_iff.2 fun t ht => by
    --> t : ℝ;  ht : t ∈ S  ⊢ 𝓝[≠] t ⊓ 𝓟 S = ⊥
    subst hS; simp at ht
    --> H : ¬volume {a | y + (LinearMap.toSpanSingleton ℝ (ι → ℂ) w) a ∉ {x | ψ x = 0 → (fderiv ℝ ψ x) w = 0}} = 0
    --> ht : ψ (y + t • w) = 0 ∧ ¬(fderiv ℝ ψ (y + t • w)) w = 0
    --> ⊢ 𝓝[≠] t ⊓ 𝓟 {a | y + (LinearMap.toSpanSingleton ℝ (ι → ℂ) w) a ∉ {x | ψ x = 0 → (fderiv ℝ ψ x) w = 0}} = ⊥
    have := ((h.df _).hasFDerivAt.comp_hasDerivAt t (((hasDerivAt_id t).smul_const w).const_add y)).eventually_ne (c := 0) (by simpa using ht.2)
    --> this : ∀ᶠ (z : ℝ) in 𝓝[≠] t, (ψ ∘ fun x => y + id x • w) z ≠ 0
    rw [inf_principal_eq_bot]; filter_upwards [this] with s hs
    --> s : ℝ;  hs : (ψ ∘ fun x => y + id x • w) s ≠ 0
    --> ⊢ s ∈ {a | ¬(ψ (y + …) = 0 → (fderiv ℝ ψ (y + (LinearMap.toSpanSingleton ℝ (ι → ℂ) w) a)) w = 0)}ᶜ
    simp at hs; /-> hs : ¬ψ (y + s • w) = 0 -/ simp [hs]
  exact H ((Set.countable_coe_iff.1 (countable_of_Lindelof_of_discrete (X := S))).measure_zero _)
lemma Nice.ibp0 (h : Nice ψ) {f g : (ι → ℂ) → ℝ} (i : ι) (v : ℂ) (cf : Continuous f) (cg : Continuous g)
    (d : ∀ x, HasDerivAt (fun t : ℝ => f (x + t • (Pi.single i v : ι → ℂ))) (g x) 0) : Null ψ fun x => g x + 2 * f x * (lg ψ i v x).re := by
  have c := h.sm.continuous; have c2 := h.cD
  --> c : Continuous ψ;  c2 : ∀ (i : ι) (v : ℂ), Continuous (Dv ψ i v)
  simp only [Null, add_mul, mul_assoc, lg_re]
  --> ⊢ HI volume (fun x => g x * ‖ψ x‖ ^ 2 + 2 * (f x * ((starRingEnd ℂ) (ψ x) * Dv ψ i v x).re)) 0
  refine int_ld (f := fun x => f x * ‖ψ x‖ ^ 2) (v := Pi.single i v) (fun x => ((d x).mul (h.ld x _).norm_sq).congr_deriv ?_)
    (h.int (by fun_prop) fun x a _ => by simp [a]) (h.int ((cg.mul (c.norm.pow 2)).add (continuous_const.mul (cf.mul (Complex.continuous_re.comp (c.star.mul (c2 i v)))))) fun x a _ => by simp [a])
  --> x : ι → ℂ
  --> ⊢ g x * ‖ψ (x + 0 • Pi.single i v)‖ ^ 2 + f (x + 0 • Pi.single i v) * (2 * inner ℝ (ψ (x + 0 • Pi.single i v)) ((fderiv ℝ ψ x) (Pi.single i v))) = …
  simp [Dv]; /-> ⊢ f x * (2 * (((fderiv ℝ ψ x) (Pi.single i v)).re * (ψ x).re + ((fderiv ℝ ψ x) (Pi.single i v)).im * (ψ x).im)) = 2 * (f x * ((ψ x).re * (((fderiv ℝ ψ x) (Pi.single i v)).re + -(((x i).re * v.im + -((x i).im * v.re)) / 2 * (ψ x).im)) + (ψ x).im * (((fderiv ℝ ψ x) (Pi.single i v)).im + ((x i).re * v.im + -((x i).im * v.re)) / 2 * (ψ x).re))) -/ ring
lemma Nice.curl0 (h : Nice ψ) {f g k : (ι → ℂ) → ℝ} (i : ι) (v : ℂ) (j : ι) (w : ℂ) (cf : Continuous f) (cg : Continuous g) (ck : Continuous k)
    (d : ∀ x, HasDerivAt (fun t : ℝ => f (x + t • (Pi.single i v : ι → ℂ))) (g x) 0)
    (e : ∀ x, HasDerivAt (fun t : ℝ => f (x + t • (Pi.single j w : ι → ℂ))) (k x) 0) :
    Null ψ fun x => g x * (lg ψ j w x).im - k x * (lg ψ i v x).im +
      f x * (2 * (conj (lg ψ i v x) * lg ψ j w x).im + if i = j then (conj v * w).im else 0) := by
  have c := h.sm.continuous; have c2 := h.cD; have c3 := h.dsm.continuous; have c4 := h.dsm.continuous_fderiv (by simp)
  --> c : Continuous ψ;  c2 : ∀ (i : ι) (v : ℂ), Continuous (Dv ψ i v);  c3 : Continuous (fderiv ℝ ψ)
  --> c4 : Continuous (fderiv ℝ (fderiv ℝ ψ))
  have H (i : ι) (v : ℂ) (j : ι) (w : ℂ) {g : (ι → ℂ) → ℝ} (cg : Continuous g) (d : ∀ x, HasDerivAt (fun t : ℝ => f (x + t • (Pi.single i v : ι → ℂ))) (g x) 0) :
      HI volume (fun x => g x * (conj (ψ x) * Dv ψ j w x).im + f x * (conj (fderiv ℝ ψ x (Pi.single i v)) * Dv ψ j w x + conj (ψ x) *
        (fderiv ℝ (fderiv ℝ ψ) x (Pi.single i v) (Pi.single j w) + (I * ((conj ((Pi.single i v : ι → ℂ) j) * w).im / 2 : ℝ) * ψ x +
          I * ((conj (x j) * w).im / 2 : ℝ) * fderiv ℝ ψ x (Pi.single i v)))).im) 0 := by
    refine int_ld (f := fun x => f x * (conj (ψ x) * Dv ψ j w x).im) (v := Pi.single i v) (fun x => ?_)
      (h.int (by fun_prop) fun x a _ => by simp [a]) (h.int (by fun_prop) fun x a b => by simp [a, b])
    --> x : ι → ℂ
    --> ⊢ HasDerivAt (fun t => f (x + t • Pi.single i v) * ((starRingEnd ℂ) (ψ (x + t • Pi.single i v)) * Dv ψ j w (x + t • Pi.single i v)).im) (… + …) 0
    have a := HasDerivAt.clm_apply ((h.dsm.differentiable (by simp) x).hasFDerivAt.hasLineDerivAt (Pi.single i v)) (hasDerivAt_const _ (Pi.single j w))
    --> a : HasDerivAt (fun y => (fderiv ℝ ψ (x + y • Pi.single i v)) (Pi.single j w)) (((fderiv ℝ (fderiv ℝ ψ) x) (Pi.single i v)) (Pi.single j w) + (fderiv ℝ ψ (x + 0 • Pi.single i v)) 0) 0
    have b := ((d_im ((((hasDerivAt_id (0:ℝ)).smul_const ((Pi.single i v : ι → ℂ) j)).const_add (x j)).star.mul_const w)).div_const 2).ofReal_comp.const_mul I
    --> b : HasDerivAt (fun y => I * ↑((star (x j + id y • Pi.single i v j) * w).im / 2)) (I * ↑((star (1 • Pi.single i v j) * w).im / 2)) 0
    refine ((d x).mul (d_im ((h.ld x (Pi.single i v)).star.fun_mul (a.fun_add (b.fun_mul (h.ld x (Pi.single i v))))))).congr_deriv ?_
    simp only [Dv, zero_smul, add_zero, id, one_smul, map_zero, Complex.star_def]
  refine (((H i v j w cg d).sub (H j w i v ck e)).cg (fun _ => rfl) (by simp)).ae ?_
  filter_upwards [h.aez i v, h.aez j w] with x a b
  --> x : ι → ℂ;  a : ψ x = 0 → Dv ψ i v x = 0;  b : ψ x = 0 → Dv ψ j w x = 0  ⊢ (long)
  have D (i v) : fderiv ℝ ψ x (Pi.single i v) = Dv ψ i v x - I * ((conj (x i) * v).im / 2 : ℝ) * ψ x := by rw [Dv]; /-> ⊢ (fderiv ℝ ψ x) (Pi.single i v) = (fderiv ℝ ψ x) (Pi.single i v) + … - I * ↑(((starRingEnd ℂ) (x i) * v).im / 2) * ψ x -/ ring
  replace a : lg ψ i v x * ψ x = _ := div_mul_cancel_of_imp a
  --> a : lg ψ i v x * ψ x = Dv ψ i v x  ⊢ (long)
  replace b : lg ψ j w x * ψ x = _ := div_mul_cancel_of_imp b
  --> b : lg ψ j w x * ψ x = Dv ψ j w x  ⊢ (long)
  rw [(h.sm.contDiffAt (x := x)).isSymmSndFDerivAt (by simp; exact WithTop.coe_le_coe.2 le_top) (Pi.single j w), D, D, ← a, ← b, nsq]
  by_cases e : i = j
  --> e : i = j  ⊢ (long)
  · subst e; simp; /-> e : ∀ (x : ι → ℂ), HasDerivAt (fun t => f (x + t • Pi.single i w)) (k x) 0;  b : lg ψ i w x * ψ x = Dv ψ i w x  ⊢ (long) -/ ring
  --> e : ¬i = j  ⊢ (long)
  · simp [e, Ne.symm e]; ring
def tc (ψ : (ι → ℂ) → ℂ) (i : ι) (x : ι → ℂ) : ℂ := ⟨(lg ψ i 1 x).re, (lg ψ i I x).re⟩
def sc (ψ : (ι → ℂ) → ℂ) (i : ι) (x : ι → ℂ) : ℂ := ⟨-(lg ψ i I x).im, (lg ψ i 1 x).im⟩
abbrev PD (i : ι) (F A B : (ι → ℂ) → ℂ) := HD (fun v : ℂ => (Pi.single i v : ι → ℂ)) F A B
variable {F A B C D : (ι → ℂ) → ℂ} {i j : ι}
lemma Nice.ibp (h : Nice ψ) (g : PD i F A B) : Null ψ fun x => (B x + 2 * tc ψ i x * F x).re := by
  obtain ⟨f, a, b, d⟩ := g
  --> f : Continuous F;  a : Continuous A;  b : Continuous B
  --> d : ∀ (x : ι → ℂ) (v : ℂ), HasDerivAt (fun t => F (x + t • Pi.single i v)) ((A x * v + B x * (starRingEnd ℂ) v) / 2) 0
  refine ((h.ibp0 (f := fun x => (F x).re) i 1 (by fun_prop) (by fun_prop) fun x => d_re (d x 1)).add
    ((h.ibp0 (f := fun x => (F x).im) i I (by fun_prop) (by fun_prop) fun x => d_im (d x I)).mul (-1))).cg fun x _ => ?_
  --> x : ι → ℂ;  x✝ : Inj x
  --> ⊢ (B x + 2 * tc ψ i x * F x).re = ((A x * 1 + B x * (starRingEnd ℂ) 1) / 2).re + 2 * (F x).re * (lg ψ i 1 x).re + -1 * (((A x * I + B x * (starRingEnd ℂ) I) / 2).im + 2 * (F x).im * (lg ψ i I x).re)
  simp [tc]; /-> ⊢ (B x).re + (2 * (lg ψ i 1 x).re * (F x).re - 2 * (lg ψ i I x).re * (F x).im) = ((A x).re + (B x).re) / 2 + 2 * (F x).re * (lg ψ i 1 x).re + (-(2 * (F x).im * (lg ψ i I x).re) + -(((A x).re + -(B x).re) / 2)) -/ ring
lemma Nice.ibp' (h : Nice ψ) (g : PD i F A B) : Null ψ fun x => (A x + 2 * conj (tc ψ i x) * F x).re :=
  (h.ibp (i := i) g.cj).cg fun x _ => by simp
lemma Nice.curl (h : Nice ψ) (g : PD i F A B) (k : PD j F C D) (r : ∀ x, (F x).im = 0) :
    Null ψ fun x => (sc ψ j x * (A x + 2 * conj (tc ψ i x) * F x)).re + (sc ψ i x * (C x + 2 * conj (tc ψ j x) * F x)).re -
      if i = j then 2 * (F x).re else 0 := by
  have R {i A B} (g : PD i F A B) (v : ℂ) (x) : HasDerivAt (fun t : ℝ => (F (x + t • (Pi.single i v : ι → ℂ))).re) (A x * v).re 0 := by
    have this := d_im (g.d x (I * v)); simp only [r] at this
    --> this : HasDerivAt (fun t => 0) ((A x * (I * v) + B x * (starRingEnd ℂ) (I * v)) / 2).im 0
    have := this.unique (hasDerivAt_const _ _)
    --> this : ((A x * (I * v) + B x * (starRingEnd ℂ) (I * v)) / 2).im = 0
    refine (d_re (g.d x v)).congr_deriv ?_
    --> ⊢ ((A x * v + B x * (starRingEnd ℂ) v) / 2).re = (A x * v).re
    simp at this ⊢; /-> this : (A x).re * v.re + -((A x).im * v.im) + (-((B x).im * v.im) + -((B x).re * v.re)) = 0  ⊢ ((A x).re * v.re - (A x).im * v.im + ((B x).re * v.re + (B x).im * v.im)) / 2 = (A x).re * v.re - (A x).im * v.im -/ linarith
  have f := g.f; have a := g.a; have c := k.a
  --> f : Continuous F;  a : Continuous A;  c : Continuous C
  have H (v w) := h.curl0 (f := fun x => (F x).re) (g := fun x => (A x * v).re) (k := fun x => (C x * w).re) i v j w (by fun_prop) (by fun_prop) (by fun_prop) (R g v) (R k w)
  --> H : ∀ (v w : ℂ), Null ψ fun x => (A x * v).re * (lg ψ j w x).im - (C x * w).re * (lg ψ i v x).im + (F x).re * (2 * ((starRingEnd ℂ) (lg ψ i v x) * lg ψ j w x).im + if i = j then ((starRingEnd ℂ) v * w).im else 0)
  refine (((H 1 I).mul (-1)).add (H I 1)).cg fun x _ => ?_
  --> x : ι → ℂ;  x✝ : Inj x
  --> ⊢ (… - if i = j then 2 * (F x).re else 0) = -1 * ((A x * 1).re * (lg ψ j I x).im - (C x * I).re * (lg ψ i 1 x).im + (F x).re * (2 * ((starRingEnd ℂ) (lg ψ i 1 x) * lg ψ j I x).im + if i = j then ((starRingEnd ℂ) 1 * I).im else 0)) + ((A x * I).re * (lg ψ j 1 x).im - (C x * 1).re * (lg ψ i I x).im + (F x).re * (2 * ((starRingEnd ℂ) (lg ψ i I x) * lg ψ j 1 x).im + if i = j then ((starRingEnd ℂ) I * 1).im else 0))
  split_ifs <;> simp [tc, sc, r] <;> ring
lemma Nice.curl1 (h : Nice ψ) (i) : Null ψ fun x => 2 * (sc ψ i x * conj (tc ψ i x)).re - 1 :=
  ((h.curl (i := i) (j := i) (.const 1) (.const 1) fun _ => rfl).mul (1 / 2)).cg fun x _ => by simp; /-> ⊢ 2 * ((sc ψ i x).re * (tc ψ i x).re + (sc ψ i x).im * (tc ψ i x).im) - 1 = 2⁻¹ * ((sc ψ i x).re * (2 * (tc ψ i x).re) + (sc ψ i x).im * (2 * (tc ψ i x).im) + ((sc ψ i x).re * (2 * (tc ψ i x).re) + (sc ψ i x).im * (2 * (tc ψ i x).im)) - 2) -/ ring
lemma Nice.kin_eq (h : Nice ψ) : HI volume (fun x => (∑ i, ‖sc ψ i x - tc ψ i x‖ ^ 2 / 2) * ‖ψ x‖ ^ 2)
    ((∫ x, kin ψ x) - Fintype.card ι / 2 * Nm ψ) := by
  refine (((HI.sub ⟨h.ikin, rfl⟩ (.sum univ fun (i : ι) _ => HI.mul ⟨h.iP, rfl⟩ (1 / 2))).sub
    (.sum univ fun i _ => HI.mul (h.curl1 i) (1 / 2))).cg (fun _ => rfl) (by simp [Nm]; ring)).ae ?_
  --> ⊢ ∀ᵐ (x : ι → ℂ), kin ψ x - ∑ b, 1 / 2 * ‖ψ x‖ ^ 2 - ∑ b, 1 / 2 * ((fun x => 2 * (sc ψ b x * (starRingEnd ℂ) (tc ψ b x)).re - 1) x * ‖ψ x‖ ^ 2) = …
  filter_upwards [ae_all_iff.2 (h.aez · 1), ae_all_iff.2 (h.aez · I)] with x a b
  --> x : ι → ℂ;  a : ∀ (i : ι), ψ x = 0 → Dv ψ i 1 x = 0;  b : ∀ (i : ι), ψ x = 0 → Dv ψ i I x = 0
  --> ⊢ kin ψ x - ∑ b, 1 / 2 * ‖ψ x‖ ^ 2 - ∑ b, 1 / 2 * ((… - 1) * ‖ψ x‖ ^ 2) = …
  simp only [kin, sum_div, sum_mul, ← sum_sub_distrib]
  --> ⊢ ∑ x_1, ((‖Dv ψ x_1 1 x‖ ^ 2 + ‖Dv ψ x_1 I x‖ ^ 2) / 2 - 1 / 2 * ‖ψ x‖ ^ 2 - 1 / 2 * ((2 * (sc ψ x_1 x * (starRingEnd ℂ) (tc ψ x_1 x)).re - 1) * ‖ψ x‖ ^ 2)) = ∑ i, ‖sc ψ i x - tc ψ i x‖ ^ 2 / 2 * ‖ψ x‖ ^ 2
  refine sum_congr rfl fun i _ => ?_
  --> i : ι;  x✝ : i ∈ univ
  --> ⊢ (‖Dv ψ i 1 x‖ ^ 2 + ‖Dv ψ i I x‖ ^ 2) / 2 - 1 / 2 * ‖ψ x‖ ^ 2 - 1 / 2 * ((2 * (sc ψ i x * (starRingEnd ℂ) (tc ψ i x)).re - 1) * ‖ψ x‖ ^ 2) = …
  replace a : lg ψ i 1 x * ψ x = _ := div_mul_cancel_of_imp (a i)
  --> a : lg ψ i 1 x * ψ x = Dv ψ i 1 x
  replace b : lg ψ i I x * ψ x = _ := div_mul_cancel_of_imp (b i)
  --> b : lg ψ i I x * ψ x = Dv ψ i I x
  rw [← a, ← b]; simp only [nsq]; simp [sc, tc]; ring
def sgn (i j k : ι) : ℂ := (if i = k then 1 else 0) - if j = k then 1 else 0
lemma HD.rel {f a b : ℂ → ℂ} (h : HD id f a b) (i j k : ι) :
    PD k (fun x => f (x i - x j)) (fun x => sgn i j k * a (x i - x j)) (fun x => sgn i j k * b (x i - x j)) := by
  obtain ⟨cf, ca, cb, d⟩ := h
  --> cf : Continuous f;  ca : Continuous a;  cb : Continuous b
  --> d : ∀ (x v : ℂ), HasDerivAt (fun t => f (x + t • id v)) ((a x * v + b x * (starRingEnd ℂ) v) / 2) 0
  refine ⟨by fun_prop, by fun_prop, by fun_prop, fun x v => ?_⟩
  --> x : ι → ℂ;  v : ℂ
  --> ⊢ HasDerivAt (fun t => f ((x + t • Pi.single k v) i - (x + t • Pi.single k v) j)) ((sgn i j k * a (x i - x j) * v + sgn i j k * b (x i - x j) * (starRingEnd ℂ) v) / 2) 0
  have e (t : ℝ) : (x + t • (Pi.single k v : ι → ℂ) : ι → ℂ) i - (x + t • (Pi.single k v : ι → ℂ) : ι → ℂ) j = x i - x j + t • id (sgn i j k * v) := by
    simp [sgn, Pi.single_apply]; /-> ⊢ (x i + if i = k then ↑t * v else 0) - (x j + if j = k then ↑t * v else 0) = x i - x j + ↑t * (((if i = k then 1 else 0) - if j = k then 1 else 0) * v) -/ split_ifs <;> ring
  simp only [e]
  --> ⊢ HasDerivAt (fun t => f (x i - x j + t • id (sgn i j k * v))) … 0
  refine (d _ _).congr_deriv ?_
  --> ⊢ (a (x i - x j) * (sgn i j k * v) + b (x i - x j) * (starRingEnd ℂ) (sgn i j k * v)) / 2 = … / 2
  simp [sgn]; /-> ⊢ a (x i - x j) * (((if i = k then 1 else 0) - if j = k then 1 else 0) * v) + b (x i - x j) * (((if i = k then 1 else 0) - if j = k then 1 else 0) * (starRingEnd ℂ) v) = ((if i = k then 1 else 0) - if j = k then 1 else 0) * a (x i - x j) * v + ((if i = k then 1 else 0) - if j = k then 1 else 0) * b (x i - x j) * (starRingEnd ℂ) v -/ ring

-- Left out here: 13 repetitive declarations (FF, f_sizes, f_be, …, f_nu).
end W
namespace W
open MeasureTheory Finset ComplexConjugate Filter Topology
open Complex (I)
open scoped Real
lemma f_cb [h : FF] : ((Numerics.«cb» Numerics.«nD») = (1 : ℝ)) := h.out.2.2.2.2.2.2.2.2.2.2.2.2.1

-- Left out here: 9 repetitive declarations (f_J, f_he, f_start, …, f_psd).
lemma f_low [h : FF] : ((-(0.10684073 : ℝ)) ≤ (((0.14 : ℝ) * (Numerics.«par» (1 : ℕ))))) := h.out.2.2.2.2.2.2.2.2.2.2.2.2.2.2.2.2.2.2.2.2.2.2.1

-- Left out here: 18 repetitive declarations (f_Ls, f_Ps, f_Cn, …, f_pot).
lemma f_upp [h : FF] : ((((0.14 : ℝ) * ((Numerics.«ek» + ((Numerics.«kc» / (2 : ℝ)) * (Numerics.«up» (6 : ℕ)))) + (0.0000001 : ℝ)))) < (-(0.10555488 : ℝ))) := h.out.2.2.2.2.2.2.2.2.2.2.2.2.2.2.2.2.2.2.2.2.2.2.2.2.2.2.2.2.2.2.2.2.2.2.2.2.2.2.2.2.2.1
end W
end

/-! ## Taylor models: the certificate matrices are positive everywhere -/
noncomputable section
namespace W
open MeasureTheory Finset ComplexConjugate Filter Topology
open Complex (I)
open scoped Real
set_option maxHeartbeats 1000000
open Numerics
variable [FF]
def atm (z s k : ℕ) (ρ : ℝ) : ℝ := ρ ^ (s + 2 * jj k) * Real.exp (-bs z k * ρ ^ 2)
def V (z : ℕ) (c : ℕ → ℝ) (s : ℕ) (ρ : ℝ) : ℝ := ∑ k ∈ range nA, c k * atm z s k ρ
section
variable (ρ : ℝ)
def rC (z : ℕ) : ℝ := ∑ k ∈ range (nC + 1), wz z k * Real.exp (-mz z k * ρ ^ 2)
def rK (z o a b : ℕ) : ℝ := V z (Kz z o a b) (ks o a b) ρ
def rV (a b : ℕ) : ℝ := V 0 (Fn a b) (fs a b) ρ
def rD (a b d : ℕ) : ℝ := V 0 (dF a b) (fs a b + 1) ρ + 2 * d * fs a b * V 0 (Fn a b) (fs a b - 1) ρ
def rM (o a b : ℕ) : ℝ := -(-1) ^ min (sp a) (sp b) * rK ρ 0 0 a b + -ev o * rK ρ 0 1 a b
def rT (w o a : ℕ) : ℝ := 2 * ev o * rV ρ a w + 2 * rV ρ a (w + 1)
def rG (o a b : ℕ) : ℝ := (∑ c ∈ range nD, (Tt 0 c a b + ev o * Tt 1 a b c) * rV ρ c 4) +
  (if b = 0 then rM ρ o a nD + rD ρ a 0 1 + rD ρ a 1 0 + (if a = 0 then ∑ c ∈ range nD, Jc c * rD ρ c 4 1 else 0) +
    ∑ c ∈ range nD, ∑ s ∈ range 2, (if a = dv c s then dm c s * rV ρ c s else 0) else 0) + if b = 3 then rT ρ 0 o a else 0
def rH (a b : ℕ) : ℝ := (if b = 0 then rD ρ a 2 1 + rD ρ a 3 0 +
  (if a = 0 then ∑ c ∈ range nD, ∑ s ∈ range 2, rV ρ c (2 + s) * rD ρ c 4 s else 0) else 0) +
  if b = 1 then ∑ s ∈ range 2, rV ρ a (2 + s) * rD ρ 2 4 0 else 0
def rX (o a b : ℕ) : ℝ := rM ρ o a b + if b = 3 then rT ρ 2 o a else 0
def rU (C : ℝ) (a b : ℕ) : ℝ := if a = 0 ∧ b = 0 then C + rM ρ 0 nD nD else 0
def rB (a b : ℕ) : ℝ := if a < nD then (if a = 0 ∧ b = 0 then -par 3 * rV ρ 2 4 else 0) else
  if b < nD then (if b = 0 then ∑ c ∈ range nD, -2 * nub c (a - nD) * rV ρ c 4 else 0) else nub (a - nD) (b - nD) * rV ρ 2 4
def rO (a b : ℕ) : ℝ := ∑ h ∈ range 10, Oc a b h * ∑ m ∈ range (3 - hi h - hj h + 1),
  ((3 - hi h - hj h).choose m : ℕ) * par 0 ^ (hi h + m) * ρ ^ (he a b h - 4 + 2 * kp * m)
def rE (C : ℝ) (m o a b : ℕ) : ℝ := if m < 2 then rU ρ C a b + rG ρ o a b + rH ρ a b + ev m * rX ρ o a b else
  if m < 4 then rU ρ C a b + rB ρ a b + (if m = 2 ∧ a < nD ∧ b < nD then rU ρ C a b + rG ρ o a b else 0) else
  if m = 4 then rK ρ 1 0 a b + ev o * rK ρ 1 1 a b + (if a = nD ∧ b = nD then C else 0) else rO ρ a b
end
def QF (n : ℕ) (M : ℕ → ℕ → ℝ) (x y : ℕ → ℝ) : ℝ := ∑ a ∈ range n, ∑ b ∈ range n, M a b * (x a * y b)

structure AP (B : ℕ → ℝ) (x : ℝ) (c : ℕ → ℝ) : Prop where
  out : ∃ e, |e| ≤ c 10 ∧ x = ∑ l ∈ range 10, c l * B l + e * B 10
def mulc (T : ℕ) (f g : ℕ → ℝ) (l : ℕ) : ℝ := if l < 10 then (if l < T then ∑ u ∈ range (l + 1), f u * g (l - u) else 0) else
  ∑ u ∈ range 11, ∑ v ∈ range 11, if T ≤ u + v then |f u| * |g v| else 0
structure Bas (B : ℕ → ℝ) (T : ℕ) : Prop where
  lo : T = 0 ∨ T = 10 ∧ ∃ u : ℝ, B = (u ^ ·)
  hi : ∀ i ∈ range 11, ∀ j ∈ range 11, T ≤ i + j → ∃ t, |t| ≤ 1 ∧ B i * B j = t * B 10
section
variable {B f g : ℕ → ℝ} {x y : ℝ}
lemma AP.zero : AP B 0 fun _ => 0 := ⟨0, by simp⟩
lemma AP.add (a : AP B x f) (b : AP B y g) : AP B (x + y) fun l => f l + g l := by
  obtain ⟨e, a, rfl⟩ := a; obtain ⟨d, b, rfl⟩ := b
  --> e : ℝ;  a : |e| ≤ f 10;  d : ℝ;  b : |d| ≤ g 10
  --> ⊢ AP B (∑ l ∈ range 10, f l * B l + e * B 10 + (∑ l ∈ range 10, g l * B l + d * B 10)) fun l => f l + g l
  exact ⟨e + d, (abs_add_le _ _).trans (add_le_add a b), by simp only [add_mul, sum_add_distrib]; /-> ⊢ … + … = ∑ l ∈ range 10, f l * B l + ∑ l ∈ range 10, g l * B l + (e * B 10 + d * B 10) -/ ring⟩
lemma AP.smul {c : ℝ} (a : AP B x f) : AP B (c * x) fun l => sg l c * f l := by
  obtain ⟨e, a, rfl⟩ := a
  --> e : ℝ;  a : |e| ≤ f 10  ⊢ AP B (c * (∑ l ∈ range 10, f l * B l + e * B 10)) fun l => sg l c * f l
  refine ⟨c * e, by simp [sg]; gcongr, ?_⟩
  --> ⊢ c * (∑ l ∈ range 10, f l * B l + e * B 10) = ∑ l ∈ range 10, sg l c * f l * B l + c * e * B 10
  rw [mul_add, mul_sum, mul_assoc]; congr 1
  --> ⊢ ∑ i ∈ range 10, c * (f i * B i) = ∑ l ∈ range 10, sg l c * f l * B l
  exact sum_congr rfl fun l h => by simp [sg, mem_range.1 h, mul_assoc]
lemma AP.sum {n : ℕ} {x : ℕ → ℝ} {f : ℕ → ℕ → ℝ} (a : ∀ k < n, AP B (x k) (f k)) :
    AP B (∑ k ∈ range n, x k) fun l => ∑ k ∈ range n, f k l := by
  induction n with
  --> a : ∀ k < 0, AP B (x k) (f k)  ⊢ AP B (∑ k ∈ range 0, x k) fun l => ∑ k ∈ range 0, f k l
  | zero => exact .zero
  --> ih : (∀ k < n, AP B (x k) (f k)) → AP B (∑ k ∈ range n, x k) fun l => ∑ k ∈ range n, f k l
  --> a : ∀ k < n + 1, AP B (x k) (f k)
  --> ⊢ AP B (∑ k ∈ range (n + 1), x k) fun l => ∑ k ∈ range (n + 1), f k l
  | succ n ih => simp only [sum_range_succ]; /-> ⊢ AP B (∑ k ∈ range n, x k + x n) fun l => ∑ k ∈ range n, f k l + f n l -/ exact (ih fun k h => a k (by omega)).add (a n (by omega))
lemma AP.ite {p : Prop} [Decidable p] (a : p → AP B x f) (b : ¬p → AP B y g) :
    AP B (if p then x else y) fun l => if p then f l else g l := by split_ifs <;> tauto
lemma AP.opt {p : Prop} [Decidable p] (a : AP B x f) : AP B (if p then x else 0) fun l => if p then f l else 0 :=
  .ite (fun _ => a) fun _ => .zero
lemma AP.cg (a : AP B x f) (h : y = x) : AP B y f := h ▸ a
lemma AP.mul {T} (h : Bas B T) (a : AP B x f) (b : AP B y g) : AP B (x * y) (mulc T f g) := by
  have E {x f} (a : AP B x f) : ∃ F : ℕ → ℝ, (∀ l, |F l| ≤ |f l|) ∧ (∀ l < 10, F l = f l) ∧ x = ∑ l ∈ range 11, F l * B l := by
    obtain ⟨e, a, rfl⟩ := a
    --> a✝ : AP B x f✝;  e : ℝ;  a : |e| ≤ f 10
    --> ⊢ ∃ F, (∀ (l : ℕ), |F l| ≤ |f l|) ∧ (∀ l < 10, F l = f l) ∧ ∑ l ∈ range 10, f l * B l + e * B 10 = ∑ l ∈ range 11, F l * B l
    exact ⟨fun l => if l = 10 then e else f l, fun l => by by_cases h : l = 10 <;> simp [h, a.trans (le_abs_self _)],
      fun l h => if_neg h.ne, by simp [sum_range_succ]⟩
  obtain ⟨F, a1, a2, rfl⟩ := E a; obtain ⟨G, b1, b2, rfl⟩ := E b
  --> F : ℕ → ℝ;  a1 : ∀ (l : ℕ), |F l| ≤ |f l|;  a2 : ∀ l < 10, F l = f l
  --> a : AP B (∑ l ∈ range 11, F l * B l) f;  G : ℕ → ℝ;  b1 : ∀ (l : ℕ), |G l| ≤ |g l|
  --> b2 : ∀ l < 10, G l = g l;  b : AP B (∑ l ∈ range 11, G l * B l) g
  --> ⊢ AP B ((∑ l ∈ range 11, F l * B l) * ∑ l ∈ range 11, G l * B l) (mulc T f g)
  choose! t t1 t2 using h.hi
  --> t : ℕ → ℕ → ℝ;  t1 : ∀ i ∈ range 11, ∀ j ∈ range 11, T ≤ i + j → |t i j| ≤ 1
  --> t2 : ∀ i ∈ range 11, ∀ j ∈ range 11, T ≤ i + j → B i * B j = t i j * B 10
  refine ⟨∑ u ∈ range 11, ∑ v ∈ range 11, if T ≤ u + v then F u * G v * t u v else 0, ?_, ?_⟩
  --> ⊢ |∑ u ∈ range 11, ∑ v ∈ range 11, if T ≤ u + v then F u * G v * t u v else 0| ≤ mulc T f g 10
  · rw [mulc, if_neg (lt_irrefl _), ← Real.norm_eq_abs]
    --> ⊢ ‖…‖ ≤ ∑ u ∈ range 11, ∑ v ∈ range 11, if T ≤ u + v then |f u| * |g v| else 0
    refine norm_sum_le_of_le _ fun u hu => norm_sum_le_of_le _ fun v hv => ?_
    --> u : ℕ;  hu : u ∈ range 11;  v : ℕ;  hv : v ∈ range 11
    --> ⊢ ‖if T ≤ u + v then F u * G v * t u v else 0‖ ≤ if T ≤ u + v then |f u| * |g v| else 0
    split_ifs with H
    --> H : T ≤ u + v  ⊢ ‖F u * G v * t u v‖ ≤ |f u| * |g v|
    · rw [Real.norm_eq_abs, abs_mul, abs_mul]; /-> ⊢ |F u| * |G v| * |t u v| ≤ |f u| * |g v| -/ grw [t1 u hu v hv H, a1, b1, mul_one]
    --> H : ¬T ≤ u + v  ⊢ ‖0‖ ≤ 0
    · simp
  --> ⊢ (∑ l ∈ range 11, F l * B l) * ∑ l ∈ range 11, G l * B l = ∑ l ∈ range 10, mulc T f g l * B l + (∑ u ∈ range 11, ∑ v ∈ range 11, if T ≤ u + v then F u * G v * t u v else 0) * B 10
  have : ∑ l ∈ range 10, mulc T f g l * B l = ∑ u ∈ range 11, ∑ v ∈ range 11, if T ≤ u + v then 0 else F u * B u * (G v * B v) := by
    obtain rfl | ⟨rfl, u, rfl⟩ := h.lo
    --> h : Bas B 0;  t1 : ∀ i ∈ range 11, ∀ j ∈ range 11, 0 ≤ i + j → |t i j| ≤ 1
    --> t2 : ∀ i ∈ range 11, ∀ j ∈ range 11, 0 ≤ i + j → B i * B j = t i j * B 10
    --> ⊢ ∑ l ∈ range 10, mulc 0 f g l * B l = ∑ u ∈ range 11, ∑ v ∈ range 11, if 0 ≤ u + v then 0 else F u * B u * (G v * B v)
    · exact (sum_eq_zero fun l h => by simp [mulc, mem_range.1 h]).trans (by simp)
    --> t1 : ∀ i ∈ range 11, ∀ j ∈ range 11, 10 ≤ i + j → |t i j| ≤ 1;  u : ℝ
    --> E : ∀ {x : ℝ} {f : ℕ → ℝ}, AP (fun x => u ^ x) x f → ∃ F, (∀ (l : ℕ), |F l| ≤ |f l|) ∧ (∀ l < 10, F l = f l) ∧ x = ∑ l ∈ range 11, F l * (fun x => u ^ x) l
    --> a : AP (fun x => u ^ x) (∑ l ∈ range 11, F l * (fun x => u ^ x) l) f
    --> b : AP (fun x => u ^ x) (∑ l ∈ range 11, G l * (fun x => u ^ x) l) g;  h : Bas (fun x => u ^ x) 10
    --> t2 : ∀ i ∈ range 11, ∀ j ∈ range 11, 10 ≤ i + j → (fun x => u ^ x) i * (fun x => u ^ x) j = t i j * (fun x => u ^ x) 10
    --> ⊢ ∑ l ∈ range 10, mulc 10 f g l * (fun x => u ^ x) l = ∑ u_1 ∈ range 11, ∑ v ∈ range 11, if 10 ≤ u_1 + v then 0 else F u_1 * (fun x => u ^ x) u_1 * (G v * (fun x => u ^ x) v)
    · simp [sum_range_succ, mulc, a2, b2]; ring
  rw [this, sum_mul_sum]; simp only [sum_mul, ← sum_add_distrib]
  --> ⊢ ∑ i ∈ range 11, ∑ j ∈ range 11, F i * B i * (G j * B j) = ∑ x ∈ range 11, ∑ x_1 ∈ range 11, ((if T ≤ x + x_1 then 0 else F x * B x * (G x_1 * B x_1)) + (if T ≤ x + x_1 then F x * G x_1 * t x x_1 else 0) * B 10)
  refine sum_congr rfl fun u hu => sum_congr rfl fun v hv => ?_
  --> u : ℕ;  hu : u ∈ range 11;  v : ℕ;  hv : v ∈ range 11
  --> ⊢ F u * B u * (G v * B v) = (if T ≤ u + v then 0 else F u * B u * (G v * B v)) + (if T ≤ u + v then F u * G v * t u v else 0) * B 10
  split_ifs with H
  --> H : T ≤ u + v  ⊢ F u * B u * (G v * B v) = 0 + F u * G v * t u v * B 10
  · linear_combination F u * G v * t2 u hu v hv H
  --> H : ¬T ≤ u + v  ⊢ F u * B u * (G v * B v) = F u * B u * (G v * B v) + 0 * B 10
  · ring
lemma AP.one {n} (h : n < 10) : AP B (B n) fun l => if l = n then 1 else 0 := ⟨0, by simp [h, h.ne']⟩
lemma AP.err (h : 0 < B 10) (a : 0 ≤ x) (b : x ≤ B 10) : AP B x fun l => if l = 10 then 1 else 0 :=
  ⟨x / B 10, by rwa [if_pos rfl, abs_of_nonneg (by positivity), div_le_one h], by simp [h.ne']⟩
end
lemma sp_le (a) : sp a ≤ 4 := min_le_right _ _
lemma ap_E {B i ρ C m} (o a b) (hm : m < 5) (hs : side i = m - 3) (h : Bas B (ord i))
    (hb : ∀ s < 10, ∀ k < nA, AP B (atm (side i) s k ρ) (bt i s k)) (hC : AP B C (tC i)) : AP B (rE ρ C m o a b) (tE i m o a b) := by
  have v (c s) (h : s < 10) : AP B (V (side i) c s ρ) fun l => ∑ k ∈ range nA, sg l (c k) * bt i s k l :=
    .sum fun k hk => (hb s h k hk).smul
  have K (o a b) : AP B (rK ρ (side i) o a b) (tK i o a b) :=
    v _ _ (by have := sp_le a; have := sp_le b; unfold ks; /-> this✝ : sp a ≤ 4;  this : sp b ≤ 4  ⊢ (if o = 0 then sp a - sp b + (sp b - sp a) else sp a + sp b) < 10 -/ split_ifs <;> omega)
  by_cases h4 : m = 4
  --> h4 : m = 4
  · subst h4; rw [hs] at K
    --> K : ∀ (o a b : ℕ), AP B (rK ρ (4 - 3) o a b) (tK i o a b);  hm : 4 < 5;  hs : side i = 4 - 3
    --> ⊢ AP B (rE ρ C 4 o a b) (tE i 4 o a b)
    exact .ite (by omega) fun _ => .ite (by omega) fun _ => .ite (fun _ => ((K ..).add (K ..).smul).add hC.opt) (by omega)
  --> h4 : ¬m = 4
  rw [show side i = 0 by omega] at v K
  --> v : ∀ (c : ℕ → ℝ), ∀ s < 10, AP B (V 0 c s ρ) fun l => ∑ k ∈ range nA, sg l (c k) * bt i s k l
  --> K : ∀ (o a b : ℕ), AP B (rK ρ 0 o a b) (tK i o a b)
  have f (a b) : fs a b < 6 := by have := sp_le a; unfold fs; /-> this : sp a ≤ 4  ⊢ (if b = 4 then sp a else sp a + 1 - 2 * (b % 2)) < 6 -/ split_ifs <;> omega
  have F (a b) : AP B (rV ρ a b) (tV i a b) := v _ _ (by have := f a b; /-> this : fs a b < 6  ⊢ fs a b < 10 -/ omega)
  have D (a b d) : AP B (rD ρ a b d) (tD i a b d) := (v _ _ (by have := f a b; omega)).add (v _ _ (by have := f a b; omega)).smul
  have M (o a b) : AP B (rM ρ o a b) (tM i o a b) := (K ..).smul.add (K ..).smul
  have T (w) : AP B (rT ρ w o a) (tT i w o a) := (F ..).smul.add (F ..).smul
  have G : AP B (rG ρ o a b) (tG i o a b) := ((AP.sum fun _ _ => (F ..).smul).add
    (((((M ..).add (D ..)).add (D ..)).add (AP.sum fun _ _ => (D ..).smul).opt).add
      (.sum fun _ _ => .sum fun _ _ => (F ..).smul.opt)).opt).add (T _).opt
  have H : AP B (rH ρ a b) (tH i a b) := (((D ..).add (D ..)).add
    (AP.sum fun c _ => .sum fun s _ => .mul h (F c (2 + s)) (D c 4 s)).opt).opt.add (AP.sum fun s _ => .mul h (F a (2 + s)) (D 2 4 0)).opt
  have X : AP B (rX ρ o a b) (tX i o a b) := (M ..).add (T _).opt
  have U : AP B (rU ρ C a b) (tU i a b) := (hC.add (M ..)).opt
  have Bd : AP B (rB ρ a b) (tB i a b) := .ite (fun _ => (F ..).smul.opt) fun _ =>
    .ite (fun _ => (AP.sum fun _ _ => (F ..).smul).opt) fun _ => (F ..).smul
  exact .ite (fun _ => ((U.add G).add H).add X.smul) fun _ => .ite (fun _ => (U.add Bd).add (U.add G).opt) (by omega)
lemma exp_tay (n : ℕ) : ∀ y : ℝ, 0 ≤ y → |Real.exp (-y) - ∑ l ∈ range n, (-y) ^ l / l.factorial| ≤ y ^ n / n.factorial := by
  have P (l : ℕ) (y : ℝ) : HasDerivAt (fun y : ℝ => y ^ (l + 1) / (l + 1).factorial) (y ^ l / l.factorial) y :=
    ((hasDerivAt_pow _ _).div_const _).congr_deriv (by simp [Nat.factorial_succ]; /-> l : ℕ;  y : ℝ  ⊢ (↑l + 1) * y ^ l / ((↑l + 1) * ↑l.factorial) = y ^ l / ↑l.factorial -/ field_simp)
  induction n with
  --> ⊢ ∀ (y : ℝ), 0 ≤ y → |rexp (-y) - ∑ l ∈ range 0, (-y) ^ l / ↑l.factorial| ≤ y ^ 0 / ↑(Nat.factorial 0)
  | zero => simp
  | succ n ih =>
    --> ih : ∀ (y : ℝ), 0 ≤ y → |rexp (-y) - ∑ l ∈ range n, (-y) ^ l / ↑l.factorial| ≤ y ^ n / ↑n.factorial
    --> ⊢ ∀ (y : ℝ), 0 ≤ y → |rexp (-y) - ∑ l ∈ range (n + 1), (-y) ^ l / ↑l.factorial| ≤ y ^ (n + 1) / ↑(n + 1).factorial
    intro y hy
    --> y : ℝ;  hy : 0 ≤ y
    have d (y : ℝ) : HasDerivAt (fun y => Real.exp (-y) - ∑ l ∈ range (n + 1), (-y) ^ l / l.factorial) (-(Real.exp (-y) - ∑ l ∈ range n, (-y) ^ l / l.factorial)) y := by
      simp only [sum_range_succ', pow_zero]
      --> ⊢ HasDerivAt (fun y => rexp (-y) - (∑ k ∈ range n, (-y) ^ (k + 1) / ↑(k + 1).factorial + 1 / ↑(Nat.factorial 0))) … y
      exact (((Real.hasDerivAt_exp _).sub ((HasDerivAt.fun_sum fun l _ => P l _).add_const _)).comp y (hasDerivAt_neg y)).congr_deriv (mul_neg_one _)
    exact image_norm_le_of_norm_deriv_right_le_deriv_boundary (a := 0) (b := y) (fun y _ => (d y).continuousAt.continuousWithinAt)
      (fun y _ => (d y).hasDerivWithinAt) (by simp [sum_range_succ']) (P n) (fun y h => by rw [norm_neg]; exact ih y h.1) ⟨hy, le_rfl⟩
lemma AP.of_abs {B c x} (h : |x - ∑ l ∈ range 10, c l * B l| ≤ c 10 * B 10) (a : 0 ≤ c 10) (b : 0 ≤ B 10) : AP B x c := by
  refine ⟨(x - ∑ l ∈ range 10, c l * B l) / B 10, ?_, ?_⟩
  --> ⊢ |(x - ∑ l ∈ range 10, c l * B l) / B 10| ≤ c 10
  · rw [abs_div, abs_of_nonneg b]; /-> ⊢ |x - ∑ l ∈ range 10, c l * B l| / B 10 ≤ c 10 -/ exact div_le_of_le_mul₀ b a h
  --> ⊢ x = ∑ l ∈ range 10, c l * B l + (x - ∑ l ∈ range 10, c l * B l) / B 10 * B 10
  · rw [div_mul_cancel_of_imp fun e => by simpa [e] using h]; /-> ⊢ x = ∑ l ∈ range 10, c l * B l + (x - ∑ l ∈ range 10, c l * B l) -/ ring
lemma be_pos {k} (h : k < nA) : 0 < be k := (sq_nonneg _).trans_lt (f_be k h)
lemma cm_pos {k} (h : k < nC + 1) : 0 < cm k := (sq_nonneg _).trans_lt (f_cm k h)
def Ac (m o : ℕ) (x : ℕ → ℝ) : Prop := ∀ a < dim m, act m o a = 0 → x a = 0
lemma psd_of {i m o u} {M : ℕ → ℕ → ℝ} {x} (h : i < nI) (hm : m < 6) (ho : o < 2) (hs : side i = m - 3) (u0 : 0 ≤ u) (u1 : u ≤ (1:ℝ))
    (H : ∀ a < dim m, ∀ b < dim m, AP (u ^ ·) (M a b) (tF i m o a b)) (hx : Ac m o x) : 0 ≤ QF (dim m) M x x := by
  have P := (f_psd i h m hm o ho).resolve_left (not_not.2 hs)
  --> P : ∀ j < 10, psd (dim m) fun a b => if act m o a ≠ 0 ∧ act m o b ≠ 0 then ∑ l ∈ range (j + 1), bz j l * tF i m o a b l - if a = b then (∑ c ∈ range (dim m), (tZ i m o a c + tZ i m o c a)) / 2 else 0 else if a = b then 1 else 0
  let w (j : ℕ) : ℝ := Nat.choose 9 j * u ^ j * (1 - u) ^ (9 - j)
  have w0 (j) : 0 ≤ w j := by have := sub_nonneg.2 u1; /-> this : 0 ≤ 1 - u -/ positivity
  have w1 : ∑ j ∈ range 10, w j = 1 := by simp [w, sum_range_succ, Nat.choose]; /-> ⊢ (1 - u) ^ 9 + 9 * u * (1 - u) ^ 8 + 36 * u ^ 2 * (1 - u) ^ 7 + 84 * u ^ 3 * (1 - u) ^ 6 + 126 * u ^ 4 * (1 - u) ^ 5 + 126 * u ^ 5 * (1 - u) ^ 4 + 84 * u ^ 6 * (1 - u) ^ 3 + 36 * u ^ 7 * (1 - u) ^ 2 + 9 * u ^ 8 * (1 - u) + u ^ 9 = 1 -/ ring
  have w2 (c : ℕ → ℝ) : ∑ j ∈ range 10, w j * ∑ l ∈ range (j + 1), bz j l * c l = ∑ l ∈ range 10, c l * u ^ l := by
    simp [w, sum_range_succ, bz, Nat.choose]; ring
  have A (j) (hj : j ∈ range 10) : ∑ a ∈ range (dim m), ∑ b ∈ range (dim m), tZ i m o a b * ((x a ^ 2 + x b ^ 2) / 2) ≤
      QF (dim m) (fun a b => ∑ l ∈ range (j + 1), bz j l * tF i m o a b l) x x := by
    simp only [add_div, mul_add, sum_add_distrib]; nth_rw 2 [sum_comm]
    --> ⊢ ∑ x_1 ∈ range (dim m), ∑ x_2 ∈ range (dim m), tZ i m o x_1 x_2 * (x x_1 ^ 2 / 2) + ∑ y ∈ range (dim m), ∑ x_1 ∈ range (dim m), tZ i m o x_1 y * (x y ^ 2 / 2) ≤ …
    rw [← sub_nonneg, QF, ← sum_add_distrib, ← sum_sub_distrib]
    --> ⊢ 0 ≤ ∑ x_1 ∈ range (dim m), (∑ b ∈ range (dim m), (∑ l ∈ range (j + 1), bz j l * tF i m o x_1 b l) * (x x_1 * x b) - (… + ∑ x_2 ∈ range (dim m), tZ i m o x_2 x_1 * (x x_1 ^ 2 / 2)))
    refine (P j (mem_range.1 hj) x).trans_eq (sum_congr rfl fun a ha => ?_)
    --> a : ℕ;  ha : a ∈ range (dim m)  ⊢ (long)
    by_cases e : act m o a = 0
    --> e : act m o a = 0  ⊢ (long)
    · simp [hx a (mem_range.1 ha) e]
    --> e : ¬act m o a = 0  ⊢ (long)
    trans ∑ b ∈ range (dim m), ((∑ l ∈ range (j + 1), bz j l * tF i m o a b l) - if a = b then (∑ c ∈ range (dim m), (tZ i m o a c + tZ i m o c a)) / 2 else 0) * (x a * x b)
    --> ⊢ ∑ j_1 ∈ range (dim m), x a * (fun a b => if act m o a ≠ 0 ∧ act m o b ≠ 0 then ∑ l ∈ range (j + 1), bz j l * tF i m o a b l - if a = b then (∑ c ∈ range (dim m), (tZ i m o a c + tZ i m o c a)) / 2 else 0 else if a = b then 1 else 0) a j_1 * x j_1 = ∑ b ∈ range (dim m), (∑ l ∈ range (j + 1), bz j l * tF i m o a b l - if a = b then (∑ c ∈ range (dim m), (tZ i m o a c + tZ i m o c a)) / 2 else 0) * (x a * x b)
    · refine sum_congr rfl fun b hb => ?_
      --> b : ℕ;  hb : b ∈ range (dim m)  ⊢ x a * … a b * x b = …
      by_cases f : act m o b = 0
      --> f : act m o b = 0
      · simp [hx b (mem_range.1 hb) f]
      --> f : ¬act m o b = 0
      · beta_reduce; rw [if_pos ⟨e, f⟩]; /-> ⊢ x a * … * x b = (∑ l ∈ range (j + 1), bz j l * tF i m o a b l - if a = b then (∑ c ∈ range (dim m), (tZ i m o a c + tZ i m o c a)) / 2 else 0) * (x a * x b) -/ ring
    --> ⊢ ∑ b ∈ range (dim m), (∑ l ∈ range (j + 1), bz j l * tF i m o a b l - if a = b then (∑ c ∈ range (dim m), (tZ i m o a c + tZ i m o c a)) / 2 else 0) * (x a * x b) = ∑ b ∈ range (dim m), (∑ l ∈ range (j + 1), bz j l * tF i m o a b l) * (x a * x b) - (∑ x_1 ∈ range (dim m), tZ i m o a x_1 * (x a ^ 2 / 2) + ∑ x_1 ∈ range (dim m), tZ i m o x_1 a * (x a ^ 2 / 2))
    simp only [sub_mul, sum_sub_distrib, ite_mul, zero_mul, sum_ite_eq, if_pos ha, ← sum_mul, sum_add_distrib]; /-> ⊢ ∑ x_1 ∈ range (dim m), (∑ l ∈ range (j + 1), bz j l * tF i m o a x_1 l) * (x a * x x_1) - (∑ x ∈ range (dim m), tZ i m o a x + ∑ x ∈ range (dim m), tZ i m o x a) / 2 * (x a * x a) = … - ((∑ x ∈ range (dim m), tZ i m o a x) * (x a ^ 2 / 2) + (∑ x ∈ range (dim m), tZ i m o x a) * (x a ^ 2 / 2)) -/ ring
  have := sub_nonneg.2 (sum_le_sum fun j hj => mul_le_mul_of_nonneg_left (A j hj) (w0 j))
  --> this : 0 ≤ ∑ i_1 ∈ range 10, w i_1 * QF (dim m) (fun a b => ∑ l ∈ range (i_1 + 1), bz i_1 l * tF i m o a b l) x x - ∑ i_1 ∈ range 10, w i_1 * ∑ a ∈ range (dim m), ∑ b ∈ range (dim m), tZ i m o a b * ((x a ^ 2 + x b ^ 2) / 2)
  rw [← sum_mul, w1, one_mul] at this
  --> this : 0 ≤ ∑ i_1 ∈ range 10, w i_1 * QF (dim m) (fun a b => ∑ l ∈ range (i_1 + 1), bz i_1 l * tF i m o a b l) x x - ∑ a ∈ range (dim m), ∑ b ∈ range (dim m), tZ i m o a b * ((x a ^ 2 + x b ^ 2) / 2)
  refine this.trans ?_
  --> ⊢ ∑ i_1 ∈ range 10, w i_1 * QF (dim m) (fun a b => ∑ l ∈ range (i_1 + 1), bz i_1 l * tF i m o a b l) x x - ∑ a ∈ range (dim m), ∑ b ∈ range (dim m), tZ i m o a b * ((x a ^ 2 + x b ^ 2) / 2) ≤ QF (dim m) M x x
  simp only [QF, mul_sum (range (dim m))]
  --> ⊢ ∑ x_1 ∈ range 10, ∑ x_2 ∈ range (dim m), ∑ i_1 ∈ range (dim m), w x_1 * ((∑ l ∈ range (x_1 + 1), bz x_1 l * tF i m o x_2 i_1 l) * (x x_2 * x i_1)) - … ≤ ∑ a ∈ range (dim m), ∑ b ∈ range (dim m), M a b * (x a * x b)
  rw [sum_comm, ← sum_sub_distrib]; refine sum_le_sum fun a ha => ?_
  --> a : ℕ;  ha : a ∈ range (dim m)
  --> ⊢ ∑ x_1 ∈ range 10, ∑ i_1 ∈ range (dim m), w x_1 * ((∑ l ∈ range (x_1 + 1), bz x_1 l * tF i m o a i_1 l) * (x a * x i_1)) - … ≤ …
  rw [sum_comm, ← sum_sub_distrib]; refine sum_le_sum fun b hb => ?_
  --> b : ℕ;  hb : b ∈ range (dim m)
  --> ⊢ ∑ x_1 ∈ range 10, w x_1 * ((∑ l ∈ range (x_1 + 1), bz x_1 l * tF i m o a b l) * (x a * x b)) - … ≤ M a b * (x a * x b)
  rw [mem_range] at ha hb
  --> ha : a < dim m;  hb : b < dim m
  simp only [← mul_assoc (w _), ← sum_mul, w2]
  --> ⊢ (∑ l ∈ range 10, tF i m o a b l * u ^ l) * (x a * x b) - … ≤ M a b * (x a * x b)
  by_cases e : act m o a = 0
  --> e : act m o a = 0
  · simp [hx a ha e, tZ, e]
  --> e : ¬act m o a = 0
  by_cases f : act m o b = 0
  --> f : act m o b = 0
  · simp [hx b hb f, tZ, f]
  --> f : ¬act m o b = 0
  obtain ⟨d, d1, d2⟩ := H a ha b hb
  --> d : ℝ;  d1 : |d| ≤ tF i m o a b 10;  d2 : M a b = ∑ l ∈ range 10, tF i m o a b l * u ^ l + d * u ^ 10
  rw [tZ, if_pos ⟨e, f⟩, d2]
  --> ⊢ … - tF i m o a b 10 * ((x a ^ 2 + x b ^ 2) / 2) ≤ (∑ l ∈ range 10, tF i m o a b l * u ^ l + d * u ^ 10) * (x a * x b)
  replace d1 := abs_le.1 (show |d * u ^ 10| ≤ tF i m o a b 10 by
    rw [abs_mul, abs_of_nonneg (pow_nonneg u0 10)]; /-> ⊢ |d| * u ^ 10 ≤ tF i m o a b 10 -/ exact (mul_le_of_le_one_right (abs_nonneg _) (pow_le_one₀ u0 u1)).trans d1)
  --> d1 : -tF i m o a b 10 ≤ d * u ^ 10 ∧ d * u ^ 10 ≤ tF i m o a b 10
  linarith [mul_le_mul_of_nonneg_left d1.1 (sq_nonneg (x a + x b)), mul_le_mul_of_nonneg_left d1.2 (sq_nonneg (x a - x b))]
lemma psd_int {i m o ρ x} (h : i < nI) (hm : m < 6) (ho : o < 2) (hs : side i = m - 3) (ht : tail i = 0) (h0 : xa i ≤ ρ) (h1 : ρ ≤ xb i)
    (hx : Ac m o x) : ∃ C, (m < 5 → C ≤ rC ρ (side i)) ∧ 0 ≤ QF (dim m) (rE ρ C m o) x x := by
  obtain ⟨a0, a1, -⟩ := f_next i h
  --> a0 : 0 ≤ xa i;  a1 : xa i < xb i
  rw [← sub_pos] at a1
  --> a1 : 0 < xb i - xa i
  obtain ⟨u, u0, u1, e⟩ : ∃ u, 0 ≤ u ∧ u ≤ 1 ∧ ρ = xa i + (xb i - xa i) * u :=
    ⟨(ρ - xa i) / (xb i - xa i), div_nonneg (by linarith) a1.le, (div_le_one a1).2 (by linarith), by field_simp; /-> ⊢ ρ = xa i + (ρ - xa i) -/ ring⟩
  have b : Bas (u ^ ·) (ord i) := by
    rw [Numerics.ord, if_pos ht]
    --> ⊢ Bas (fun x => u ^ x) 10
    exact ⟨.inr ⟨rfl, u, rfl⟩, fun i _ j _ h => ⟨u ^ (i + j - 10), by rw [abs_of_nonneg (by positivity)]; /-> h✝ : i✝ < nI;  hs : side i✝ = m - 3;  ht : tail i✝ = 0;  h0 : xa i✝ ≤ ρ;  h1 : ρ ≤ xb i✝;  a0 : 0 ≤ xa i✝;  a1 : 0 < xb i✝ - xa i✝;  e : ρ = xa i✝ + (xb i✝ - xa i✝) * u;  x✝¹ : i ∈ range 11;  j : ℕ;  x✝ : j ∈ range 11;  h : 10 ≤ i + j  ⊢ u ^ (i + j - 10) ≤ 1 -/ exact pow_le_one₀ u0 u1,
      by rw [← pow_add, ← pow_add, Nat.sub_add_cancel h]⟩⟩
  have P (n) : AP (u ^ ·) (ρ ^ n) (pw i n) := by
    induction n with
    --> ⊢ AP (fun x => u ^ x) (ρ ^ 0) (pw i 0)
    | zero => rw [show pw i _ = _ from funext (pw.eq_1 i _)]; /-> ⊢ AP (fun x => u ^ x) (ρ ^ 0) fun x => if 0 = 0 then if x = 0 then 1 else 0 else if x < 10 then if x < ord i then ∑ u ∈ range (x + 1), pw i (0 - 1) u * xv i (x - u) else 0 else ∑ u ∈ range 11, ∑ v ∈ range 11, if ord i ≤ u + v then |pw i (0 - 1) u| * |xv i v| else 0 -/ exact AP.one (B := (u ^ ·)) (n := 0) (by omega)
    --> ih : AP (fun x => u ^ x) (ρ ^ n) (pw i n)  ⊢ AP (fun x => u ^ x) (ρ ^ (n + 1)) (pw i (n + 1))
    | succ n ih => rw [show pw i _ = _ from funext (pw.eq_1 i _)]; /-> ⊢ AP (fun x => u ^ x) (ρ ^ (n + 1)) fun x => if n + 1 = 0 then if x = 0 then 1 else 0 else if x < 10 then if x < ord i then ∑ u ∈ range (x + 1), pw i (n + 1 - 1) u * xv i (x - u) else 0 else ∑ u ∈ range 11, ∑ v ∈ range 11, if ord i ≤ u + v then |pw i (n + 1 - 1) u| * |xv i v| else 0 -/ exact ih.mul b (g := xv i) (y := ρ) ⟨0, by simp [xv, sum_range_succ, e]⟩
  have G {β : ℝ} (hβ : 0 < β) : AP (u ^ ·) (Real.exp (-β * ρ ^ 2)) (gs i β) := by
    have E1 {y} (h : 0 ≤ y) : AP (u ^ ·) (Real.exp (-(y * u))) (e1 y) := by
      refine .of_abs ((congrArg abs ?_).trans_le ((exp_tay 10 _ (mul_nonneg h u0)).trans_eq ?_)) (by simp [e1, sg]) (by positivity) <;>
        simp [sum_range_succ, e1, sg, abs_div, abs_of_nonneg h] <;> ring
    have E2 {y} (h : 0 ≤ y) : AP (u ^ ·) (Real.exp (-(y * u ^ 2))) (e2 y) := by
      refine .of_abs ((congrArg abs ?_).trans_le ((exp_tay 5 _ (mul_nonneg h (sq_nonneg u))).trans_eq ?_)) (by simp [e2, sg]) (by positivity) <;>
        simp [sum_range_succ, e2, sg, abs_div, abs_of_nonneg h] <;> ring
    refine ((E1 (y := 2 * β * xa i * (xb i - xa i)) (by positivity)).mul b (E2 (y := β * (xb i - xa i) ^ 2) (by positivity))).smul.cg ?_
    --> ⊢ rexp (-β * ρ ^ 2) = rexp (-β * xa i ^ 2) * (rexp (-(2 * β * xa i * (xb i - xa i) * u)) * rexp (-(β * (xb i - xa i) ^ 2 * u ^ 2)))
    simp only [← Real.exp_add, e]; congr 1; /-> ⊢ -β * (xa i + (xb i - xa i) * u) ^ 2 = -β * xa i ^ 2 + (-(2 * β * xa i * (xb i - xa i) * u) + -(β * (xb i - xa i) ^ 2 * u ^ 2)) -/ ring
  refine ⟨∑ k ∈ range (nC + 1), if (k < kmax i ∧ wz (side i) k ≠ 0) ∨ k = nC then wz (side i) k * Real.exp (-mz (side i) k * ρ ^ 2) else 0,
    fun _ => sum_le_sum fun k hk => ?_, psd_of h hm ho hs u0 u1 (fun a _ c _ => ?_) hx⟩
  --> x✝ : m < 5;  k : ℕ;  hk : k ∈ range (nC + 1)
  --> ⊢ (if k < kmax i ∧ wz (side i) k ≠ 0 ∨ k = nC then wz (side i) k * rexp (-mz (side i) k * ρ ^ 2) else 0) ≤ wz (side i) k * rexp (-mz (side i) k * ρ ^ 2)
  · rw [mem_range] at hk; split_ifs with H
    --> hk : k < nC + 1;  H : k < kmax i ∧ wz (side i) k ≠ 0 ∨ k = nC
    --> ⊢ wz (side i) k * rexp (-mz (side i) k * ρ ^ 2) ≤ wz (side i) k * rexp (-mz (side i) k * ρ ^ 2)
    · rfl
    --> hk : k < nC + 1;  H : ¬(k < kmax i ∧ wz (side i) k ≠ 0 ∨ k = nC)
    --> ⊢ 0 ≤ wz (side i) k * rexp (-mz (side i) k * ρ ^ 2)
    · exact mul_nonneg (f_wz _ (by omega) _ (by have := (not_or.1 H).2; omega)) (Real.exp_pos _).le
  --> a : ℕ;  x✝¹ : a < dim m;  c : ℕ;  x✝ : c < dim m
  --> ⊢ AP (fun x => u ^ x) (rE ρ (∑ k ∈ range (nC + 1), if k < kmax i ∧ wz (side i) k ≠ 0 ∨ k = nC then wz (side i) k * rexp (-mz (side i) k * ρ ^ 2) else 0) m o a c) (tF i m o a c)
  unfold tF; simp only [if_pos ht]
  --> ⊢ AP (fun x => u ^ x) … fun l => tE i m o a c l
  by_cases h5 : m = 5
  --> h5 : m = 5
  · subst h5
    --> hm : 5 < 6;  hs : side i = 5 - 3;  hx : Ac 5 o x;  x✝¹ : a < dim 5;  x✝ : c < dim 5
    --> ⊢ AP (fun x => u ^ x) (rE ρ … 5 o a c) fun l => tE i 5 o a c l
    refine .ite (by omega) fun _ => .ite (by omega) fun _ => .ite (by omega) fun _ => ?_
    --> x✝² : ¬5 < 2;  x✝¹ : ¬5 < 4;  x✝ : ¬5 = 4  ⊢ AP (fun x => u ^ x) (rO ρ a c) (tO i a c)
    unfold tO; simp only [hs, if_true]
    --> ⊢ AP (fun x => u ^ x) (rO ρ a c) fun l => ∑ h ∈ range 10, sg l (Oc a c h) * ∑ m ∈ range (3 - hi h - hj h + 1), sg l (↑((3 - hi h - hj h).choose m) * par 0 ^ (hi h + m)) * pw i (he a c h - 4 + 2 * kp * m) l
    exact .sum fun _ _ => .smul <| .sum fun _ _ => (P _).smul
  --> h5 : ¬m = 5
  refine ap_E o a c (by omega) hs b (fun s _ k hk => ?_) ?_
  --> s : ℕ;  x✝ : s < 10;  k : ℕ;  hk : k < nA  ⊢ AP (fun x => u ^ x) (atm (side i) s k ρ) (bt i s k)
  · unfold bt; simp only [if_pos ht]
    --> ⊢ AP (fun x => u ^ x) (atm (side i) s k ρ) fun l => if l < 10 then if l < ord i then ∑ u ∈ range (l + 1), pw i (s + 2 * jj k) u * gt i k (l - u) else 0 else ∑ u ∈ range 11, ∑ v ∈ range 11, if ord i ≤ u + v then |pw i (s + 2 * jj k) u| * |gt i k v| else 0
    exact (P (s + 2 * jj k)).mul b (G (β := bs (side i) k) (by have := be_pos hk; unfold bs; /-> this : 0 < be k  ⊢ 0 < if side i = 0 then be k else 1 / (4 * be k) -/ positivity))
  --> ⊢ AP (fun x => u ^ x) … (tC i)
  · unfold tC; simp only [if_pos ht]
    --> ⊢ AP (fun x => u ^ x) … fun l => ∑ k ∈ range (nC + 1), if k < kmax i ∧ wz (side i) k ≠ 0 ∨ k = nC then sg l (wz (side i) k) * gs i (mz (side i) k) l else 0
    exact .sum fun k hk => (G (by have := cm_pos hk; unfold mz; positivity)).smul.opt
lemma tail_le {u R a b : ℝ} {n : ℕ} (h : 1 ≤ u) (g : n ≤ 2 * (b - a) * R ^ 2) :
    u ^ n * Real.exp (-b * R ^ 2 * (u ^ 2 - 1)) ≤ Real.exp (-a * R ^ 2 * (u ^ 2 - 1)) := by
  have : u ≤ Real.exp ((u ^ 2 - 1) / 2) := by nlinarith only [Real.add_one_le_exp ((u ^ 2 - 1) / 2), sq_nonneg (u - 1)]
  grw [pow_le_pow_left₀ (by linarith) this n]
  --> ⊢ rexp ((u ^ 2 - 1) / 2) ^ n * rexp (-b * R ^ 2 * (u ^ 2 - 1)) ≤ rexp (-a * R ^ 2 * (u ^ 2 - 1))
  rw [← Real.exp_nat_mul, ← Real.exp_add, Real.exp_le_exp]
  --> ⊢ ↑n * ((u ^ 2 - 1) / 2) + -b * R ^ 2 * (u ^ 2 - 1) ≤ -a * R ^ 2 * (u ^ 2 - 1)
  linarith [mul_le_mul_of_nonneg_left g (by nlinarith only [h] : 0 ≤ u ^ 2 - 1)]
lemma psd_tail {i m o ρ x} (h : i < nI) (hm : m < 6) (ho : o < 2) (hs : side i = m - 3) (ht : ¬tail i = 0) (h0 : xa i ≤ ρ)
    (hx : Ac m o x) : ∃ C, (m < 5 → C ≤ rC ρ (side i)) ∧ 0 ≤ QF (dim m) (rE ρ C m o) x x := by
  obtain ⟨s2, a0, a1, a2, a3⟩ := (f_tail i h).resolve_left ht
  --> s2 : side i < 2;  a0 : 0 < xa i;  a1 : 20 ≤ 2 * b0 i * xa i ^ 2
  --> a2 : ∀ k < nA, k = wide (side i) ∨ ↑(10 + 2 * jj k) ≤ 2 * (bs (side i) k - b0 i) * xa i ^ 2
  --> a3 : if side i = 0 then 0 ≤ wz (side i) nC ∧ 2 ≤ 2 * (b0 i - mz (side i) nC) * xa i ^ 2 else b0 i ≤ mz (side i) nC
  obtain ⟨u, u1, rfl⟩ : ∃ u, 1 ≤ u ∧ ρ = xa i * u := ⟨ρ / xa i, (one_le_div a0).2 h0, by field_simp⟩
  --> ⊢ ∃ C, (m < 5 → C ≤ rC (xa i * u) (side i)) ∧ 0 ≤ QF (dim m) (rE (xa i * u) C m o) x x
  have E (β : ℝ) : Real.exp (-β * (xa i * u) ^ 2) = Real.exp (-β * xa i ^ 2) * Real.exp (-β * xa i ^ 2 * (u ^ 2 - 1)) := by
    rw [← Real.exp_add]; congr 1; /-> ⊢ -β * (xa i * u) ^ 2 = -β * xa i ^ 2 + -β * xa i ^ 2 * (u ^ 2 - 1) -/ ring
  let w := Real.exp (-b0 i * xa i ^ 2 * (u ^ 2 - 1))
  have w0 : 0 < w := Real.exp_pos _
  let B (l : ℕ) := u ^ (l % 10) * w
  have B0 : B 10 = w := by simp [B]
  have b : Bas B (ord i) := by
    refine ⟨.inl (if_neg ht), fun k _ l _ _ => ⟨u ^ (k % 10 + l % 10) * w, ?_, by simp [B]; /-> k : ℕ;  x✝² : k ∈ range 11;  l : ℕ;  x✝¹ : l ∈ range 11;  x✝ : ord i ≤ k + l  ⊢ u ^ (k % 10) * w * (u ^ (l % 10) * w) = u ^ (k % 10 + l % 10) * w * w -/ ring⟩⟩
    --> k : ℕ;  x✝² : k ∈ range 11;  l : ℕ;  x✝¹ : l ∈ range 11;  x✝ : ord i ≤ k + l
    --> ⊢ |u ^ (k % 10 + l % 10) * w| ≤ 1
    rw [abs_of_nonneg (by positivity)]
    --> ⊢ u ^ (k % 10 + l % 10) * w ≤ 1
    grw [pow_le_pow_right₀ u1 (by omega : k % 10 + l % 10 ≤ 20)]
    --> ⊢ u ^ 20 * w ≤ 1
    exact (tail_le (a := 0) u1 (by simpa using a1)).trans (by simp)
  obtain ⟨C, C1, C2⟩ : ∃ C, C ≤ wz (side i) nC * Real.exp (-mz (side i) nC * (xa i * u) ^ 2) ∧ AP B C (tC i) := by
    unfold tC; simp only [if_neg ht]; rw [E, ← mul_assoc]
    --> ⊢ ∃ C ≤ wz (side i) nC * rexp (-mz (side i) nC * xa i ^ 2) * rexp (-mz (side i) nC * xa i ^ 2 * (u ^ 2 - 1)), AP B C fun l => sg l (wz (side i) nC * rexp (-mz (side i) nC * xa i ^ 2)) * if l = if side i = 0 then 2 else 10 then 1 else 0
    by_cases z : side i = 0
    --> z : side i = 0
    · simp only [if_pos z] at a3 ⊢
      --> a3 : 0 ≤ wz (side i) nC ∧ 2 ≤ 2 * (b0 i - mz (side i) nC) * xa i ^ 2
      --> ⊢ ∃ C ≤ …, AP B C fun l => … * if l = 2 then 1 else 0
      exact ⟨_, mul_le_mul_of_nonneg_left (tail_le (n := 2) u1 a3.2) (mul_nonneg a3.1 (Real.exp_pos _).le), (AP.one (B := B) (n := 2) (by omega)).smul⟩
    --> z : ¬side i = 0
    · simp only [if_neg z] at a3 ⊢
      --> a3 : b0 i ≤ mz (side i) nC  ⊢ ∃ C ≤ …, AP B C fun l => … * if l = 10 then 1 else 0
      refine ⟨_, le_rfl, (AP.err (B0 ▸ w0) (Real.exp_pos _).le ?_).smul⟩
      --> ⊢ rexp (-mz (side i) nC * xa i ^ 2 * (u ^ 2 - 1)) ≤ B 10
      have : 0 ≤ u ^ 2 - 1 := by nlinarith only [u1]
      simp only [B0, w]; /-> ⊢ rexp (-mz (side i) nC * xa i ^ 2 * (u ^ 2 - 1)) ≤ rexp (-b0 i * xa i ^ 2 * (u ^ 2 - 1)) -/ gcongr
  refine ⟨C, fun _ => C1.trans ?_, ?_⟩
  --> x✝ : m < 5  ⊢ wz (side i) nC * rexp (-mz (side i) nC * (xa i * u) ^ 2) ≤ rC (xa i * u) (side i)
  · rw [rC, sum_range_succ]
    --> ⊢ … ≤ ∑ x ∈ range nC, wz (side i) x * rexp (-mz (side i) x * (xa i * u) ^ 2) + wz (side i) nC * rexp (-mz (side i) nC * (xa i * u) ^ 2)
    exact le_add_of_nonneg_left (sum_nonneg fun k hk => mul_nonneg (f_wz _ s2 _ (mem_range.1 hk)) (Real.exp_pos _).le)
  --> ⊢ 0 ≤ QF (dim m) (rE (xa i * u) C m o) x x
  have A (a c) := ap_E (ρ := xa i * u) o a c (by omega) hs b (fun s h10 k hk => by
    --> a c s : ℕ;  h10 : s < 10;  k : ℕ;  hk : k < nA  ⊢ AP B (atm (side i) s k (xa i * u)) (bt i s k)
    unfold bt atm; simp only [if_neg ht]; rw [E, mul_pow, mul_mul_mul_comm]
    --> ⊢ AP B (xa i ^ (s + 2 * jj k) * rexp (-bs (side i) k * xa i ^ 2) * (u ^ (s + 2 * jj k) * rexp (-bs (side i) k * xa i ^ 2 * (u ^ 2 - 1)))) fun l => sg l (xa i ^ (s + 2 * jj k) * rexp (-bs (side i) k * xa i ^ 2)) * if l = if k = wide (side i) then s + 2 * jj k else 10 then 1 else 0
    refine .smul ?_
    --> ⊢ AP B … fun l => …
    by_cases z : k = wide (side i)
    --> z : k = wide (side i)
    · simp only [z, if_true, f_wide _ s2]
      --> ⊢ AP B (u ^ (s + 2 * 0) * rexp (-bs (side i) (wide (side i)) * xa i ^ 2 * (u ^ 2 - 1))) fun l => if l = s + 2 * 0 then 1 else 0
      exact (AP.one h10).cg (by simp [B, Nat.mod_eq_of_lt h10, w, b0])
    --> z : ¬k = wide (side i)
    · simp only [if_neg z]
      --> ⊢ AP B (u ^ (s + 2 * jj k) * rexp (-bs (side i) k * xa i ^ 2 * (u ^ 2 - 1))) fun l => if l = 10 then 1 else 0
      exact .err (B0 ▸ w0) (by positivity) ((tail_le u1 ((Nat.cast_le.2 (by omega)).trans ((a2 k hk).resolve_left z))).trans B0.ge)) C2
  --> A : ∀ (a c : ℕ), AP B (rE (xa i * u) C m o a c) (tE i m o a c)
  have := psd_of (M := fun a b => 1 / 1000000000000 ^ (dg i a + dg i b) * (rE (xa i * u) C m o a b / (u ^ (dg i a + dg i b) * w)))
    (x := fun a => 1000000000000 ^ dg i a * u ^ dg i a * x a) h hm ho hs zero_le_one le_rfl (fun a ha c hc => ?_) (fun a h g => by simp [hx a h g])
  --> this : 0 ≤ QF (dim m) (fun a b => 1 / 1000000000000 ^ (dg i a + dg i b) * (rE (xa i * u) C m o a b / (u ^ (dg i a + dg i b) * w))) (fun a => 1000000000000 ^ dg i a * u ^ dg i a * x a) fun a => 1000000000000 ^ dg i a * u ^ dg i a * x a
  · refine (mul_nonneg w0.le this).trans_eq ?_
    --> ⊢ (w * QF (dim m) (fun a b => 1 / 1000000000000 ^ (dg i a + dg i b) * (rE (xa i * u) C m o a b / (u ^ (dg i a + dg i b) * w))) (fun a => 1000000000000 ^ dg i a * u ^ dg i a * x a) fun a => 1000000000000 ^ dg i a * u ^ dg i a * x a) = …
    simp only [QF, mul_sum, pow_add]; refine sum_congr rfl fun _ _ => sum_congr rfl fun _ _ => ?_
    --> x✝² : x✝³ ∈ range (dim m);  x✝ : x✝¹ ∈ range (dim m)
    --> ⊢ w * (1 / (1000000000000 ^ dg i x✝³ * 1000000000000 ^ dg i x✝¹) * (rE (xa i * u) C m o x✝³ x✝¹ / (u ^ dg i x✝³ * u ^ dg i x✝¹ * w)) * (1000000000000 ^ dg i x✝³ * u ^ dg i x✝³ * x x✝³ * (1000000000000 ^ dg i x✝¹ * u ^ dg i x✝¹ * x x✝¹))) = rE (xa i * u) C m o x✝³ x✝¹ * (x x✝³ * x x✝¹)
    field_simp
  --> a : ℕ;  ha : a < dim m;  c : ℕ;  hc : c < dim m
  --> ⊢ AP (fun x => 1 ^ x) (1 / 1000000000000 ^ (dg i a + dg i c) * (rE (xa i * u) C m o a c / (u ^ (dg i a + dg i c) * w))) (tF i m o a c)
  unfold tF; simp only [if_neg ht]; refine .smul ?_
  --> ⊢ AP (fun x => 1 ^ x) … fun l => if l = 0 then tE i m o a c (dg i a + dg i c) else if l = 10 then ∑ u ∈ range 11, if u = dg i a + dg i c then 0 else |tE i m o a c u| else 0
  have Z := ((f_deg i h m hm o ho).resolve_left ht).resolve_left (not_not.2 hs) a ha c hc
  --> Z : ∀ l < 10, l ≤ dg i a + dg i c ∨ tE i m o a c l = 0
  have d2 : dg i a + dg i c < 10 := by unfold dg; /-> ⊢ ((if a = 0 ∧ side i = 0 then 1 else 0) + if c = 0 ∧ side i = 0 then 1 else 0) < 10 -/ split_ifs <;> omega
  obtain ⟨e, e1, e2⟩ := A a c
  --> e : ℝ;  e1 : |e| ≤ tE i m o a c 10
  --> e2 : rE (xa i * u) C m o a c = ∑ l ∈ range 10, tE i m o a c l * B l + e * B 10
  rw [e2]; clear e2; generalize dg i a + dg i c = d at Z d2 ⊢; generalize tE i m o a c = f at Z e1 ⊢
  --> d : ℕ;  d2 : d < 10;  f : ℕ → ℝ;  Z : ∀ l < 10, l ≤ d ∨ f l = 0;  e1 : |e| ≤ f 10
  --> ⊢ AP (fun x => 1 ^ x) ((∑ l ∈ range 10, f l * B l + e * B 10) / (u ^ d * w)) fun l => if l = 0 then f d else if l = 10 then ∑ u ∈ range 11, if u = d then 0 else |f u| else 0
  refine .of_abs ?_ (by norm_num; positivity) (by simp)
  --> ⊢ |… / (u ^ d * w) - ∑ l ∈ range 10, (if l = 0 then f d else …) * 1 ^ l| ≤ (if 10 = 0 then f d else if 10 = 10 then ∑ u ∈ range 11, if u = d then 0 else |f u| else 0) * 1 ^ 10
  rw [sum_eq_single_of_mem (f := fun l => ite _ _ _ * _) 0 (by simp) fun l h g => by simp [g, (mem_range.1 h).ne]]
  --> ⊢ |… - (if 0 = 0 then f d else if 0 = 10 then … else 0) * 1 ^ 0| ≤ …
  norm_num
  --> ⊢ |(∑ l ∈ range 10, f l * B l + e * B 10) / (u ^ d * w) - f d| ≤ ∑ u ∈ range 11, if u = d then 0 else |f u|
  have p : 0 < u ^ d * w := by positivity
  rw [div_sub' p.ne', abs_div, abs_of_pos p, div_le_iff₀ p, sum_range_succ _ 10, add_mul, if_neg d2.ne', add_sub_right_comm]
  --> ⊢ |∑ l ∈ range 10, f l * B l - u ^ d * w * f d + e * B 10| ≤ (∑ x ∈ range 10, if x = d then 0 else |f x|) * (u ^ d * w) + |f 10| * (u ^ d * w)
  refine (abs_add_le _ _).trans (add_le_add ?_ ?_)
  --> ⊢ |∑ l ∈ range 10, f l * B l - u ^ d * w * f d| ≤ (∑ x ∈ range 10, if x = d then 0 else |f x|) * (u ^ d * w)
  · rw [show u ^ d * w * f d = ∑ l ∈ range 10, if l = d then f l * B l else 0 by simp [d2, B, Nat.mod_eq_of_lt d2]; /-> ⊢ u ^ d * w * f d = f d * (u ^ d * w) -/ ring,
      ← sum_sub_distrib, sum_mul]
    --> ⊢ |∑ x ∈ range 10, (f x * B x - if x = d then f x * B x else 0)| ≤ ∑ i ∈ range 10, (if i = d then 0 else |f i|) * (u ^ d * w)
    refine (abs_sum_le_sum_abs _ _).trans (sum_le_sum fun l hl => ?_)
    --> l : ℕ;  hl : l ∈ range 10
    --> ⊢ |f l * B l - if l = d then f l * B l else 0| ≤ (if l = d then 0 else |f l|) * (u ^ d * w)
    split_ifs
    --> h✝ : l = d  ⊢ |f l * B l - f l * B l| ≤ 0 * (u ^ d * w)
    · simp
    --> h✝ : ¬l = d  ⊢ |f l * B l - 0| ≤ |f l| * (u ^ d * w)
    rcases Z l (mem_range.1 hl) with z | z
    --> z : l ≤ d
    · rw [sub_zero, abs_mul, abs_of_pos (by positivity : 0 < B l)]; simp only [B]; gcongr; /-> ⊢ l % 10 ≤ d -/ omega
    --> z : f l = 0
    · simp [z]
  --> ⊢ |e * B 10| ≤ |f 10| * (u ^ d * w)
  · rw [B0, abs_mul, abs_of_pos w0]
    --> ⊢ |e| * w ≤ |f 10| * (u ^ d * w)
    exact mul_le_mul (e1.trans (le_abs_self _)) (le_mul_of_one_le_left w0.le (one_le_pow₀ u1)) w0.le (abs_nonneg _)
lemma nD6 : 6 ≤ nD := f_sizes.2.1
lemma psd_all (m : ℕ) {o ρ x} (hm : m < 6) (ho : o < 2) (h0 : 0 ≤ ρ) (h1 : m = 5 → ρ ≤ 1) (hx : Ac m o x) :
    0 ≤ QF (dim m) (rE ρ (rC ρ (m - 3)) m o) x x := by
  have H (n) : ∀ i, i < nI → nI ≤ i + n → side i = m - 3 → xa i ≤ ρ → ∃ C, (m < 5 → C ≤ rC ρ (m - 3)) ∧ 0 ≤ QF (dim m) (rE ρ C m o) x x := by
    induction n with
    --> ⊢ ∀ i < nI, nI ≤ i + 0 → …
    | zero => intros; /-> a✝³ : i✝ < nI;  a✝² : nI ≤ i✝ + 0;  a✝¹ : side i✝ = m - 3;  a✝ : xa i✝ ≤ ρ -/ omega
    | succ n ih =>
      --> ih : ∀ i < nI, nI ≤ i + n → side i = m - 3 → xa i ≤ ρ → ∃ C, (m < 5 → C ≤ rC ρ (m - 3)) ∧ 0 ≤ QF (dim m) (rE ρ C m o) x x
      --> ⊢ ∀ i < nI, nI ≤ i + (n + 1) → …
      intro i h g hs a
      --> i : ℕ;  h : i < nI;  g : nI ≤ i + (n + 1);  hs : side i = m - 3;  a : xa i ≤ ρ
      by_cases ht : tail i = 0
      swap; /-> ht : ¬tail i = 0 -/ exact hs ▸ psd_tail h hm ho hs ht a hx
      --> ht : tail i = 0
      by_cases b : ρ ≤ xb i
      --> b : ρ ≤ xb i
      · exact hs ▸ psd_int h hm ho hs ht a b hx
      --> b : ¬ρ ≤ xb i
      rcases (f_next i h).2.2 with c | ⟨c, d⟩ | ⟨c, d, e⟩
      --> c : tail i ≠ 0
      · omega
      --> c : side i = 2;  d : 1 ≤ xb i
      · exact (b ((h1 (by omega)).trans d)).elim
      --> c : i + 1 < nI;  d : side (i + 1) = side i;  e : xa (i + 1) = xb i
      · exact ih _ c (by omega) (by omega) (by linarith)
  obtain ⟨a, b, c⟩ := f_start (m - 3) (by omega)
  --> a : start (m - 3) < nI;  b : side (start (m - 3)) = m - 3;  c : xa (start (m - 3)) = 0
  obtain ⟨C, C1, C2⟩ := H nI _ a (by omega) b (c.trans_le h0)
  --> C : ℝ;  C1 : m < 5 → C ≤ rC ρ (m - 3);  C2 : 0 ≤ QF (dim m) (rE ρ C m o) x x
  refine C2.trans (sum_le_sum fun a _ => sum_le_sum fun b _ => ?_)
  --> a : ℕ;  x✝¹ : a ∈ range (dim m);  b : ℕ;  x✝ : b ∈ range (dim m)
  --> ⊢ rE ρ C m o a b * (x a * x b) ≤ rE ρ (rC ρ (m - 3)) m o a b * (x a * x b)
  by_cases h5 : m = 5
  --> h5 : m = 5
  · simp [rE, h5]
  --> h5 : ¬m = 5
  replace C1 := C1 (by omega)
  --> C1 : C ≤ rC ρ (m - 3)
  by_cases e : a = b
  --> e : a = b
  · subst e; refine mul_le_mul_of_nonneg_right ?_ (mul_self_nonneg _)
    --> b : side (start (m - 3)) = m - 3  ⊢ rE ρ C m o a a ≤ rE ρ (rC ρ (m - 3)) m o a a
    unfold rE rU; split_ifs <;> linarith
  --> e : ¬a = b
  · have this (n) : ¬(a = n ∧ b = n) := by omega
    simp only [rE, rU, this, if_false, le_rfl]
end W
end

/-! ## Marks of an electron and their identities -/
noncomputable section
namespace W
open MeasureTheory Finset ComplexConjugate Filter Topology
open Complex (I)
open scoped Real
set_option maxHeartbeats 1000000
open Numerics
variable [FF]
def ph (r : ℂ) : ℂ := Complex.exp (r.arg * I)
lemma ph_ne (r) : ph r ≠ 0 := Complex.exp_ne_zero _
lemma ph_cj (r) : conj (ph r) = (ph r)⁻¹ := (Complex.inv_eq_conj (by simp [ph])).symm
lemma ph_eq (r : ℂ) : ‖r‖ * ph r = r := Complex.norm_mul_exp_arg_mul_I r
lemma ph_neg {x y : ℂ} (h : x - y ≠ 0) : ph (y - x) = -ph (x - y) := by
  apply mul_left_cancel₀ (a := (‖x - y‖ : ℂ)) (by simpa using h)
  --> ⊢ ↑‖x - y‖ * ph (y - x) = ↑‖x - y‖ * -ph (x - y)
  rw [mul_neg, ph_eq, norm_sub_rev, ph_eq]; /-> ⊢ y - x = -(x - y) -/ ring
lemma mo_pol (β a b r) : mo β a b r = (‖r‖ ^ (a + b) * Real.exp (-β * ‖r‖ ^ 2) : ℝ) * ph r ^ a / ph r ^ b := by
  have h := ph_eq r; have c := ph_cj r
  --> h : ↑‖r‖ * ph r = r;  c : (starRingEnd ℂ) (ph r) = (ph r)⁻¹
  unfold mo ga; generalize ‖r‖ = ρ at *; generalize ph r = u at *
  --> ρ : ℝ;  u : ℂ;  c : (starRingEnd ℂ) u = u⁻¹;  h : ↑ρ * u = r
  --> ⊢ r ^ a * (starRingEnd ℂ) r ^ b * ↑(rexp (-β * ρ ^ 2)) = ↑(ρ ^ (a + b) * rexp (-β * ρ ^ 2)) * u ^ a / u ^ b
  subst h; simp [c]; /-> ⊢ (↑ρ * u) ^ a * (↑ρ * u⁻¹) ^ b * Complex.exp (-(↑β * ↑ρ ^ 2)) = ↑ρ ^ (a + b) * Complex.exp (-(↑β * ↑ρ ^ 2)) * u ^ a / u ^ b -/ ring
def Fc (z : ℕ) (c : ℕ → ℝ) (s : ℕ) (r : ℂ) : ℂ := ∑ k ∈ range nA, c k * mo (bs z k) (s + jj k) (jj k) r
lemma Fc_pol (z c s r) : Fc z c s r = V z c s ‖r‖ * ph r ^ s := by
  have := ph_ne r
  --> this : ph r ≠ 0
  simp only [Fc, V, atm, mo_pol]; push_cast; rw [sum_mul]; refine sum_congr rfl fun k _ => ?_
  --> k : ℕ;  x✝ : k ∈ range nA
  --> ⊢ ↑(c k) * (↑‖r‖ ^ (s + jj k + jj k) * Complex.exp (-↑(bs z k) * ↑‖r‖ ^ 2) * ph r ^ (s + jj k) / ph r ^ jj k) = ↑(c k) * (↑‖r‖ ^ (s + 2 * jj k) * Complex.exp (-↑(bs z k) * ↑‖r‖ ^ 2)) * ph r ^ s
  field_simp; /-> ⊢ ↑(c k) * ↑‖r‖ ^ (s + jj k + jj k) * ph r ^ (s + jj k) = ↑(c k) * ph r ^ jj k * ↑‖r‖ ^ (s + 2 * jj k) * ph r ^ s -/ ring
lemma sum_shift {n : ℕ} {f g : ℕ → ℝ} (h0 : f 0 = 0) (h : ∀ k, k + 1 < n → f (k + 1) = g k) (h1 : ∀ k, k + 1 = n → g k = 0) :
    ∑ k ∈ range n, f k = ∑ k ∈ range n, g k := by
  cases n with
  --> h : ∀ (k : ℕ), k + 1 < 0 → f (k + 1) = g k;  h1 : ∀ (k : ℕ), k + 1 = 0 → g k = 0
  --> ⊢ ∑ k ∈ range 0, f k = ∑ k ∈ range 0, g k
  | zero => rfl
  --> h : ∀ (k : ℕ), k + 1 < n + 1 → f (k + 1) = g k;  h1 : ∀ (k : ℕ), k + 1 = n + 1 → g k = 0
  --> ⊢ ∑ k ∈ range (n + 1), f k = ∑ k ∈ range (n + 1), g k
  | succ n => rw [sum_range_succ', sum_range_succ, h0, h1 n rfl, sum_congr rfl fun k hk => h k (by simpa using hk)]
lemma nLA : nL ≤ nA := f_sizes.1
lemma V_dF (a b s : ℕ) (ρ : ℝ) : V 0 (dF a b) (s + 1) ρ = ∑ k ∈ range nA, Fn a b k *
    (2 * jj k * (ρ ^ (s + 2 * jj k - 1) * Real.exp (-bs 0 k * ρ ^ 2)) - 2 * bs 0 k * atm 0 (s + 1) k ρ) := by
  have L := nLA
  --> L : nL ≤ nA
  simp only [mul_sub (Fn _ _ _), sum_sub_distrib]
  --> ⊢ V 0 (dF a b) (s + 1) ρ = ∑ x ∈ range nA, Fn a b x * (2 * ↑(jj x) * (ρ ^ (s + 2 * jj x - 1) * rexp (-bs 0 x * ρ ^ 2))) - ∑ x ∈ range nA, Fn a b x * (2 * bs 0 x * atm 0 (s + 1) x ρ)
  rw [sum_shift (g := fun k => 2 * (if k + 1 < nL then (k + 1) * Fn a b (k + 1) else 0) * atm 0 (s + 1) k ρ) (by simp [jj]), ← sum_sub_distrib]
  --> ⊢ V 0 (dF a b) (s + 1) ρ = ∑ x ∈ range nA, ((2 * if x + 1 < nL then (↑x + 1) * Fn a b (x + 1) else 0) * atm 0 (s + 1) x ρ - …)
  · exact sum_congr rfl fun k _ => by simp only [dF, bs, if_true]; /-> k : ℕ;  x✝ : k ∈ range nA  ⊢ 2 * ((if k + 1 < nL then (↑k + 1) * Fn a b (k + 1) else 0) - be k * Fn a b k) * atm 0 (s + 1) k ρ = (2 * if k + 1 < nL then (↑k + 1) * Fn a b (k + 1) else 0) * atm 0 (s + 1) k ρ - Fn a b k * (2 * be k * atm 0 (s + 1) k ρ) -/ ring
  --> ⊢ ∀ (k : ℕ), k + 1 < nA → Fn a b (k + 1) * (2 * ↑(jj (k + 1)) * (ρ ^ (s + 2 * jj (k + 1) - 1) * rexp (-bs 0 (k + 1) * ρ ^ 2))) = (2 * if k + 1 < nL then (↑k + 1) * Fn a b (k + 1) else 0) * atm 0 (s + 1) k ρ
  · intro k _; by_cases h : k + 1 < nL
    --> k : ℕ;  a✝ : k + 1 < nA;  h : k + 1 < nL
    · have : k < nL := by omega
      simp [atm, jj, bs, be, h, this, show s + 2 * (k + 1) - 1 = s + 1 + 2 * k by omega]; /-> ⊢ Fn a b (k + 1) * (2 * (↑k + 1) * (ρ ^ (s + 1 + 2 * k) * rexp (-(bed 0 * ρ ^ 2)))) = 2 * ((↑k + 1) * Fn a b (k + 1)) * (ρ ^ (s + 1 + 2 * k) * rexp (-(bed 0 * ρ ^ 2))) -/ ring
    --> k : ℕ;  a✝ : k + 1 < nA;  h : ¬k + 1 < nL
    · simp [jj, h]
  --> ⊢ ∀ (k : ℕ), k + 1 = nA → (2 * if k + 1 < nL then (↑k + 1) * Fn a b (k + 1) else 0) * atm 0 (s + 1) k ρ = 0
  · intro k h; rw [if_neg (by omega)]; /-> k : ℕ;  h : k + 1 = nA  ⊢ 2 * 0 * atm 0 (s + 1) k ρ = 0 -/ simp
lemma Fc_HD (a b) : HD id (Fc 0 (Fn a b) (fs a b)) (fun r => rD ‖r‖ a b 1 * ph r ^ fs a b / ph r)
    (fun r => rD ‖r‖ a b 0 * ph r ^ fs a b * ph r) := by
  unfold rD; generalize fs a b = s
  --> s : ℕ
  --> ⊢ HD id (Fc 0 (Fn a b) s) (fun r => ↑(V 0 (dF a b) (s + 1) ‖r‖ + 2 * ↑1 * ↑s * V 0 (Fn a b) (s - 1) ‖r‖) * ph r ^ s / ph r) fun r => ↑(V 0 (dF a b) (s + 1) ‖r‖ + 2 * ↑0 * ↑s * V 0 (Fn a b) (s - 1) ‖r‖) * ph r ^ s * ph r
  refine (HD.sum (range nA) fun k _ => (HD.const (Fn a b k)).mul (mo_HD (bs 0 k) (s + jj k) (jj k))).cg (fun _ => rfl) ?_ ?_ <;> intro r <;>
    have := ph_ne r <;> rw [V_dF, V, mul_sum, ← sum_add_distrib] <;> simp only [Complex.ofReal_sum, sum_mul, sum_div] <;>
    refine sum_congr rfl fun k _ => ?_ <;> simp only [mo_pol, atm] <;> generalize Real.exp _ = e <;> generalize jj k = j
  --> r : ℂ;  this : ph r ≠ 0;  k : ℕ;  x✝ : k ∈ range nA;  e : ℝ;  j : ℕ
  --> ⊢ ↑(Fn a b k * (2 * ↑j * (‖r‖ ^ (s + 2 * j - 1) * e) - 2 * bs 0 k * (‖r‖ ^ (s + 1 + 2 * j) * e)) + 2 * ↑1 * ↑s * (Fn a b k * (‖r‖ ^ (s - 1 + 2 * j) * e))) * ph r ^ s / ph r = 0 * (↑(‖r‖ ^ (s + j + j) * e) * ph r ^ (s + j) / ph r ^ j) + ↑(Fn a b k) * (2 * ↑(s + j) * (↑(‖r‖ ^ (s + j - 1 + j) * e) * ph r ^ (s + j - 1) / ph r ^ j) - 2 * ↑(bs 0 k) * (↑(‖r‖ ^ (s + j + (j + 1)) * e) * ph r ^ (s + j) / ph r ^ (j + 1)))
  · rcases j with _ | j
    --> ⊢ ↑(Fn a b k * (2 * ↑0 * (‖r‖ ^ (s + 2 * 0 - 1) * e) - 2 * bs 0 k * (‖r‖ ^ (s + 1 + 2 * 0) * e)) + 2 * ↑1 * ↑s * (Fn a b k * (‖r‖ ^ (s - 1 + 2 * 0) * e))) * ph r ^ s / ph r = 0 * (↑(‖r‖ ^ (s + 0 + 0) * e) * ph r ^ (s + 0) / ph r ^ 0) + ↑(Fn a b k) * (2 * ↑(s + 0) * (↑(‖r‖ ^ (s + 0 - 1 + 0) * e) * ph r ^ (s + 0 - 1) / ph r ^ 0) - 2 * ↑(bs 0 k) * (↑(‖r‖ ^ (s + 0 + (0 + 1)) * e) * ph r ^ (s + 0) / ph r ^ (0 + 1)))
    · rcases s with _ | s <;> simp <;> field_simp <;> ring
    · rcases s with _ | s <;> simp [mul_add 2 j, ← add_assoc] <;> field_simp <;> ring
  --> r : ℂ;  this : ph r ≠ 0;  k : ℕ;  x✝ : k ∈ range nA;  e : ℝ;  j : ℕ
  --> ⊢ ↑(Fn a b k * (2 * ↑j * (‖r‖ ^ (s + 2 * j - 1) * e) - 2 * bs 0 k * (‖r‖ ^ (s + 1 + 2 * j) * e)) + 2 * ↑0 * ↑s * (Fn a b k * (‖r‖ ^ (s - 1 + 2 * j) * e))) * ph r ^ s * ph r = 0 * (↑(‖r‖ ^ (s + j + j) * e) * ph r ^ (s + j) / ph r ^ j) + ↑(Fn a b k) * (2 * ↑j * (↑(‖r‖ ^ (s + j + (j - 1)) * e) * ph r ^ (s + j) / ph r ^ (j - 1)) - 2 * ↑(bs 0 k) * (↑(‖r‖ ^ (s + j + 1 + j) * e) * ph r ^ (s + j + 1) / ph r ^ j))
  · rcases j with _ | j <;> simp [Nat.mul_add, ← add_assoc] <;> field_simp <;> ring
lemma V_zero {z c s ρ} (h : ∀ k < nA, c k = 0) : V z c s ρ = 0 := sum_eq_zero fun k hk => by simp [h k (mem_range.1 hk)]
lemma F_zero {a b} (h : ∀ k < nA, Fn a b k = 0) : (∀ ρ, rV ρ a b = 0) ∧ ∀ ρ d, rD ρ a b d = 0 := by
  refine ⟨fun _ => V_zero h, fun ρ d => ?_⟩
  --> ρ : ℝ;  d : ℕ
  rw [rD, V_zero h, V_zero fun k hk => ?_]; /-> ⊢ 0 + 2 * ↑d * ↑(fs a b) * 0 = 0 -/ simp
  --> k : ℕ;  hk : k < nA  ⊢ dF a b k = 0
  rw [dF, h k hk]; split_ifs with g
  --> g : k + 1 < nL  ⊢ 2 * ((↑k + 1) * Fn a b (k + 1) - be k * 0) = 0
  · simp [h _ (g.trans_le nLA)]
  --> g : ¬k + 1 < nL  ⊢ 2 * (0 - be k * 0) = 0
  · simp
@[simp] lemma sps : sp 0 = 0 ∧ sp 1 = 0 ∧ sp 2 = 0 ∧ sp 3 = 1 ∧ sp 4 = 1 ∧ sp 5 = 1 ∧ sp nD = 0 := f_sp
@[simp] lemma fs4 (a) : fs a 4 = sp a := rfl
variable {ι : Type} [Fintype ι] [DecidableEq ι] {ψ : (ι → ℂ) → ℂ}
section
variable (x : ι → ℂ) (i j : ι)
def raw (a : ℕ) : ℂ := (if a = 0 then 1 else 0) + ∑ j ∈ univ.erase i, Fc 0 (Fn a 4) (sp a) (x i - x j)
def nn : ℝ := ∑ j ∈ univ.erase i, rV ‖x i - x j‖ 2 4
def mm : ℝ := 1 / (1 + nn x i)
def th : ℝ := par 0 / (par 0 + (1 + nn x i) ^ kp)
def ka : ℝ := -kp * (1 - th x i) * mm x i
lemma nn_nn : 0 ≤ nn x i := sum_nonneg fun j _ => sum_nonneg fun k hk => mul_nonneg (f_p k (mem_range.1 hk)).1 (by unfold atm; /-> ⊢ 0 ≤ ‖x i - x j‖ ^ (fs 2 4 + 2 * jj k) * rexp (-bs 0 k * ‖x i - x j‖ ^ 2) -/ positivity)
lemma raw_eq {a} (h : a ≠ 0) : raw x i a = ∑ j ∈ univ.erase i, rV ‖x i - x j‖ a 4 * ph (x i - x j) ^ sp a := by
  simp only [raw, if_neg h, zero_add, Fc_pol]; /-> ⊢ ∑ x_1 ∈ univ.erase i, ↑(V 0 (Fn a 4) (sp a) ‖x i - x x_1‖) * ph (x i - x x_1) ^ sp a = … -/ rfl
lemma raw2 : raw x i 2 = nn x i := by simp [raw_eq, nn]
lemma raw0 : raw x i 0 = 1 := by
  simp [raw, Fc_pol, V_zero ((f_Fz 0 (by have := nD6; omega) 4 (by omega)).resolve_left (by simp))]
lemma raw5 : raw x i 5 = ∑ j ∈ univ.erase i, rD ‖x i - x j‖ 2 4 0 * ph (x i - x j) := by
  rw [raw_eq _ _ (by omega)]; refine sum_congr rfl fun j _ => ?_
  --> j : ι;  x✝ : j ∈ univ.erase i
  --> ⊢ ↑(rV ‖x i - x j‖ 5 4) * ph (x i - x j) ^ sp 5 = ↑(rD ‖x i - x j‖ 2 4 0) * ph (x i - x j)
  simp [rD, rV, ph_ne]; /-> ⊢ V 0 (Fn 5 4) 1 ‖x i - x j‖ = V 0 (dF 2 4) 1 ‖x i - x j‖ -/ exact sum_congr rfl fun k hk => by rw [(f_p k (mem_range.1 hk)).2]
end
def zz (ψ : (ι → ℂ) → ℂ) (x : ι → ℂ) (i : ι) (a : ℕ) : ℂ := if a = 1 then ka x i else if a = 3 then tc ψ i x + ka x i / 2 * raw x i 5 else
  if a = 4 then sc ψ i x - (tc ψ i x + ka x i / 2 * raw x i 5) else raw x i a
def zt (ψ : (ι → ℂ) → ℂ) (x : ι → ℂ) (i j : ι) (a : ℕ) : ℂ := zz ψ x i a / ph (x i - x j) ^ sp a
lemma zz_raw {x i a} (h : a = 0 ∨ a = 2 ∨ 5 ≤ a) : zz ψ x i a = raw x i a := by
  rw [zz, if_neg, if_neg, if_neg] <;> omega
@[simp] lemma zz0 {x i} : zz ψ x i 0 = 1 := raw0 x i
@[simp] lemma zt0 {x i j} : zt ψ x i j 0 = 1 := by simp [zt]
@[simp] lemma zt1 {x i j} : zt ψ x i j 1 = ka x i := by simp [zt, zz]
lemma zz_im {x i a} (h : sp a = 0) : (zz ψ x i a).im = 0 := by
  unfold zz raw; /-> ⊢ (if a = 1 then ↑(ka x i) else if a = 3 then tc ψ i x + ↑(ka x i) / 2 * ((if 5 = 0 then 1 else 0) + ∑ j ∈ univ.erase i, Fc 0 (Fn 5 4) (sp 5) (x i - x j)) else if a = 4 then sc ψ i x - (tc ψ i x + ↑(ka x i) / 2 * ((if 5 = 0 then 1 else 0) + ∑ j ∈ univ.erase i, Fc 0 (Fn 5 4) (sp 5) (x i - x j))) else (if a = 0 then 1 else 0) + ∑ j ∈ univ.erase i, Fc 0 (Fn a 4) (sp a) (x i - x j)).im = 0 -/ split_ifs <;> simp_all [Fc_pol]
lemma raw_own (i : ι) (a) : PD i (raw · i a) (fun x => ∑ j ∈ univ.erase i, rD ‖x i - x j‖ a 4 1 * ph (x i - x j) ^ sp a / ph (x i - x j))
    (fun x => ∑ j ∈ univ.erase i, rD ‖x i - x j‖ a 4 0 * ph (x i - x j) ^ sp a * ph (x i - x j)) := by
  refine ((HD.const (if a = 0 then 1 else 0)).add (.sum (univ.erase i) fun j _ => (Fc_HD a 4).rel i j i)).cg (fun _ => rfl) ?_ ?_ <;> intro x <;>
    rw [zero_add] <;> exact sum_congr rfl fun j h => by simp [sgn, ne_of_mem_erase h]
lemma raw_cr {i j : ι} (h : j ≠ i) (a) : PD j (raw · i a) (fun x => -(rD ‖x i - x j‖ a 4 1 * ph (x i - x j) ^ sp a / ph (x i - x j)))
    (fun x => -(rD ‖x i - x j‖ a 4 0 * ph (x i - x j) ^ sp a * ph (x i - x j))) := by
  refine ((HD.const (if a = 0 then 1 else 0)).add (.sum (univ.erase i) fun k _ => (Fc_HD a 4).rel i k j)).cg (fun _ => rfl) ?_ ?_ <;> intro x <;>
    simp [sgn, h, h.symm]
lemma par0 : 0 < par 0 := f_sizes.2.2.2.1
lemma th_PD {i k : ι} {A B} (h : PD k (raw · i 2) A B) : PD k (fun x => th x i) (fun x => th x i * ka x i * A x) (fun x => th x i * ka x i * B x) := by
  have p := par0
  --> p : 0 < par 0
  have a (x : ι → ℂ) : (1 + nn x i : ℂ) ≠ 0 := by have := nn_nn x i; norm_cast; /-> this : 0 ≤ nn x i  ⊢ ¬1 + nn x i = 0 -/ positivity
  have b (x : ι → ℂ) : (par 0 + (1 + raw x i 2) ^ kp : ℂ) ≠ 0 := by have := nn_nn x i; rw [raw2]; norm_cast; /-> this : 0 ≤ nn x i  ⊢ ¬par 0 + (1 + nn x i) ^ kp = 0 -/ positivity
  have c := h.f
  --> c : Continuous fun x => raw x i 2
  obtain ⟨n, hn⟩ : ∃ n, kp = n + 1 := ⟨kp - 1, by have := f_sizes.2.2.1; /-> this : 2 ≤ kp  ⊢ kp = kp - 1 + 1 -/ omega⟩
  refine (HD.comp h (f := fun z => par 0 / (par 0 + (1 + z) ^ kp)) (f' := fun z => -par 0 * kp * (1 + z) ^ (kp - 1) / (par 0 + (1 + z) ^ kp) ^ 2)
    (fun x => ((hasDerivAt_const _ (par 0 : ℂ)).fun_div ((((hasDerivAt_id' (raw x i 2)).const_add 1).fun_pow kp).const_add (par 0 : ℂ)) (b x)).congr_deriv (by ring))
    (.div (by fun_prop) (by fun_prop) fun x => pow_ne_zero _ (b x))).cg (by simp [th, raw2]) ?_ ?_ <;>
    intro x <;> have a := a x <;> have b := b x <;> simp only [raw2, hn, th, ka, mm] at b ⊢ <;> push_cast <;> field_simp <;> ring
lemma th_own (i : ι) : PD i (fun x => th x i) (fun x => th x i * ka x i * conj (raw x i 5)) (fun x => th x i * ka x i * raw x i 5) :=
  HD.cg (th_PD (raw_own i 2)) (fun _ => rfl) (by simp [raw5, ph_cj, rD, div_eq_mul_inv]) (by simp [raw5])
lemma thth {i j : ι} (h : j ≠ i) : PD j (fun x => th x i * th x j)
    (fun x => th x i * th x j * (ka x j * conj (raw x j 5) - ka x i * rD ‖x i - x j‖ 2 4 0 / ph (x i - x j)))
    (fun x => th x i * th x j * (ka x j * raw x j 5 - ka x i * rD ‖x i - x j‖ 2 4 0 * ph (x i - x j))) := by
  refine (HD.mul (th_PD (raw_cr h 2)) (th_own j)).cg (fun _ => rfl) ?_ ?_ <;> intro x <;> simp [rD] <;> ring
def cs (s : ℕ) (z : ℂ) : ℂ := if s = 0 then z else conj z
lemma Nice.ibpF (h : Nice ψ) {k Z A B} (g : PD k Z A B) (i j : ι) (a b : ℕ) {s} (s2 : s < 2) (hs : fs a b + 2 * s = sp a + 1) :
    Null ψ fun x => (sgn i j k * rD ‖x i - x j‖ a b (1 - s) * Z x / ph (x i - x j) ^ sp a +
      rV ‖x i - x j‖ a b * ((if s = 0 then B x else A x) + 2 * W.cs s (tc ψ k x) * Z x) / ph (x i - x j) ^ fs a b).re := by
  have H := ((Fc_HD a b).rel i j k).cj.mul g
  interval_cases s
  --> s2 : 0 < 2;  hs : fs a b + 2 * 0 = sp a + 1
  --> ⊢ Null ψ fun x => (sgn i j k * ↑(rD ‖x i - x j‖ a b (1 - 0)) * Z x / ph (x i - x j) ^ sp a + ↑(rV ‖x i - x j‖ a b) * ((if 0 = 0 then B x else A x) + 2 * W.cs 0 (tc ψ k x) * Z x) / ph (x i - x j) ^ fs a b).re
  · refine (h.ibp (i := k) H).cg fun x _ => congrArg _ ?_
    --> x : ι → ℂ;  x✝ : Inj x
    --> ⊢ … + … = (starRingEnd ℂ) (sgn i j k * (↑(rD ‖x i - x j‖ a b 1) * ph (x i - x j) ^ fs a b / ph (x i - x j))) * Z x + (starRingEnd ℂ) (Fc 0 (Fn a b) (fs a b) (x i - x j)) * B x + 2 * tc ψ k x * ((starRingEnd ℂ) (Fc 0 (Fn a b) (fs a b) (x i - x j)) * Z x)
    have := ph_ne (x i - x j)
    --> this : ph (x i - x j) ≠ 0
    simp [Fc_pol, rV, W.cs, ph_cj, show conj (sgn i j k) = sgn i j k by simp [sgn], show fs a b = sp a + 1 by omega]; field_simp; /-> ⊢ sgn i j k * ↑(rD ‖x i - x j‖ a b 1) * Z x * ph (x i - x j) ^ (sp a + 1) + ph (x i - x j) ^ sp a * ↑(V 0 (Fn a b) (sp a + 1) ‖x i - x j‖) * (B x + Z x * 2 * tc ψ k x) = ph (x i - x j) ^ sp a * (sgn i j k * ↑(rD ‖x i - x j‖ a b 1) * Z x * ph (x i - x j) + ↑(V 0 (Fn a b) (sp a + 1) ‖x i - x j‖) * B x + Z x * ↑(V 0 (Fn a b) (sp a + 1) ‖x i - x j‖) * 2 * tc ψ k x) -/ ring
  --> s2 : 1 < 2;  hs : fs a b + 2 * 1 = sp a + 1
  --> ⊢ Null ψ fun x => (sgn i j k * ↑(rD ‖x i - x j‖ a b (1 - 1)) * Z x / ph (x i - x j) ^ sp a + ↑(rV ‖x i - x j‖ a b) * ((if 1 = 0 then B x else A x) + 2 * W.cs 1 (tc ψ k x) * Z x) / ph (x i - x j) ^ fs a b).re
  · refine (h.ibp' (i := k) H).cg fun x _ => congrArg _ ?_
    --> x : ι → ℂ;  x✝ : Inj x
    --> ⊢ … + … = (starRingEnd ℂ) (sgn i j k * (↑(rD ‖x i - x j‖ a b 0) * ph (x i - x j) ^ fs a b * ph (x i - x j))) * Z x + (starRingEnd ℂ) (Fc 0 (Fn a b) (fs a b) (x i - x j)) * A x + 2 * (starRingEnd ℂ) (tc ψ k x) * ((starRingEnd ℂ) (Fc 0 (Fn a b) (fs a b) (x i - x j)) * Z x)
    have := ph_ne (x i - x j)
    --> this : ph (x i - x j) ≠ 0
    simp [Fc_pol, rV, W.cs, ph_cj, show conj (sgn i j k) = sgn i j k by simp [sgn], show sp a = fs a b + 1 by omega]; field_simp; ring
def own (ψ : (ι → ℂ) → ℂ) (x : ι → ℂ) (i j : ι) (a s : ℕ) : ℂ := th x i * (rD ‖x i - x j‖ a s (1 - s) * zt ψ x i j a +
  rV ‖x i - x j‖ a s * (2 * cs s (zt ψ x i j 3) * zt ψ x i j a + dm a s * zt ψ x i j (dv a s)))
def crs (ψ : (ι → ℂ) → ℂ) (x : ι → ℂ) (i j : ι) (a s : ℕ) : ℂ := th x i * th x j * (rD ‖x i - x j‖ a (2 + s) (1 - s) * zt ψ x i j a +
  rV ‖x i - x j‖ a (2 + s) * ((2 * cs s (zt ψ x j i 3) + rD ‖x i - x j‖ 2 4 0 * ka x i) * zt ψ x i j a + rD ‖x i - x j‖ a 4 s))
lemma good_cases {a b} (h : a < nD) (g : b < 4) (k : ¬((a = 3 ∨ a = 4) ∧ b % 2 = 1)) :
    (∀ k < nA, Fn a b k = 0) ∨ (a = 0 ∨ a = 2 ∨ 5 ≤ a) ∧ fs a b + 2 * (b % 2) = sp a + 1 :=
  (f_Fz a h b (by omega)).symm.imp_right fun H => by rw [fs, if_neg g.ne]; /-> ⊢ (a = 0 ∨ a = 2 ∨ 5 ≤ a) ∧ sp a + 1 - 2 * (b % 2) + 2 * (b % 2) = sp a + 1 -/ omega
lemma Nice.own1 (h : Nice ψ) {i j : ι} (ne : j ≠ i) {a s} (ha : a < nD) (hs : s < 2) (k : ¬((a = 3 ∨ a = 4) ∧ s = 1)) :
    Null ψ fun x => (own ψ x i j a s).re := by
  by_cases z : ∀ k < nA, Fn a s k = 0
  --> z : ∀ k < nA, Fn a s k = 0
  · exact .zero fun x => by simp [own, F_zero z]
  --> z : ¬∀ k < nA, Fn a s k = 0
  obtain ⟨a1, a2⟩ := (good_cases ha (by omega) (by omega)).resolve_left z
  --> a1 : a = 0 ∨ a = 2 ∨ 5 ≤ a;  a2 : fs a s + 2 * (s % 2) = sp a + 1
  obtain ⟨b1, b2, b3⟩ := (((f_own a ha s hs).resolve_left (by omega)).resolve_left (by omega)).resolve_left fun h => z h.2
  --> b1 : 5 ≤ dv a s;  b2 : sp (dv a s) + 2 * s = sp a + 1
  --> b3 : ∀ k < nA, (dm a s * Fn (dv a s) 4 k = if s = 0 then dF a 4 k else nF a k) ∧ (s = 0 ∨ k + 1 < nL ∨ dF a 4 k = 0)
  have e (ρ) : rD ρ a 4 s = dm a s * rV ρ (dv a s) 4 := by
    rw [rV, V, mul_sum, sum_congr rfl fun k hk => by rw [← mul_assoc, (b3 k (mem_range.1 hk)).1]]
    --> ⊢ rD ρ a 4 s = ∑ k ∈ range nA, (if s = 0 then dF a 4 k else nF a k) * atm 0 (fs (dv a s) 4) k ρ
    interval_cases s
    --> hs : 0 < 2;  k : ¬((a = 3 ∨ a = 4) ∧ 0 = 1);  z : ¬∀ k < nA, Fn a 0 k = 0
    --> a2 : fs a 0 + 2 * (0 % 2) = sp a + 1;  b1 : 5 ≤ dv a 0;  b2 : sp (dv a 0) + 2 * 0 = sp a + 1
    --> b3 : ∀ k < nA, (dm a 0 * Fn (dv a 0) 4 k = if 0 = 0 then dF a 4 k else nF a k) ∧ (0 = 0 ∨ k + 1 < nL ∨ dF a 4 k = 0)
    --> ⊢ rD ρ a 4 0 = ∑ k ∈ range nA, (if 0 = 0 then dF a 4 k else nF a k) * atm 0 (fs (dv a 0) 4) k ρ
    · simp [rD, V, ← b2]
    --> hs : 1 < 2;  k : ¬((a = 3 ∨ a = 4) ∧ 1 = 1);  z : ¬∀ k < nA, Fn a 1 k = 0
    --> a2 : fs a 1 + 2 * (1 % 2) = sp a + 1;  b1 : 5 ≤ dv a 1;  b2 : sp (dv a 1) + 2 * 1 = sp a + 1
    --> b3 : ∀ k < nA, (dm a 1 * Fn (dv a 1) 4 k = if 1 = 0 then dF a 4 k else nF a k) ∧ (1 = 0 ∨ k + 1 < nL ∨ dF a 4 k = 0)
    --> ⊢ rD ρ a 4 1 = ∑ k ∈ range nA, (if 1 = 0 then dF a 4 k else nF a k) * atm 0 (fs (dv a 1) 4) k ρ
    simp only [rD, V, nF, one_ne_zero, if_false, fs4, add_mul, sum_add_distrib]
    --> ⊢ ∑ k ∈ range nA, dF a 4 k * atm 0 (sp a + 1) k ρ + 2 * ↑1 * ↑(sp a) * ∑ k ∈ range nA, Fn a 4 k * atm 0 (sp a - 1) k ρ = ∑ x ∈ range nA, 2 * ↑(sp a) * Fn a 4 x * atm 0 (sp (dv a 1)) x ρ + ∑ x ∈ range nA, (if 0 < x then dF a 4 (x - 1) else 0) * atm 0 (sp (dv a 1)) x ρ
    rw [add_comm, show sp a = sp (dv a 1) + 1 by omega]; congr 1
    --> ⊢ 2 * ↑1 * ↑(sp (dv a 1) + 1) * ∑ k ∈ range nA, Fn a 4 k * atm 0 (sp (dv a 1) + 1 - 1) k ρ = ∑ x ∈ range nA, 2 * ↑(sp (dv a 1) + 1) * Fn a 4 x * atm 0 (sp (dv a 1)) x ρ
    · simp [mul_sum, mul_assoc]
    --> ⊢ ∑ k ∈ range nA, dF a 4 k * atm 0 (sp (dv a 1) + 1 + 1) k ρ = …
    have := nLA
    --> this : nL ≤ nA
    refine (sum_shift (by simp) (fun k hk => ?_) fun k hk => ?_).symm <;> rcases (b3 k (by omega)).2 with c | c | c <;> try omega
    --> k : ℕ;  hk : k + 1 < nA;  c : k + 1 < nL
    --> ⊢ (if 0 < k + 1 then dF a 4 (k + 1 - 1) else 0) * atm 0 (sp (dv a 1)) (k + 1) ρ = …
    · have : k < nL := by omega
      simp only [atm, jj, bs, be, c, this, Nat.succ_pos, if_true, Nat.add_sub_cancel]; /-> ⊢ dF a 4 k * (ρ ^ (sp (dv a 1) + 2 * (k + 1)) * rexp (-bed 0 * ρ ^ 2)) = dF a 4 k * (ρ ^ (sp (dv a 1) + 1 + 1 + 2 * k) * rexp (-bed 0 * ρ ^ 2)) -/ ring
    --> k : ℕ;  hk : k + 1 < nA;  c : dF a 4 k = 0
    --> ⊢ (if 0 < k + 1 then dF a 4 (k + 1 - 1) else 0) * atm 0 (sp (dv a 1)) (k + 1) ρ = …
    all_goals simp [c]
  obtain ⟨A, B, d1, d2⟩ : ∃ A B, PD i (raw · i a) A B ∧ ∀ x, (if s = 0 then B x else A x) = dm a s * raw x i (dv a s) := by
    refine ⟨_, _, raw_own i a, fun x => ?_⟩
    --> x : ι → ℂ
    --> ⊢ (if s = 0 then ∑ j ∈ univ.erase i, ↑(rD ‖x i - x j‖ a 4 0) * ph (x i - x j) ^ sp a * ph (x i - x j) else ∑ j ∈ univ.erase i, ↑(rD ‖x i - x j‖ a 4 1) * ph (x i - x j) ^ sp a / ph (x i - x j)) = ↑(dm a s) * raw x i (dv a s)
    rw [raw_eq _ _ (by omega), mul_sum]
    --> ⊢ … = ∑ i_1 ∈ univ.erase i, ↑(dm a s) * (↑(rV ‖x i - x i_1‖ (dv a s) 4) * ph (x i - x i_1) ^ sp (dv a s))
    interval_cases s <;> simp only [if_true, one_ne_zero, if_false] <;> refine sum_congr rfl fun j _ => ?_
    --> ne : j✝ ≠ i;  hs : 0 < 2;  k : ¬((a = 3 ∨ a = 4) ∧ 0 = 1);  z : ¬∀ k < nA, Fn a 0 k = 0
    --> a2 : fs a 0 + 2 * (0 % 2) = sp a + 1;  b1 : 5 ≤ dv a 0;  b2 : sp (dv a 0) + 2 * 0 = sp a + 1
    --> b3 : ∀ k < nA, (dm a 0 * Fn (dv a 0) 4 k = if 0 = 0 then dF a 4 k else nF a k) ∧ (0 = 0 ∨ k + 1 < nL ∨ dF a 4 k = 0)
    --> e : ∀ (ρ : ℝ), rD ρ a 4 0 = dm a 0 * rV ρ (dv a 0) 4;  x✝ : j ∈ univ.erase i
    --> ⊢ … = ↑(dm a 0) * (↑(rV ‖x i - x j‖ (dv a 0) 4) * ph (x i - x j) ^ sp (dv a 0))
    · rw [e, show sp (dv a 0) = sp a + 1 by omega]; push_cast; /-> ⊢ ↑(dm a 0) * ↑(rV ‖x i - x j‖ (dv a 0) 4) * ph (x i - x j) ^ sp a * ph (x i - x j) = ↑(dm a 0) * (↑(rV ‖x i - x j‖ (dv a 0) 4) * ph (x i - x j) ^ (sp a + 1)) -/ ring
    --> ne : j✝ ≠ i;  hs : 1 < 2;  k : ¬((a = 3 ∨ a = 4) ∧ 1 = 1);  z : ¬∀ k < nA, Fn a 1 k = 0
    --> a2 : fs a 1 + 2 * (1 % 2) = sp a + 1;  b1 : 5 ≤ dv a 1;  b2 : sp (dv a 1) + 2 * 1 = sp a + 1
    --> b3 : ∀ k < nA, (dm a 1 * Fn (dv a 1) 4 k = if 1 = 0 then dF a 4 k else nF a k) ∧ (1 = 0 ∨ k + 1 < nL ∨ dF a 4 k = 0)
    --> e : ∀ (ρ : ℝ), rD ρ a 4 1 = dm a 1 * rV ρ (dv a 1) 4;  x✝ : j ∈ univ.erase i
    --> ⊢ … = ↑(dm a 1) * (↑(rV ‖x i - x j‖ (dv a 1) 4) * ph (x i - x j) ^ sp (dv a 1))
    · have := ph_ne (x i - x j)
      --> this : ph (x i - x j) ≠ 0
      rw [e, show sp a = sp (dv a 1) + 1 by omega]; push_cast; field_simp; /-> ⊢ ↑(dm a 1) * ↑(rV ‖x i - x j‖ (dv a 1) 4) * ph (x i - x j) ^ (sp (dv a 1) + 1) = ↑(dm a 1) * ↑(rV ‖x i - x j‖ (dv a 1) 4) * ph (x i - x j) * ph (x i - x j) ^ sp (dv a 1) -/ ring
  refine (h.ibpF (k := i) (HD.mul (th_own i) d1) i j a s hs (by omega)).cg fun x _ => congrArg _ ?_
  --> x : ι → ℂ;  x✝ : Inj x
  --> ⊢ own ψ x i j a s = sgn i j i * ↑(rD ‖x i - x j‖ a s (1 - s)) * (↑(th x i) * raw x i a) / ph (x i - x j) ^ sp a + ↑(rV ‖x i - x j‖ a s) * ((if s = 0 then ↑(th x i) * ↑(ka x i) * raw x i 5 * raw x i a + ↑(th x i) * B x else ↑(th x i) * ↑(ka x i) * (starRingEnd ℂ) (raw x i 5) * raw x i a + ↑(th x i) * A x) + 2 * W.cs s (tc ψ i x) * (↑(th x i) * raw x i a)) / ph (x i - x j) ^ fs a s
  simp only [own, zt, zz_raw a1, zz_raw (.inr (.inr b1)), show sp (dv a s) = fs a s by omega]
  --> ⊢ ↑(th x i) * (↑(rD ‖x i - x j‖ a s (1 - s)) * (raw x i a / ph (x i - x j) ^ sp a) + ↑(rV ‖x i - x j‖ a s) * (2 * W.cs s (zz ψ x i 3 / ph (x i - x j) ^ sp 3) * (raw x i a / ph (x i - x j) ^ sp a) + ↑(dm a s) * (raw x i (dv a s) / ph (x i - x j) ^ fs a s))) = …
  have := d2 x
  --> this : (if s = 0 then B x else A x) = ↑(dm a s) * raw x i (dv a s)
  interval_cases s <;> simp at this <;> simp [this, sgn, ne, W.cs, zz, ph_cj]
  --> hs : 0 < 2;  k : ¬((a = 3 ∨ a = 4) ∧ 0 = 1);  z : ¬∀ k < nA, Fn a 0 k = 0
  --> a2 : fs a 0 + 2 * (0 % 2) = sp a + 1;  b1 : 5 ≤ dv a 0;  b2 : sp (dv a 0) + 2 * 0 = sp a + 1
  --> b3 : ∀ k < nA, (dm a 0 * Fn (dv a 0) 4 k = if 0 = 0 then dF a 4 k else nF a k) ∧ (0 = 0 ∨ k + 1 < nL ∨ dF a 4 k = 0)
  --> e : ∀ (ρ : ℝ), rD ρ a 4 0 = dm a 0 * rV ρ (dv a 0) 4
  --> d2 : ∀ (x : ι → ℂ), (if 0 = 0 then B x else A x) = ↑(dm a 0) * raw x i (dv a 0)
  --> this : B x = ↑(dm a 0) * raw x i (dv a 0)  ⊢ (long)
  · rw [show fs a 0 = sp a + 1 by omega]; ring
  --> hs : 1 < 2;  k : ¬((a = 3 ∨ a = 4) ∧ 1 = 1);  z : ¬∀ k < nA, Fn a 1 k = 0
  --> a2 : fs a 1 + 2 * (1 % 2) = sp a + 1;  b1 : 5 ≤ dv a 1;  b2 : sp (dv a 1) + 2 * 1 = sp a + 1
  --> b3 : ∀ k < nA, (dm a 1 * Fn (dv a 1) 4 k = if 1 = 0 then dF a 4 k else nF a k) ∧ (1 = 0 ∨ k + 1 < nL ∨ dF a 4 k = 0)
  --> e : ∀ (ρ : ℝ), rD ρ a 4 1 = dm a 1 * rV ρ (dv a 1) 4
  --> d2 : ∀ (x : ι → ℂ), (if 1 = 0 then B x else A x) = ↑(dm a 1) * raw x i (dv a 1)
  --> this : A x = ↑(dm a 1) * raw x i (dv a 1)  ⊢ (long)
  · have := ph_ne (x i - x j)
    --> this : ph (x i - x j) ≠ 0  ⊢ (long)
    rw [show sp a = fs a 1 + 1 by omega]; field_simp; ring
lemma Nice.crs1 (h : Nice ψ) {i j : ι} (ne : j ≠ i) {a s} (ha : a < nD) (hs : s < 2) (k : ¬((a = 3 ∨ a = 4) ∧ s = 1)) :
    Null ψ fun x => (crs ψ x i j a s).re := by
  obtain z | ⟨a1, a2⟩ := good_cases (b := 2 + s) ha (by omega) (by omega)
  --> z : ∀ k < nA, Fn a (2 + s) k = 0
  · exact .zero fun x => by simp [crs, F_zero z]
  --> a1 : a = 0 ∨ a = 2 ∨ 5 ≤ a;  a2 : fs a (2 + s) + 2 * ((2 + s) % 2) = sp a + 1
  refine ((h.ibpF (k := j) (HD.mul (thth ne) (raw_cr ne a)) i j a (2 + s) hs (by omega)).mul (-1)).cg fun x hx => ?_
  --> x : ι → ℂ;  hx : Inj x  ⊢ (long)
  rw [← Complex.re_ofReal_mul]; congr 1
  simp only [crs, zt, zz_raw a1, ph_neg (hx i j ne)]
  have := ph_ne (x i - x j)
  --> this : ph (x i - x j) ≠ 0  ⊢ (long)
  interval_cases s <;> simp [sgn, ne.symm, W.cs, zz, ph_cj] at a2 ⊢
  --> hs : 0 < 2;  k : ¬((a = 3 ∨ a = 4) ∧ 0 = 1);  a2 : fs a 2 = sp a + 1  ⊢ (long)
  · rw [a2]; field_simp; ring
  --> hs : 1 < 2;  k : ¬((a = 3 ∨ a = 4) ∧ 1 = 1);  a2 : fs a 3 + 1 = sp a  ⊢ (long)
  · rw [← a2]; field_simp; ring
lemma r43 (ρ b) : rV ρ 4 b = rV ρ 3 b ∧ ∀ d, rD ρ 4 b d = rD ρ 3 b d := by
  simp [rV, rD, V, dF, Fn, fs]
lemma Nice.own2 (h : Nice ψ) {i j : ι} (ne : j ≠ i) : Null ψ fun x => (own ψ x i j 3 1).re + (own ψ x i j 4 1).re := by
  have H := HD.mul (th_own i) ((Fc_HD 3 1).rel i j i)
  refine ((h.curl (i := i) (j := i) H H (by simp [Fc_pol, fs])).mul (1 / 2)).cg fun x _ => ?_
  --> x : ι → ℂ;  x✝ : Inj x  ⊢ (long)
  simp only [if_true, ← Complex.add_re, ← Complex.sub_re, ← Complex.re_ofReal_mul]; congr 1
  have := ph_ne (x i - x j)
  --> this : ph (x i - x j) ≠ 0  ⊢ (long)
  simp only [own, r43, f_dv.2]; simp [zt, zz, W.cs, sgn, ne, Fc_pol, rV, rD, fs, ph_cj, raw0]; field_simp; ring
lemma Nice.crs2 (h : Nice ψ) {i j : ι} (ne : j ≠ i) :
    Null ψ fun x => (crs ψ x i j 3 1).re + (crs ψ x i j 4 1).re + ((crs ψ x j i 3 1).re + (crs ψ x j i 4 1).re) := by
  have H := (HD.cg (thth ne.symm) (fun _ => mul_comm _ _) (fun _ => rfl) fun _ => rfl).mul ((Fc_HD 3 3).rel i j i)
  refine ((h.curl (i := i) (j := j) H (HD.mul (thth ne) ((Fc_HD 3 3).rel i j j)) (by simp [Fc_pol, fs])).mul (-1)).cg fun x hx => ?_
  --> x : ι → ℂ;  hx : Inj x  ⊢ (long)
  simp only [if_neg ne.symm, sub_zero, ← Complex.add_re, ← Complex.re_ofReal_mul]; congr 1
  have := ph_ne (x i - x j)
  --> this : ph (x i - x j) ≠ 0  ⊢ (long)
  have z := F_zero ((f_Fz 3 (by have := nD6; omega) 4 (by omega)).resolve_left (by simp))
  --> z : (∀ (ρ : ℝ), rV ρ 3 4 = 0) ∧ ∀ (ρ : ℝ) (d : ℕ), rD ρ 3 4 d = 0  ⊢ (long)
  simp only [crs, r43, z, zt, ph_neg (hx i j ne), norm_sub_rev (x j)]
  simp [zz, W.cs, sgn, ne, ne.symm, Fc_pol, rV, rD, fs, ph_cj]; field_simp; ring
def SS (f : ι → ι → ℝ) : ℝ := ∑ i, ∑ j ∈ univ.erase i, f i j
lemma SS_add (f g : ι → ι → ℝ) : SS (fun i j => f i j + g i j) = SS f + SS g := by simp only [SS, sum_add_distrib]
lemma SS_sym (f : ι → ι → ℝ) : SS f = 1 / 2 * SS fun i j => f i j + f j i := by
  rw [SS_add]; simp only [SS, sum_erase_eq_sub (mem_univ _), sum_sub_distrib]; nth_rw 3 [sum_comm]; /-> ⊢ ∑ x, ∑ j, f x j - ∑ x, f x x = 1 / 2 * (∑ x, ∑ j, f x j - ∑ x, f x x + (∑ y, ∑ x, f y x - ∑ x, f x x)) -/ ring
lemma Null.ss {f : ι → ι → (ι → ℂ) → ℝ} (h : ∀ i j, j ≠ i → Null ψ (f i j)) : Null ψ fun x => SS fun i j => f i j x :=
  .sum _ fun i _ => .sum _ fun j g => h i j (ne_of_mem_erase g)
lemma Null.marks {f : (ι → ℂ) → ι → ι → ℕ → ℕ → ℝ} (h : Null ψ fun x => SS fun i j => f x i j 3 1 + f x i j 4 1)
    (g : ∀ i j, j ≠ i → ∀ a s, a < nD → s < 2 → ¬((a = 3 ∨ a = 4) ∧ s = 1) → Null ψ (f · i j a s)) :
    Null ψ fun x => SS fun i j => ∑ a ∈ range nD, ∑ s ∈ range 2, f x i j a s := by
  have := nD6
  --> this : 6 ≤ nD
  have sub : {(3, 1), (4, 1)} ⊆ range nD ×ˢ range 2 := by simp [insert_subset_iff]; /-> ⊢ 3 < nD ∧ 4 < nD -/ omega
  refine (h.add (.ss fun i j ne => .sum ((range nD ×ˢ range 2) \ {(3, 1), (4, 1)}) fun p hp => g i j ne p.1 p.2 ?_ ?_ ?_)).cg fun x _ => ?_
  --> i j : ι;  ne : j ≠ i;  p : ℕ × ℕ;  hp : p ∈ range nD ×ˢ range 2 \ {(3, 1), (4, 1)}  ⊢ p.1 < nD
  iterate 3 simp [Prod.ext_iff] at hp; omega
  --> x : ι → ℂ;  x✝ : Inj x
  --> ⊢ (SS …) = (SS fun i j => f x i j 3 1 + f x i j 4 1) + SS fun i j => ∑ b ∈ range nD ×ˢ range 2 \ {(3, 1), (4, 1)}, f x i j b.1 b.2
  rw [← SS_add]; congr 1; funext i j
  --> i j : ι  ⊢ … = f x i j 3 1 + f x i j 4 1 + …
  rw [sum_sdiff_eq_sub sub]; /-> ⊢ … = f x i j 3 1 + f x i j 4 1 + (∑ x_1 ∈ range nD ×ˢ range 2, f x i j x_1.1 x_1.2 - ∑ x_1 ∈ {(3, 1), (4, 1)}, f x i j x_1.1 x_1.2) -/ simp [sum_product]
lemma Nice.owns (h : Nice ψ) : Null ψ fun x => SS fun i j => ∑ a ∈ range nD, ∑ s ∈ range 2, (own ψ x i j a s).re :=
  .marks (.ss fun _ _ => h.own2) fun _ _ n _ _ => h.own1 n
lemma Nice.crss (h : Nice ψ) : Null ψ fun x => SS fun i j => ∑ a ∈ range nD, ∑ s ∈ range 2, (crs ψ x i j a s).re :=
  .marks (((Null.ss fun _ _ => h.crs2).mul (1 / 2)).cg fun _ _ => SS_sym _) fun _ _ n _ _ => h.crs1 n
def dt (z w : ℂ) : ℝ := z.re * w.re + z.im * w.im
lemma dt_eq (z w) : dt z w = (z * conj w).re := by simp [dt]
lemma Nice.curl2 (h : Nice ψ) (i) : Null ψ fun x => th x i * (2 * dt (zz ψ x i 3) (zz ψ x i 3) + 2 * dt (zz ψ x i 3) (zz ψ x i 4) - 1) :=
  ((h.curl (th_own i) (th_own i) fun _ => rfl).mul (1 / 2)).cg fun x _ => by simp [zz, dt]; ring
lemma Nice.jn (h : Nice ψ) (i) : Null ψ fun x => ∑ a ∈ range nD, th x i * Jc a * (∑ j ∈ univ.erase i, rD ‖x i - x j‖ a 4 1 + 2 * dt (zz ψ x i a) (zz ψ x i 3)) := by
  refine .sum _ fun a ha => ?_
  --> a : ℕ;  ha : a ∈ range nD
  --> ⊢ Null ψ fun x => th x i * Jc a * (∑ j ∈ univ.erase i, rD ‖x i - x j‖ a 4 1 + 2 * dt (zz ψ x i a) (zz ψ x i 3))
  obtain z | ⟨s, t⟩ := f_J a (mem_range.1 ha)
  --> z : Jc a = 0
  · exact .zero (by simp [z])
  --> s : sp a = 1;  t : 5 ≤ a
  refine ((h.ibp' (i := i) (HD.mul (th_own i) (raw_own i a))).mul (Jc a)).cg fun x _ => ?_
  --> x : ι → ℂ;  x✝ : Inj x
  --> ⊢ … = Jc a * (↑(th x i) * ↑(ka x i) * (starRingEnd ℂ) (raw x i 5) * raw x i a + ↑(th x i) * ∑ j ∈ univ.erase i, ↑(rD ‖x i - x j‖ a 4 1) * ph (x i - x j) ^ sp a / ph (x i - x j) + 2 * (starRingEnd ℂ) (tc ψ i x) * (↑(th x i) * raw x i a)).re
  rw [zz_raw (by omega)]; simp [s, ph_ne, zz, dt]; ring
end W
end

/-! ## The pair and one-body inequalities -/
noncomputable section
namespace W
open MeasureTheory Finset ComplexConjugate Filter Topology
open Complex (I)
open scoped Real
set_option maxHeartbeats 1000000
open Numerics
variable [FF] {ι : Type} [Fintype ι] [DecidableEq ι] {ψ : (ι → ℂ) → ℂ}
lemma sum_cg {n : ℕ} {f g : ℕ → ℝ} (h : ∀ a, a < n → f a = g a) : (range n).sum f = (range n).sum g := sum_congr rfl fun a ha => h a (mem_range.1 ha)
attribute [local congr] sum_cg
def pt (o : ℕ) (z : ℕ → ℂ) (a : ℕ) : ℝ := if o = 0 then (z a).re else (z a).im
def Q2 (n : ℕ) (M : ℕ → ℕ → ℕ → ℝ) (z w : ℕ → ℂ) : ℝ := QF n (M 0) (pt 0 z) (pt 0 w) + QF n (M 1) (pt 1 z) (pt 1 w)
def Q1 (n : ℕ) (M : ℕ → ℕ → ℝ) (z w : ℕ → ℂ) : ℝ := ∑ a ∈ range n, ∑ b ∈ range n, M a b * dt (z a) (w b)
def Ok (o : ℕ) (x : ℕ → ℝ) : Prop := ∀ a, o = 1 → sp a = 0 → x a = 0
def Bad (ρ x0 : ℝ) (y : ℕ → ℝ) : ℝ := -par 3 * rV ρ 2 4 * (x0 * x0) +
  ∑ a ∈ range nD, ∑ b ∈ range nD, nub a b * (rV ρ 2 4 * y a - 2 * rV ρ a 4 * x0) * y b
def UU (ρ : ℝ) : ℝ := rC ρ 0 + rM ρ 0 nD nD
lemma nDs : 0 < nD ∧ 1 < nD ∧ 2 < nD ∧ 3 < nD ∧ 4 < nD ∧ 5 < nD := by have := nD6; /-> this : 6 ≤ nD -/ omega
lemma QF_add (n M N x y) : QF n (fun a b => M a b + N a b) x y = QF n M x y + QF n N x y := by simp only [QF, add_mul, sum_add_distrib]
lemma QF_U (ρ x) : QF nD (rU ρ (rC ρ 0)) x x = UU ρ * (x 0 * x 0) := by simp [QF, rU, UU, ite_and, nDs]
lemma blk_bad {m o ρ x y} (hm : m = 2 ∨ m = 3 ∧ ∀ a ≠ 0, x a = 0) (ho : o < 2) (h0 : 0 ≤ ρ) (hx : Ok o x) (hy : Ok o y) :
    0 ≤ UU ρ * (x 0 * x 0) + Bad ρ (x 0) y + if m = 2 then UU ρ * (x 0 * x 0) + QF nD (rG ρ o) x x else 0 := by
  have m1 : m = 2 ∨ m = 3 := hm.imp_right (·.1)
  obtain ⟨w, hw⟩ : ∃ w : ℕ → ℝ, ∀ a, w a = if a = 2 ∨ 5 ≤ a then y a else 0 := ⟨_, fun _ => rfl⟩
  have e : Bad ρ (x 0) y = -par 3 * rV ρ 2 4 * (x 0 * x 0) + (∑ a ∈ range nD, (∑ c ∈ range nD, -2 * nub c a * rV ρ c 4) * (w a * x 0) +
      ∑ a ∈ range nD, ∑ b ∈ range nD, nub a b * rV ρ 2 4 * (w a * w b)) := by
    simp only [sum_mul]; rw [sum_comm, Bad]; simp only [← sum_add_distrib]; congr 1
    --> ⊢ ∑ a ∈ range nD, ∑ b ∈ range nD, nub a b * (rV ρ 2 4 * y a - 2 * rV ρ a 4 * x 0) * y b = ∑ a ∈ range nD, ∑ x_1 ∈ range nD, (-2 * nub a x_1 * rV ρ a 4 * (w x_1 * x 0) + nub a x_1 * rV ρ 2 4 * (w a * w x_1))
    refine sum_congr rfl fun a ha => sum_congr rfl fun b hb => ?_
    --> a : ℕ;  ha : a ∈ range nD;  b : ℕ;  hb : b ∈ range nD
    --> ⊢ … = -2 * nub a b * rV ρ a 4 * (w b * x 0) + nub a b * rV ρ 2 4 * (w a * w b)
    obtain z | ⟨-, s, t⟩ := f_nu a (mem_range.1 ha) b (mem_range.1 hb)
    --> z : nub a b = 0
    · simp [z]
    --> s : a = 2 ∨ 5 ≤ a;  t : b = 2 ∨ 5 ≤ b
    · rw [hw, hw, if_pos s, if_pos t]; /-> ⊢ … = -2 * nub a b * rV ρ a 4 * (y b * x 0) + nub a b * rV ρ 2 4 * (y a * y b) -/ ring
  refine (psd_all m (x := fun a => if a < nD then x a else w (a - nD)) (by omega) ho h0 (by omega) fun a _ g => ?_).trans_eq ?_
  --> a : ℕ;  x✝ : a < dim m;  g : act m o a = 0  ⊢ (fun a => if a < nD then x a else w (a - nD)) a = 0
  · unfold act at g; unfold Ok at hx hy; have := hx a; have := hy (a - nD); have := hw (a - nD); clear e; grind
  --> ⊢ (QF (dim m) (rE ρ (rC ρ (m - 3)) m o) (fun a => if a < nD then x a else w (a - nD)) fun a => if a < nD then x a else w (a - nD)) = …
  rw [e, dim, if_pos m1, show m - 3 = 0 by omega]
  --> ⊢ (QF (nD + nD) (rE ρ (rC ρ 0) m o) … …) = UU ρ * (x 0 * x 0) + (-par 3 * rV ρ 2 4 * (x 0 * x 0) + (∑ a ∈ range nD, (∑ c ∈ range nD, -2 * nub c a * rV ρ c 4) * (w a * x 0) + ∑ a ∈ range nD, ∑ b ∈ range nD, nub a b * rV ρ 2 4 * (w a * w b))) + …
  rcases m1 with rfl | rfl <;> simp only [QF, sum_range_add, sum_add_distrib] <;>
    simp (config := {contextual := true}) only [rE, rB, mem_range, if_true, and_self, and_true, add_lt_iff_neg_left, not_lt_zero, if_false, false_and, and_false] <;>
    simp [rU, UU, nDs, nDs.1.ne', ite_and, add_mul, sum_add_distrib] <;> ring
lemma pair_pos {o ρ x x' y y'} {t t' : ℝ} (ho : o < 2) (h0 : 0 ≤ ρ) (hx : Ok o x) (hx' : Ok o x') (hy : Ok o y) (hy' : Ok o y') (e : x' 0 = x 0)
    (ht : 0 ≤ t ∧ 0 ≤ 1 - t) (ht' : 0 ≤ t' ∧ 0 ≤ 1 - t') :
    0 ≤ 2 * UU ρ * (x 0 * x 0) + (1 - t) * Bad ρ (x 0) y + (1 - t') * Bad ρ (x 0) y' + t * QF nD (rG ρ o) x x + t' * QF nD (rG ρ o) x' x' +
      t * t' * (QF nD (rH ρ) x x + QF nD (rH ρ) x' x' + QF nD (rX ρ o) x x' + QF nD (rX ρ o) x' x) := by
  have a := blk_bad (.inl rfl) ho h0 hx hy'
  --> a : 0 ≤ UU ρ * (x 0 * x 0) + Bad ρ (x 0) y' + if 2 = 2 then UU ρ * (x 0 * x 0) + QF nD (rG ρ o) x x else 0
  have a' := blk_bad (.inl rfl) ho h0 hx' hy
  --> a' : 0 ≤ UU ρ * (x' 0 * x' 0) + Bad ρ (x' 0) y + if 2 = 2 then UU ρ * (x' 0 * x' 0) + QF nD (rG ρ o) x' x' else 0
  have B {y} := blk_bad (y := y) (x := fun a => if a = 0 then x a else 0) (.inr ⟨rfl, fun _ h => if_neg h⟩) ho h0 (fun a h g => by simp [hx a h g])
  --> B : ∀ {y : ℕ → ℝ}, Ok o y → 0 ≤ UU ρ * ((if 0 = 0 then x 0 else 0) * if 0 = 0 then x 0 else 0) + Bad ρ (if 0 = 0 then x 0 else 0) y + if 3 = 2 then UU ρ * ((if 0 = 0 then x 0 else 0) * if 0 = 0 then x 0 else 0) + QF nD (rG ρ o) (fun a => if a = 0 then x a else 0) fun a => if a = 0 then x a else 0 else 0
  have b := add_nonneg (B hy) (B hy')
  have C (m) (hm : m < 2) := psd_all m (x := fun a => x a + ev m * x' a) (by omega) ho h0 (by omega) fun a h g => by
    --> m : ℕ;  hm : m < 2;  a : ℕ;  h : a < dim m;  g : act m o a = 0  ⊢ (fun a => x a + ev m * x' a) a = 0
    have := hx a; have := hx' a; clear * - this hm h g e hx
    --> this : o = 1 → sp a = 0 → x' a = 0
    have := hx a; unfold act at g; unfold dim at h; unfold ev; /-> h : a < if m = 2 ∨ m = 3 then nD + nD else if m = 4 then nD + 1 else nD;  g : (if m = 5 ∧ o = 1 ∨ m = 1 ∧ a = 0 ∨ m = 3 ∧ 0 < a ∧ a < nD ∨ if m < 4 ∧ nD ≤ a then o = 1 ∧ sp (a - nD) = 0 ∨ ¬(a - nD = 2 ∨ 5 ≤ a - nD) else o = 1 ∧ sp a = 0 then 0 else 1) = 0;  this : o = 1 → sp a = 0 → x a = 0  ⊢ (fun a => x a + (if m = 0 then 1 else -1) * x' a) a = 0 -/ grind
  --> C : ∀ m < 2, 0 ≤ QF (dim m) (rE ρ (rC ρ (m - 3)) m o) (fun a => x a + ev m * x' a) fun a => x a + ev m * x' a
  have c : 0 ≤ QF nD (rU ρ (rC ρ 0)) x x + QF nD (rU ρ (rC ρ 0)) x' x' + QF nD (rG ρ o) x x + QF nD (rG ρ o) x' x' +
      (QF nD (rH ρ) x x + QF nD (rH ρ) x' x' + QF nD (rX ρ o) x x' + QF nD (rX ρ o) x' x) := by
    refine (div_nonneg (add_nonneg (C 0 (by omega)) (C 1 (by omega))) two_pos.le).trans_eq ?_
    --> ⊢ ((QF (dim 0) (rE ρ (rC ρ (0 - 3)) 0 o) (fun a => x a + ev 0 * x' a) fun a => x a + ev 0 * x' a) + QF (dim 1) (rE ρ (rC ρ (1 - 3)) 1 o) (fun a => x a + ev 1 * x' a) fun a => x a + ev 1 * x' a) / 2 = …
    simp only [show dim 0 = nD from rfl, show dim 1 = nD from rfl, QF, ← sum_add_distrib, sum_div]
    refine sum_congr rfl fun a _ => sum_congr rfl fun b _ => ?_
    --> a : ℕ;  x✝¹ : a ∈ range nD;  b : ℕ;  x✝ : b ∈ range nD
    --> ⊢ (rE ρ (rC ρ (0 - 3)) 0 o a b * ((x a + ev 0 * x' a) * (x b + ev 0 * x' b)) + rE ρ (rC ρ (1 - 3)) 1 o a b * ((x a + ev 1 * x' a) * (x b + ev 1 * x' b))) / 2 = rU ρ (rC ρ 0) a b * (x a * x b) + rU ρ (rC ρ 0) a b * (x' a * x' b) + rG ρ o a b * (x a * x b) + rG ρ o a b * (x' a * x' b) + (rH ρ a b * (x a * x b) + rH ρ a b * (x' a * x' b) + rX ρ o a b * (x a * x' b) + rX ρ o a b * (x' a * x b))
    simp [rE, ev]; /-> ⊢ ((rU ρ (rC ρ 0) a b + rG ρ o a b + rH ρ a b + rX ρ o a b) * ((x a + x' a) * (x b + x' b)) + (rU ρ (rC ρ 0) a b + rG ρ o a b + rH ρ a b + -rX ρ o a b) * ((x a + -x' a) * (x b + -x' b))) / 2 = … -/ ring
  simp only [QF_U, e, if_true, show ¬ 3 = 2 by omega, if_false] at a a' b c
  --> a : 0 ≤ UU ρ * (x 0 * x 0) + Bad ρ (x 0) y' + (UU ρ * (x 0 * x 0) + QF nD (rG ρ o) x x)
  --> a' : 0 ≤ UU ρ * (x 0 * x 0) + Bad ρ (x 0) y + (UU ρ * (x 0 * x 0) + QF nD (rG ρ o) x' x')
  --> b : 0 ≤ UU ρ * (x 0 * x 0) + Bad ρ (x 0) y + 0 + (UU ρ * (x 0 * x 0) + Bad ρ (x 0) y' + 0)
  --> c : 0 ≤ UU ρ * (x 0 * x 0) + UU ρ * (x 0 * x 0) + QF nD (rG ρ o) x x + QF nD (rG ρ o) x' x' + …
  linarith [mul_nonneg (mul_nonneg ht.1 ht'.1) c, mul_nonneg (mul_nonneg ht.1 ht'.2) a, mul_nonneg (mul_nonneg ht.2 ht'.1) a', mul_nonneg (mul_nonneg ht.2 ht'.2) b]
lemma th_rg (x : ι → ℂ) (i) : 0 ≤ th x i ∧ 0 ≤ 1 - th x i := by
  have := par0; have := nn_nn x i; unfold th
  --> this✝ : 0 < par 0;  this : 0 ≤ nn x i
  --> ⊢ 0 ≤ par 0 / (par 0 + (1 + nn x i) ^ kp) ∧ 0 ≤ 1 - par 0 / (par 0 + (1 + nn x i) ^ kp)
  exact ⟨by positivity, sub_nonneg.2 (div_le_one_of_le₀ (le_add_of_nonneg_right (by positivity)) (by positivity))⟩
section
variable (ψ) (x : ι → ℂ) (i j : ι)
def Bd : ℝ := Bad ‖x i - x j‖ 1 (fun a => mm x i * pt 0 (zt ψ x i j) a) + Bad ‖x i - x j‖ 0 (fun a => mm x i * pt 1 (zt ψ x i j) a)
def PF : ℝ := UU ‖x i - x j‖ + (1 - th x i) * Bd ψ x i j + th x i * Q2 nD (rG ‖x i - x j‖) (zt ψ x i j) (zt ψ x i j) +
  th x i * th x j * (Q2 nD (fun _ => rH ‖x i - x j‖) (zt ψ x i j) (zt ψ x i j) + Q2 nD (rX ‖x i - x j‖) (zt ψ x i j) (zt ψ x j i))
lemma PF_pos : 0 ≤ SS (PF ψ x) := by
  rw [SS_sym]; refine mul_nonneg (by norm_num) (sum_nonneg fun i _ => sum_nonneg fun j _ => ?_)
  --> i : ι;  x✝¹ : i ∈ univ;  j : ι;  x✝ : j ∈ univ.erase i
  --> ⊢ 0 ≤ (fun i j => PF ψ x i j + PF ψ x j i) i j
  have A (o i j) : Ok o (pt o (zt ψ x i j)) := fun a h g => by simp [pt, h, zt, g, zz_im g]
  have B (o i j) : Ok o fun a => mm x i * pt o (zt ψ x i j) a := fun a h g => by simp [A o i j a h g]
  have C (o) (h) := pair_pos h (norm_nonneg (x i - x j)) (A o i j) (A o j i) (B o i j) (B o j i) (by simp [pt]) (th_rg x i) (th_rg x j)
  have a := C 0 (by omega); have b := C 1 (by omega)
  rw [show pt 0 (zt ψ x i j) 0 = 1 by simp [pt]] at a
  rw [show pt 1 (zt ψ x i j) 0 = 0 by simp [pt]] at b
  simp only [PF, Bd, Q2, norm_sub_rev (x j)]; linarith
def cub : ℝ := ∑ a ∈ range nD, ∑ b ∈ range nD, ∑ c ∈ range nD, (Tt 0 c a b * (rV ‖x i - x j‖ c 4 * dt (zt ψ x i j a) (zt ψ x i j b)) +
  Tt 1 a b c * (rV ‖x i - x j‖ c 4 * (zt ψ x i j a * zt ψ x i j b).re))
def ft (a : ℕ) : ℂ := if a < nD then th x i * zz ψ x i a else 1
def rot (u : ℂ) (z : ℕ → ℂ) (a : ℕ) : ℂ := z a / u ^ sp a
lemma rM_zero {ρ o b} (h : b < nD) : rM ρ o nD b = 0 := by
  have A (o) (g : o < 2) : rK ρ 0 o nD b = 0 := V_zero ((f_Kz o g nD (by omega) b (by omega)).resolve_left (by simp [h]))
  simp [rM, A]
lemma PF_eq : PF ψ x i j = rC ‖x i - x j‖ 0 + Q2 (nD + 1) (rM ‖x i - x j‖) (rot (ph (x i - x j)) (ft ψ x i)) (rot (ph (x j - x i)) (ft ψ x j)) +
    ((1 - th x i) * Bd ψ x i j + th x i * cub ψ x i j + ∑ a ∈ range nD, th x i * Jc a * rD ‖x i - x j‖ a 4 1) +
    (∑ a ∈ range nD, ∑ s ∈ range 2, (own ψ x i j a s).re) + ∑ a ∈ range nD, ∑ s ∈ range 2, (crs ψ x i j a s).re := by
  have f1 (i j a) (h : a < nD) : rot (ph (x i - x j)) (ft ψ x i) a = th x i * zt ψ x i j a := by simp [rot, ft, h, zt, mul_div_assoc]
  have f2 (u i) : rot u (ft ψ x i) nD = 1 := by simp [rot, ft]
  have z0 : zt ψ x i j 0 = 1 := zt0
  have z1 : zt ψ x i j 1 = _ := zt1
  --> z1 : zt ψ x i j 1 = ↑(ka x i)
  simp (config := {contextual := true}) only [PF, UU, cub, own, crs, Q2, QF, pt, if_true, one_ne_zero, if_false, sum_range_succ _ nD, mem_range, f1, f2, rM_zero]
  clear f1 f2
  generalize zt ψ x i j = z at *; generalize zt ψ x j i = w; generalize ‖x i - x j‖ = ρ
  --> z : ℕ → ℂ;  z0 : z 0 = 1;  z1 : z 1 = ↑(ka x i);  w : ℕ → ℂ;  ρ : ℝ  ⊢ (long)
  generalize th x i = t; generalize th x j = t'
  --> t t' : ℝ  ⊢ (long)
  have d : ∑ a ∈ range nD, (∑ c ∈ range nD, ∑ s ∈ range 2, if a = dv c s then dm c s * rV ρ c s else 0) * (z a).re =
      ∑ c ∈ range nD, ∑ s ∈ range 2, dm c s * rV ρ c s * (z (dv c s)).re := by
    simp only [sum_mul]; rw [sum_comm]; refine sum_congr rfl fun c hc => ?_
    --> c : ℕ;  hc : c ∈ range nD
    --> ⊢ ∑ x ∈ range nD, ∑ i ∈ range 2, (if x = dv c i then dm c i * rV ρ c i else 0) * (z x).re = …
    rw [sum_comm]; /-> ⊢ ∑ y ∈ range 2, ∑ x ∈ range nD, (if x = dv c y then dm c y * rV ρ c y else 0) * (z x).re = … -/ exact sum_congr rfl fun s hs => by simp [f_dv.1 c (mem_range.1 hc) s (mem_range.1 hs)]
  conv_lhs => simp only [rG, rH, rX, add_mul, sum_add_distrib, ite_mul, zero_mul, sum_ite_eq', mem_range, nDs, if_true, z0, z1, Complex.one_re,
    Complex.one_im, Complex.ofReal_re, Complex.ofReal_im, mul_one, mul_zero, sum_const_zero, add_zero, d]
  rw [← sub_eq_zero]
  have R (M B G1 G2 C K1 K2 T J O X : ℝ) : C + M + B + G1 + G2 - (C + (K1 + M + K2) + (B + T + J) + O + X) = G1 + G2 - (K1 + K2 + T + J + O + X) := by ring
  simp only [zero_mul, sum_const_zero, zero_add, Complex.one_re, Complex.one_im, mul_one, mul_zero, add_zero]
  rw [R]
  simp only [sum_range_succ, sum_range_zero, mul_sum, ← sum_add_distrib, ← sum_sub_distrib]
  refine sum_eq_zero fun a _ => ?_
  --> a : ℕ;  x✝ : a ∈ range nD  ⊢ (long)
  have e1 : ∑ b ∈ range nD, rM ρ 0 a b * ((t * z a).re * (t' * w b).re) = t * t' * ∑ b ∈ range nD, rM ρ 0 a b * ((z a).re * (w b).re) := by
    rw [mul_sum]; /-> ⊢ … = ∑ i ∈ range nD, t * t' * (rM ρ 0 a i * ((z a).re * (w i).re)) -/ exact sum_congr rfl fun _ _ => by simp; /-> x✝ : x✝¹ ∈ range nD  ⊢ rM ρ 0 a x✝¹ * (t * (z a).re * (t' * (w x✝¹).re)) = t * t' * (rM ρ 0 a x✝¹ * ((z a).re * (w x✝¹).re)) -/ ring
  have e2 : ∑ b ∈ range nD, rM ρ 1 a b * ((t * z a).im * (t' * w b).im) = t * t' * ∑ b ∈ range nD, rM ρ 1 a b * ((z a).im * (w b).im) := by
    rw [mul_sum]; /-> ⊢ … = ∑ i ∈ range nD, t * t' * (rM ρ 1 a i * ((z a).im * (w i).im)) -/ exact sum_congr rfl fun _ _ => by simp; /-> x✝ : x✝¹ ∈ range nD  ⊢ rM ρ 1 a x✝¹ * (t * (z a).im * (t' * (w x✝¹).im)) = t * t' * (rM ρ 1 a x✝¹ * ((z a).im * (w x✝¹).im)) -/ ring
  have e3 (b c) : Tt 0 c a b * (rV ρ c 4 * dt (z a) (z b)) + Tt 1 a b c * (rV ρ c 4 * (z a * z b).re) =
      Tt 0 c a b * rV ρ c 4 * ((z a).re * (z b).re) + ev 0 * Tt 1 a b c * rV ρ c 4 * ((z a).re * (z b).re) +
      Tt 0 c a b * rV ρ c 4 * ((z a).im * (z b).im) + ev 1 * Tt 1 a b c * rV ρ c 4 * ((z a).im * (z b).im) := by simp [dt, ev]; /-> ⊢ Tt 0 c a b * (rV ρ c 4 * ((z a).re * (z b).re + (z a).im * (z b).im)) + Tt 1 a b c * (rV ρ c 4 * ((z a).re * (z b).re - (z a).im * (z b).im)) = … + Tt 1 a b c * rV ρ c 4 * ((z a).re * (z b).re) + … + -(Tt 1 a b c * rV ρ c 4 * ((z a).im * (z b).im)) -/ ring
  simp only [e1, e2, e3, ← mul_sum]; simp only [sum_add_distrib, ← sum_mul]
  simp [rT, cs, ev]; ring
lemma sum_T0 {a b c} (h : sp c = sp a + sp b ∧ (a = 2 ∨ 5 ≤ a)) :
    ∑ j ∈ univ.erase i, rV ‖x i - x j‖ a 4 * dt (zt ψ x i j b) (zt ψ x i j c) = dt (zz ψ x i a * zz ψ x i b) (zz ψ x i c) := by
  rw [zz_raw (a := a) (by omega), raw_eq _ _ (by omega)]
  --> ⊢ … = dt ((∑ j ∈ univ.erase i, ↑(rV ‖x i - x j‖ a 4) * ph (x i - x j) ^ sp a) * zz ψ x i b) (zz ψ x i c)
  simp only [dt_eq, sum_mul, Complex.re_sum, ← Complex.re_ofReal_mul]
  --> ⊢ ∑ x_1 ∈ univ.erase i, (↑(rV ‖x i - x x_1‖ a 4) * (zt ψ x i x_1 b * (starRingEnd ℂ) (zt ψ x i x_1 c))).re = ∑ i_1 ∈ univ.erase i, (↑(rV ‖x i - x i_1‖ a 4) * ph (x i - x i_1) ^ sp a * zz ψ x i b * (starRingEnd ℂ) (zz ψ x i c)).re
  refine sum_congr rfl fun j _ => congrArg _ ?_
  --> j : ι;  x✝ : j ∈ univ.erase i
  --> ⊢ ↑(rV ‖x i - x j‖ a 4) * (zt ψ x i j b * (starRingEnd ℂ) (zt ψ x i j c)) = ↑(rV ‖x i - x j‖ a 4) * ph (x i - x j) ^ sp a * zz ψ x i b * (starRingEnd ℂ) (zz ψ x i c)
  have := ph_ne (x i - x j)
  --> this : ph (x i - x j) ≠ 0
  simp [zt, ph_cj, h.1, pow_add]; /-> ⊢ ↑(rV ‖x i - x j‖ a 4) * (zz ψ x i b / ph (x i - x j) ^ sp b * ((starRingEnd ℂ) (zz ψ x i c) / ((ph (x i - x j) ^ sp a)⁻¹ * (ph (x i - x j) ^ sp b)⁻¹))) = … -/ field_simp
lemma sum_T1 {a b c} (h : sp c = sp a + sp b ∧ (c = 2 ∨ 5 ≤ c)) :
    ∑ j ∈ univ.erase i, rV ‖x i - x j‖ c 4 * (zt ψ x i j a * zt ψ x i j b).re = dt (zz ψ x i a * zz ψ x i b) (zz ψ x i c) := by
  rw [zz_raw (a := c) (by omega), raw_eq _ _ (by omega)]
  --> ⊢ … = dt (zz ψ x i a * zz ψ x i b) (∑ j ∈ univ.erase i, ↑(rV ‖x i - x j‖ c 4) * ph (x i - x j) ^ sp c)
  simp only [dt_eq, map_sum, mul_sum, Complex.re_sum, ← Complex.re_ofReal_mul]
  --> ⊢ ∑ x_1 ∈ univ.erase i, (↑(rV ‖x i - x x_1‖ c 4) * (zt ψ x i x_1 a * zt ψ x i x_1 b)).re = ∑ i_1 ∈ univ.erase i, (zz ψ x i a * zz ψ x i b * (starRingEnd ℂ) (↑(rV ‖x i - x i_1‖ c 4) * ph (x i - x i_1) ^ sp c)).re
  refine sum_congr rfl fun j _ => congrArg _ ?_
  --> j : ι;  x✝ : j ∈ univ.erase i
  --> ⊢ ↑(rV ‖x i - x j‖ c 4) * (zt ψ x i j a * zt ψ x i j b) = zz ψ x i a * zz ψ x i b * (starRingEnd ℂ) (↑(rV ‖x i - x j‖ c 4) * ph (x i - x j) ^ sp c)
  simp [zt, ph_cj, h.1, pow_add]; /-> ⊢ ↑(rV ‖x i - x j‖ c 4) * (zz ψ x i a / ph (x i - x j) ^ sp a * (zz ψ x i b / ph (x i - x j) ^ sp b)) = zz ψ x i a * zz ψ x i b * (↑(rV ‖x i - x j‖ c 4) * ((ph (x i - x j) ^ sp a)⁻¹ * (ph (x i - x j) ^ sp b)⁻¹)) -/ ring
lemma sum_cub : ∑ j ∈ univ.erase i, cub ψ x i j = Q1 nD Df (zz ψ x i) (zz ψ x i) + nn x i * Q1 nD Qc (zz ψ x i) (zz ψ x i) := by
  let w (a b c) := dt (zz ψ x i a * zz ψ x i b) (zz ψ x i c)
  have F {a b c} (ha hb hc) := f_T a (mem_range.1 ha) b (mem_range.1 hb) c (mem_range.1 hc)
  --> F : ∀ {a b c : ℕ}, a ∈ range nD → b ∈ range nD → c ∈ range nD → Ts a b c + Ts b a c = 0 ∧ (Tt 0 a b c = 0 ∨ sp c = sp a + sp b ∧ (a = 2 ∨ 5 ≤ a)) ∧ (Tt 1 a b c = 0 ∨ sp c = sp a + sp b ∧ (c = 2 ∨ 5 ≤ c))
  have A : ∑ j ∈ univ.erase i, cub ψ x i j = ∑ a ∈ range nD, ∑ b ∈ range nD, ∑ c ∈ range nD, (Tt 0 c a b * w c a b + Tt 1 a b c * w a b c) := by
    unfold cub; simp only [sum_comm (s := univ.erase i)]
    --> ⊢ ∑ a ∈ range nD, ∑ a_1 ∈ range nD, ∑ y ∈ range nD, ∑ x_1 ∈ univ.erase i, (Tt 0 y a a_1 * (rV ‖x i - x x_1‖ y 4 * dt (zt ψ x i x_1 a) (zt ψ x i x_1 a_1)) + Tt 1 a a_1 y * (rV ‖x i - x x_1‖ y 4 * (zt ψ x i x_1 a * zt ψ x i x_1 a_1).re)) = …
    refine sum_congr rfl fun a ha => sum_congr rfl fun b hb => sum_congr rfl fun c hc => ?_
    --> a : ℕ;  ha : a ∈ range nD;  b : ℕ;  hb : b ∈ range nD;  c : ℕ;  hc : c ∈ range nD
    --> ⊢ ∑ x_1 ∈ univ.erase i, (Tt 0 c a b * (rV ‖x i - x x_1‖ c 4 * dt (zt ψ x i x_1 a) (zt ψ x i x_1 b)) + Tt 1 a b c * (rV ‖x i - x x_1‖ c 4 * (zt ψ x i x_1 a * zt ψ x i x_1 b).re)) = Tt 0 c a b * w c a b + Tt 1 a b c * w a b c
    rw [sum_add_distrib, ← mul_sum, ← mul_sum]; congr 1 <;> rw [mul_eq_mul_left_iff]
    --> ⊢ ∑ i_1 ∈ univ.erase i, rV ‖x i - x i_1‖ c 4 * dt (zt ψ x i i_1 a) (zt ψ x i i_1 b) = w c a b ∨ Tt 0 c a b = 0
    · exact (F hc ha hb).2.1.symm.imp_left (sum_T0 ψ x i)
    --> ⊢ ∑ i_1 ∈ univ.erase i, rV ‖x i - x i_1‖ c 4 * (zt ψ x i i_1 a * zt ψ x i i_1 b).re = w a b c ∨ Tt 1 a b c = 0
    · exact (F ha hb hc).2.2.symm.imp_left (sum_T1 ψ x i)
  have B : ∑ a ∈ range nD, ∑ b ∈ range nD, ∑ c ∈ range nD, Ts a b c * w a b c = 0 := by
    rw [← add_self_eq_zero]; nth_rw 1 [sum_comm]; simp only [← sum_add_distrib]
    --> ⊢ ∑ a ∈ range nD, ∑ a_1 ∈ range nD, ∑ x ∈ range nD, (Ts a_1 a x * w a_1 a x + Ts a a_1 x * w a a_1 x) = 0
    refine sum_eq_zero fun a ha => sum_eq_zero fun b hb => sum_eq_zero fun c hc => ?_
    --> a : ℕ;  ha : a ∈ range nD;  b : ℕ;  hb : b ∈ range nD;  c : ℕ;  hc : c ∈ range nD
    --> ⊢ Ts b a c * w b a c + Ts a b c * w a b c = 0
    rw [show w b a c = w a b c by simp only [w, mul_comm], ← add_mul, (F hb ha hc).1, zero_mul]
  have C (b c) : Qc b c * w 2 b c = nn x i * (Qc b c * dt (zz ψ x i b) (zz ψ x i c)) := by
    simp [w, zz_raw (a := 2), raw2, dt]; /-> ⊢ Qc b c * (nn x i * (zz ψ x i b).re * (zz ψ x i c).re + nn x i * (zz ψ x i b).im * (zz ψ x i c).im) = nn x i * (Qc b c * ((zz ψ x i b).re * (zz ψ x i c).re + (zz ψ x i b).im * (zz ψ x i c).im)) -/ ring
  simp only [Ts, sub_mul, add_mul, sum_add_distrib, sum_sub_distrib, ite_mul, zero_mul, sum_ite_irrel, sum_const_zero, sum_ite_eq', mem_range, nDs, if_true, C, ← mul_sum] at A B
  --> A : ∑ j ∈ univ.erase i, cub ψ x i j = ∑ x ∈ range nD, ∑ x_1 ∈ range nD, ∑ x_2 ∈ range nD, Tt 0 x_2 x x_1 * w x_2 x x_1 + ∑ x ∈ range nD, ∑ x_1 ∈ range nD, ∑ x_2 ∈ range nD, Tt 1 x x_1 x_2 * w x x_1 x_2
  --> B : ∑ x ∈ range nD, ∑ x_1 ∈ range nD, ∑ x_2 ∈ range nD, Tt 0 x x_1 x_2 * w x x_1 x_2 + ∑ x ∈ range nD, ∑ x_1 ∈ range nD, ∑ x_2 ∈ range nD, Tt 1 x x_1 x_2 * w x x_1 x_2 - ∑ x ∈ range nD, ∑ x_1 ∈ range nD, Df x x_1 * w x 0 x_1 - nn x i * ∑ i_1 ∈ range nD, ∑ i_2 ∈ range nD, Qc i_1 i_2 * dt (zz ψ x i i_1) (zz ψ x i i_2) = 0
  rw [A, sum_comm_cycle, Q1, Q1]; simp only [w, zz0, mul_one] at B ⊢; linarith
lemma mm_nn : mm x i * (1 + nn x i) = 1 := by have := nn_nn x i; unfold mm; /-> this : 0 ≤ nn x i  ⊢ 1 / (1 + nn x i) * (1 + nn x i) = 1 -/ field_simp
lemma sum_Bd : ∑ j ∈ univ.erase i, Bd ψ x i j = -par 3 * nn x i + -(mm x i + mm x i ^ 2) * Q1 nD nub (zz ψ x i) (zz ψ x i) := by
  simp only [Bd, Bad, mul_zero, zero_add, mul_one, add_assoc]
  --> ⊢ ∑ j ∈ univ.erase i, (-par 3 * rV ‖x i - x j‖ 2 4 + (∑ a ∈ range nD, ∑ a_1 ∈ range nD, nub a a_1 * (rV ‖x i - x j‖ 2 4 * (mm x i * pt 0 (zt ψ x i j) a) - 2 * rV ‖x i - x j‖ a 4) * (mm x i * pt 0 (zt ψ x i j) a_1) + ∑ a ∈ range nD, ∑ a_1 ∈ range nD, nub a a_1 * (rV ‖x i - x j‖ 2 4 * (mm x i * pt 1 (zt ψ x i j) a) - 0) * (mm x i * pt 1 (zt ψ x i j) a_1))) = …
  rw [sum_add_distrib, ← mul_sum]; congr 1
  --> ⊢ ∑ x_1 ∈ univ.erase i, (∑ a ∈ range nD, ∑ a_1 ∈ range nD, nub a a_1 * (rV ‖x i - x x_1‖ 2 4 * (mm x i * pt 0 (zt ψ x i x_1) a) - 2 * rV ‖x i - x x_1‖ a 4) * (mm x i * pt 0 (zt ψ x i x_1) a_1) + ∑ a ∈ range nD, ∑ a_1 ∈ range nD, nub a a_1 * (rV ‖x i - x x_1‖ 2 4 * (mm x i * pt 1 (zt ψ x i x_1) a) - 0) * (mm x i * pt 1 (zt ψ x i x_1) a_1)) = …
  simp only [Q1, mul_sum, ← sum_add_distrib, sum_comm (s := univ.erase i)]
  --> ⊢ ∑ a ∈ range nD, ∑ y ∈ range nD, ∑ x_1 ∈ univ.erase i, (nub a y * … * (mm x i * pt 0 (zt ψ x i x_1) y) + nub a y * … * (mm x i * pt 1 (zt ψ x i x_1) y)) = ∑ a ∈ range nD, ∑ i_1 ∈ range nD, -(mm x i + mm x i ^ 2) * (nub a i_1 * dt (zz ψ x i a) (zz ψ x i i_1))
  refine sum_congr rfl fun a ha => sum_congr rfl fun b hb => ?_
  --> a : ℕ;  ha : a ∈ range nD;  b : ℕ;  hb : b ∈ range nD
  --> ⊢ ∑ x_1 ∈ univ.erase i, (nub a b * … * (mm x i * pt 0 (zt ψ x i x_1) b) + nub a b * … * (mm x i * pt 1 (zt ψ x i x_1) b)) = -(mm x i + mm x i ^ 2) * (nub a b * dt (zz ψ x i a) (zz ψ x i b))
  obtain z | ⟨e, s, t⟩ := f_nu a (mem_range.1 ha) b (mem_range.1 hb)
  --> z : nub a b = 0
  · simp [z]
  --> e : sp b = sp a;  s : a = 2 ∨ 5 ≤ a;  t : b = 2 ∨ 5 ≤ b
  trans nub a b * (mm x i ^ 2 * dt (zz ψ x i 2 * zz ψ x i a) (zz ψ x i b) - 2 * mm x i * dt (zz ψ x i a * zz ψ x i 0) (zz ψ x i b))
  --> ⊢ … = nub a b * (mm x i ^ 2 * dt (zz ψ x i 2 * zz ψ x i a) (zz ψ x i b) - 2 * mm x i * dt (zz ψ x i a * zz ψ x i 0) (zz ψ x i b))
  · rw [← sum_T0 _ _ _ (by simp [e]), ← sum_T0 _ _ _ (by simp [e, s])]
    --> ⊢ … = nub a b * (mm x i ^ 2 * ∑ j ∈ univ.erase i, rV ‖x i - x j‖ 2 4 * dt (zt ψ x i j a) (zt ψ x i j b) - 2 * mm x i * ∑ j ∈ univ.erase i, rV ‖x i - x j‖ a 4 * dt (zt ψ x i j 0) (zt ψ x i j b))
    simp only [mul_sum, ← sum_sub_distrib]; /-> ⊢ … = ∑ i_1 ∈ univ.erase i, nub a b * (mm x i ^ 2 * (rV ‖x i - x i_1‖ 2 4 * dt (zt ψ x i i_1 a) (zt ψ x i i_1 b)) - 2 * mm x i * (rV ‖x i - x i_1‖ a 4 * dt (zt ψ x i i_1 0) (zt ψ x i i_1 b))) -/ exact sum_congr rfl fun j _ => by simp [pt, dt]; ring
  --> ⊢ nub a b * (mm x i ^ 2 * dt (zz ψ x i 2 * zz ψ x i a) (zz ψ x i b) - 2 * mm x i * dt (zz ψ x i a * zz ψ x i 0) (zz ψ x i b)) = …
  simp [zz_raw (a := 2), raw2, dt]
  --> ⊢ nub a b * (mm x i ^ 2 * (nn x i * (zz ψ x i a).re * (zz ψ x i b).re + nn x i * (zz ψ x i a).im * (zz ψ x i b).im) - 2 * mm x i * ((zz ψ x i a).re * (zz ψ x i b).re + (zz ψ x i a).im * (zz ψ x i b).im)) = (-mm x i ^ 2 + -mm x i) * (nub a b * ((zz ψ x i a).re * (zz ψ x i b).re + (zz ψ x i a).im * (zz ψ x i b).im))
  linear_combination nub a b * mm x i * ((zz ψ x i a).re * (zz ψ x i b).re + (zz ψ x i a).im * (zz ψ x i b).im) * mm_nn x i
lemma one_pos (y : ℕ → ℝ) : 0 ≤ ∑ h ∈ range 10, th x i ^ hi h * (1 - th x i) ^ hj h * mm x i ^ hl h * QF nD (Oc · · h) y y := by
  have n0 := nn_nn x i; have p := par0
  --> n0 : 0 ≤ nn x i;  p : 0 < par 0
  obtain ⟨v, v0, v1, e⟩ : ∃ v, 0 < v ∧ v ≤ 1 ∧ v ^ 2 = mm x i :=
    ⟨√(1 / (1 + nn x i)), by positivity, Real.sqrt_le_one.2 (div_le_one_of_le₀ (by linarith) (by linarith)), Real.sq_sqrt (by positivity)⟩
  obtain ⟨w, hw⟩ : ∃ w, w = par 0 * v ^ (2 * kp) := ⟨_, rfl⟩
  have w0 : 0 < w := by rw [hw]; /-> ⊢ 0 < par 0 * v ^ (2 * kp) -/ positivity
  have t : th x i = w / (w + 1) := by rw [hw, pow_mul, e, th, mm, div_pow, one_pow]; /-> ⊢ par 0 / (par 0 + (1 + nn x i) ^ kp) = par 0 * (1 / (1 + nn x i) ^ kp) / (par 0 * (1 / (1 + nn x i) ^ kp) + 1) -/ field_simp
  have b : 1 - th x i = 1 / (w + 1) := by rw [t]; field_simp; /-> ⊢ w + 1 - w = 1 -/ ring
  have := psd_all 5 (o := 0) (x := fun a => y a / v ^ hs a) (by omega) (by omega) v0.le (fun _ => v1) (by simp [Ac, act])
  --> this : 0 ≤ QF (dim 5) (rE v (rC v (5 - 3)) 5 0) (fun a => y a / v ^ hs a) fun a => y a / v ^ hs a
  refine (mul_nonneg (by positivity : 0 ≤ v ^ 4 / (w + 1) ^ 3) this).trans_eq ?_
  --> ⊢ (v ^ 4 / (w + 1) ^ 3 * QF (dim 5) (rE v (rC v (5 - 3)) 5 0) (fun a => y a / v ^ hs a) fun a => y a / v ^ hs a) = …
  change _ * QF nD (rO v) _ _ = _
  --> ⊢ (v ^ 4 / (w + 1) ^ 3 * QF nD (rO v) (fun a => y a / v ^ hs a) fun a => y a / v ^ hs a) = …
  simp only [QF, rO, sum_mul, mul_sum (range nD), mul_sum (range 10), sum_comm (s := range 10)]
  --> ⊢ ∑ a ∈ range nD, ∑ a_1 ∈ range nD, ∑ i ∈ range 10, v ^ 4 / (w + 1) ^ 3 * ((Oc a a_1 i * ∑ m ∈ range (3 - hi i - hj i + 1), ↑((3 - hi i - hj i).choose m) * par 0 ^ (hi i + m) * v ^ (he a a_1 i - 4 + 2 * kp * m)) * (y a / v ^ hs a * (y a_1 / v ^ hs a_1))) = ∑ a ∈ range nD, ∑ y_1 ∈ range nD, ∑ x_1 ∈ range 10, th x i ^ hi x_1 * (1 - th x i) ^ hj x_1 * mm x i ^ hl x_1 * (Oc a y_1 x_1 * (y a * y y_1))
  refine sum_congr rfl fun a ha => sum_congr rfl fun c hc => sum_congr rfl fun h hh => ?_
  --> a : ℕ;  ha : a ∈ range nD;  c : ℕ;  hc : c ∈ range nD;  h : ℕ;  hh : h ∈ range 10
  --> ⊢ v ^ 4 / (w + 1) ^ 3 * ((Oc a c h * ∑ m ∈ range (3 - hi h - hj h + 1), ↑((3 - hi h - hj h).choose m) * par 0 ^ (hi h + m) * v ^ (he a c h - 4 + 2 * kp * m)) * (y a / v ^ hs a * (y c / v ^ hs c))) = th x i ^ hi h * (1 - th x i) ^ hj h * mm x i ^ hl h * (Oc a c h * (y a * y c))
  rw [mem_range] at ha hc hh
  --> ha : a < nD;  hc : c < nD;  hh : h < 10
  obtain z | z := (f_he a ha c hc h hh).symm
  --> z : Oc a c h = 0
  · simp [z]
  --> z : 4 ≤ he a c h
  obtain ⟨k, hk⟩ : ∃ k, 3 = hi h + hj h + k := Nat.exists_eq_add_of_le (by interval_cases h <;> simp [hi, hj])
  have S : ∑ m ∈ range (k + 1), (k.choose m : ℕ) * par 0 ^ (hi h + m) * v ^ (he a c h - 4 + 2 * kp * m) = par 0 ^ hi h * v ^ (he a c h - 4) * (w + 1) ^ k := by
    rw [add_pow, mul_sum, hw]; /-> ⊢ … = ∑ i ∈ range (k + 1), par 0 ^ hi h * v ^ (he a c h - 4) * ((par 0 * v ^ (2 * kp)) ^ i * 1 ^ (k - i) * ↑(k.choose i)) -/ exact sum_congr rfl fun _ _ => by rw [one_pow]; /-> x✝ : x✝¹ ∈ range (k + 1)  ⊢ ↑(k.choose x✝¹) * par 0 ^ (hi h + x✝¹) * v ^ (he a c h - 4 + 2 * kp * x✝¹) = par 0 ^ hi h * v ^ (he a c h - 4) * ((par 0 * v ^ (2 * kp)) ^ x✝¹ * 1 * ↑(k.choose x✝¹)) -/ ring
  rw [show 3 - hi h - hj h = k by omega, S, pow_sub₀ _ v0.ne' z, b, t, ← e, hk, he]
  --> ⊢ v ^ 4 / (w + 1) ^ (hi h + hj h + k) * (Oc a c h * (par 0 ^ hi h * (v ^ (2 * kp * hi h + hs a + hs c + 2 * hl h) * (v ^ 4)⁻¹) * (w + 1) ^ k) * (y a / v ^ hs a * (y c / v ^ hs c))) = (w / (w + 1)) ^ hi h * (1 / (w + 1)) ^ hj h * (v ^ 2) ^ hl h * (Oc a c h * (y a * y c))
  have : w + 1 ≠ 0 := by positivity
  generalize w + 1 = d at this
  --> d : ℝ;  this : d ≠ 0
  --> ⊢ v ^ 4 / d ^ (hi h + hj h + k) * (Oc a c h * (… * d ^ k) * (y a / v ^ hs a * (y c / v ^ hs c))) = (w / d) ^ hi h * (1 / d) ^ hj h * (v ^ 2) ^ hl h * (Oc a c h * (y a * y c))
  simp only [hw, div_pow, one_pow]; field_simp; /-> ⊢ Oc a c h * par 0 ^ hi h * … * d ^ k * y a * y c * d ^ hi h * d ^ hj h = d ^ (hi h + hj h + k) * Oc a c h * y a * v ^ hs a * y c * v ^ hs c * (par 0 * v ^ (2 * kp)) ^ hi h * (v ^ 2) ^ hl h -/ ring
lemma one_body : 0 ≤ c0 - par 1 - K0 nD nD - par 8 + lin nD + ‖sc ψ i x - tc ψ i x‖ ^ 2 / 2 + par 2 * (2 * (sc ψ i x * conj (tc ψ i x)).re - 1) + par 9 * (th x i * (2 * dt (zz ψ x i 3) (zz ψ x i 3) + 2 * dt (zz ψ x i 3) (zz ψ x i 4) - 1)) +
    th x i * (∑ a ∈ range nD, 2 * Jc a * dt (zz ψ x i a) (zz ψ x i 3) + ∑ a ∈ range nD, lin a * dt (zz ψ x i a) 1 - ∑ a ∈ range nD, K0 a nD * dt (zz ψ x i a) 1) -
    th x i ^ 2 * (Q1 nD K0 (zz ψ x i) (zz ψ x i) + ∑ a ∈ range nD, par 8 * dt (zz ψ x i a) (zz ψ x i a)) -
    th x i * ∑ j ∈ univ.erase i, cub ψ x i j - (1 - th x i) * ∑ j ∈ univ.erase i, Bd ψ x i j := by
  have m0 : 0 < mm x i := by have := nn_nn x i; unfold mm; /-> this : 0 ≤ nn x i  ⊢ 0 < 1 / (1 + nn x i) -/ positivity
  have := add_nonneg (one_pos x i fun a => (zz ψ x i a).re) (one_pos x i fun a => (zz ψ x i a).im)
  --> this : 0 ≤ (∑ h ∈ range 10, th x i ^ hi h * (1 - th x i) ^ hj h * mm x i ^ hl h * QF nD (fun x1 x2 => Oc x1 x2 h) (fun a => (zz ψ x i a).re) fun a => (zz ψ x i a).re) + ∑ h ∈ range 10, th x i ^ hi h * (1 - th x i) ^ hj h * mm x i ^ hl h * QF nD (fun x1 x2 => Oc x1 x2 h) (fun a => (zz ψ x i a).im) fun a => (zz ψ x i a).im
  simp only [QF, ← sum_add_distrib, ← mul_add, ← dt.eq_1] at this
  --> this : 0 ≤ ∑ a ∈ range 10, th x i ^ hi a * (1 - th x i) ^ hj a * mm x i ^ hl a * ∑ a_1 ∈ range nD, ∑ a_2 ∈ range nD, Oc a_1 a_2 a * dt (zz ψ x i a_1) (zz ψ x i a_2)
  refine (div_nonneg this m0.le).trans_eq ?_
  --> ⊢ (∑ a ∈ range 10, th x i ^ hi a * (1 - th x i) ^ hj a * mm x i ^ hl a * ∑ a_1 ∈ range nD, ∑ a_2 ∈ range nD, Oc a_1 a_2 a * dt (zz ψ x i a_1) (zz ψ x i a_2)) / mm x i = …
  rw [sum_cub, sum_Bd, show nn x i = 1 / mm x i - 1 by simp [mm], nsq,
    show sc ψ i x = zz ψ x i 3 + zz ψ x i 4 by simp [zz], show tc ψ i x = zz ψ x i 3 - ka x i / 2 * zz ψ x i 5 by simp [zz]]
  have z1 : zz ψ x i 1 = ka x i := rfl
  have z0 : zz ψ x i 0 = 1 := zz0
  clear this; generalize zz ψ x i = z at *
  --> z : ℕ → ℂ;  z1 : z 1 = ↑(ka x i);  z0 : z 0 = 1  ⊢ (long)
  have E (c d X) (h : c < nD) (g : d < nD) : ∑ a ∈ range nD, ∑ b ∈ range nD, el a b c d X * dt (z a) (z b) = X * ((z c).re * (z d).re + (z c).im * (z d).im) := by
    simp [el, ite_and, h, g, dt]
  have E2 : ∑ a ∈ range nD, (if a < nD then par 8 * dt (z a) (z a) else 0) = ∑ a ∈ range nD, par 8 * dt (z a) (z a) :=
    sum_congr rfl fun _ h => if_pos (mem_range.1 h)
  simp [sum_range_succ, Oc, hi, hj, hl, add_mul, sub_mul, sum_add_distrib, E, E2, nDs, Q1, z0, z1]
  simp only [dt.eq_1 (z 3)]; unfold ka; field_simp; ring
end
end W
end

/-! ## The positive definite kernel and the lower bound -/
noncomputable section
namespace W
open MeasureTheory Finset ComplexConjugate Filter Topology
open Complex (I)
open scoped Real
set_option maxHeartbeats 1000000
open Numerics
variable [FF] {ι : Type} [Fintype ι] [DecidableEq ι] {ψ : (ι → ℂ) → ℂ}
lemma Lg_eq (s j l) : ∀ m, j + m < nL → Lg s j m l = LL gm s j m l := by
  induction j with
  --> ⊢ ∀ (m : ℕ), 0 + m < nL → Lg s 0 m l = LL gm s 0 m l
  | zero => intro m _; rw [Lg]; /-> m : ℕ;  a✝ : 0 + m < nL  ⊢ (if 0 = 0 then if m = l then gm / π * (2 * gm) ^ s else 0 else if 0 + m < nL then 4 * (gm * (↑s + 2 * ↑m + 1) * Lg s (0 - 1) m l - ↑m * (↑s + ↑m) * Lg s (0 - 1) (m - 1) l - gm ^ 2 * Lg s (0 - 1) (m + 1) l) else 0) = LL gm s 0 m l -/ rfl
  | succ j ih =>
    --> ih : ∀ (m : ℕ), j + m < nL → Lg s j m l = LL gm s j m l
    --> ⊢ ∀ (m : ℕ), j + 1 + m < nL → Lg s (j + 1) m l = LL gm s (j + 1) m l
    intro m h; /-> m : ℕ;  h : j + 1 + m < nL -/ rw [Lg, if_neg (by omega), if_pos h, Nat.add_sub_cancel, ih m, ih (m - 1), ih (m + 1), LL] <;> omega
lemma Hc_eq (s k q) (h : k < nA) : Fc 1 (Hc s k) s q = ∑ l ∈ range (if k < nL then nL else 1), LL (1 / (4 * be k)) s (jj k) 0 l * mo (1 / (4 * be k)) (s + l) l q := by
  by_cases g : k < nL <;> simp only [g, if_true, if_false]
  --> g : k < nL
  --> ⊢ Fc 1 (Hc s k) s q = ∑ x ∈ range nL, ↑(LL (1 / (4 * be k)) s (jj k) 0 x) * mo (1 / (4 * be k)) (s + x) x q
  · refine (sum_subset_zero_on_sdiff (range_mono nLA) (fun l hl => ?_) fun l hl => ?_).symm
    --> l : ℕ;  hl : l ∈ range nA \ range nL  ⊢ ↑(Hc s k l) * mo (bs 1 l) (s + jj l) (jj l) q = 0
    · simp only [Finset.mem_sdiff, mem_range] at hl; /-> hl : l < nA ∧ ¬l < nL -/ simp [Hc, g, hl.2]
    --> l : ℕ;  hl : l ∈ range nL
    --> ⊢ ↑(LL (1 / (4 * be k)) s (jj k) 0 l) * mo (1 / (4 * be k)) (s + l) l q = ↑(Hc s k l) * mo (bs 1 l) (s + jj l) (jj l) q
    · rw [mem_range] at hl; /-> hl : l < nL -/ simp [Hc, g, hl, jj, bs, be, Lg_eq s k l 0 g, gm]
  --> g : ¬k < nL
  --> ⊢ Fc 1 (Hc s k) s q = ∑ x ∈ range 1, ↑(LL (1 / (4 * be k)) s (jj k) 0 x) * mo (1 / (4 * be k)) (s + x) x q
  · rw [Fc, sum_eq_single_of_mem k (mem_range.2 h) fun l _ e => by simp [Hc, g, e.symm]]
    --> ⊢ ↑(Hc s k k) * mo (bs 1 k) (s + jj k) (jj k) q = …
    simp [Hc, g, jj, LL, bs]
lemma Fc_RF (o a b) (Z : ℂ) : RF (fun q => (-I) ^ ks o a b * (Z * Fc 1 (Kz 1 o a b) (ks o a b) q).re) fun r => (Z * Fc 0 (Kz 0 o a b) (ks o a b) r).re := by
  unfold Kz; generalize ks o a b = s
  --> s : ℕ
  --> ⊢ RF (fun q => (-I) ^ s * ↑(Z * Fc 1 (fun l => if 1 = 0 then Kc o a b l else ∑ k ∈ range nA, Kc o a b k * Hc s k l) s q).re) fun r => (Z * Fc 0 (fun l => if 0 = 0 then Kc o a b l else ∑ k ∈ range nA, Kc o a b k * Hc s k l) s r).re
  have this (k) (h : k ∈ range nA) : RF (fun q => (-I) ^ s * (Z * Kc o a b k * Fc 1 (Hc s k) s q).re) fun r => (Z * Kc o a b k * mo (bs 0 k) (s + jj k) (jj k) r).re := by
    rw [mem_range] at h
    --> h : k < nA
    refine ((mo_FT (be_pos h) s (jj k) (if k < nL then nL else 1) (by unfold jj; split_ifs <;> omega)).rf _).cg (fun q => ?_) fun _ => rfl
    --> q : ℂ
    --> ⊢ … = (-I) ^ s * ↑(Z * ↑(Kc o a b k) * ∑ l ∈ range (if k < nL then nL else 1), ↑(LL (1 / (4 * be k)) s (jj k) 0 l) * mo (1 / (4 * be k)) (s + l) l q).re
    rw [Hc_eq s k q h]
  refine (RF.sum _ this).cg (fun q => ?_) fun r => by simp only [Fc, if_true, mul_sum, Complex.re_sum, mul_assoc]
  --> q : ℂ  ⊢ … = ∑ a_1 ∈ range nA, (-I) ^ s * ↑(Z * ↑(Kc o a b a_1) * Fc 1 (Hc s a_1) s q).re
  rw [← mul_sum, ← Complex.ofReal_sum, ← Complex.re_sum]; congr 3
  --> ⊢ Z * … = ∑ i ∈ range nA, Z * ↑(Kc o a b i) * Fc 1 (Hc s i) s q
  simp only [Fc, one_ne_zero, if_false]; push_cast; simp only [sum_mul, mul_sum, mul_assoc]; /-> ⊢ ∑ x ∈ range nA, ∑ i ∈ range nA, Z * (↑(Kc o a b i) * (↑(Hc s i x) * mo (bs 1 x) (s + jj x) (jj x) q)) = ∑ x ∈ range nA, ∑ x_1 ∈ range nA, Z * (↑(Kc o a b x) * (↑(Hc s x x_1) * mo (bs 1 x_1) (s + jj x_1) (jj x_1) q)) -/ exact sum_comm
def sK (o a b : ℕ) : ℝ := (-1) ^ (if o = 0 then sp b - sp a else sp b)
def ZZ (o a b : ℕ) (p q : ℂ) : ℂ := sK o a b * if o = 0 then (if sp b ≤ sp a then conj p * q else p * conj q) else conj (p * q)
def pp (o : ℕ) (p q : ℂ) : ℝ := p.re * q.re + ev o * (p.im * q.im)
lemma ZZ_eq (z o a b) (p q : ℕ → ℂ) (r) : (ZZ o a b (p a) (q b) * Fc z (Kz z o a b) (ks o a b) r).re =
    sK o a b * rK ‖r‖ z o a b * pp o (rot (ph r) p a) (rot (ph r) q b) := by
  rw [Fc_pol, ZZ, mul_mul_mul_comm, ← Complex.ofReal_mul, Complex.re_ofReal_mul]; congr 1
  --> ⊢ ((if o = 0 then if sp b ≤ sp a then (starRingEnd ℂ) (p a) * q b else p a * (starRingEnd ℂ) (q b) else (starRingEnd ℂ) (p a * q b)) * ph r ^ ks o a b).re = …
  have := ph_ne r
  --> this : ph r ≠ 0
  unfold ks; split_ifs with h g
  --> h : o = 0;  g : sp b ≤ sp a
  --> ⊢ ((starRingEnd ℂ) (p a) * q b * ph r ^ (sp a - sp b + (sp b - sp a))).re = …
  · rw [show ∀ p q, pp o p q = (conj p * q).re by simp [pp, ev, h]]; congr 1
    --> ⊢ (starRingEnd ℂ) (p a) * q b * … = (starRingEnd ℂ) (rot (ph r) p a) * rot (ph r) q b
    simp [rot, ph_cj, g, pow_sub₀ _ this g]; /-> ⊢ (starRingEnd ℂ) (p a) * q b * (ph r ^ sp a * (ph r ^ sp b)⁻¹) = (starRingEnd ℂ) (p a) * ph r ^ sp a * (q b / ph r ^ sp b) -/ ring
  --> h : o = 0;  g : ¬sp b ≤ sp a
  --> ⊢ (p a * (starRingEnd ℂ) (q b) * ph r ^ (sp a - sp b + (sp b - sp a))).re = …
  · rw [show ∀ p q, pp o p q = (p * conj q).re by simp [pp, ev, h]]; congr 1
    --> ⊢ p a * (starRingEnd ℂ) (q b) * … = rot (ph r) p a * (starRingEnd ℂ) (rot (ph r) q b)
    replace g := (not_le.1 g).le
    --> g : sp a ≤ sp b
    simp [rot, ph_cj, g, pow_sub₀ _ this g]; /-> ⊢ p a * (starRingEnd ℂ) (q b) * (ph r ^ sp b * (ph r ^ sp a)⁻¹) = p a / ph r ^ sp a * ((starRingEnd ℂ) (q b) * ph r ^ sp b) -/ ring
  --> h : ¬o = 0
  --> ⊢ ((starRingEnd ℂ) (p a * q b) * ph r ^ (sp a + sp b)).re = pp o (rot (ph r) p a) (rot (ph r) q b)
  · rw [show ∀ p q, pp o p q = (conj (p * q)).re by simp [pp, ev, h, sub_eq_add_neg]]; congr 1
    --> ⊢ (starRingEnd ℂ) (p a * q b) * ph r ^ (sp a + sp b) = (starRingEnd ℂ) (rot (ph r) p a * rot (ph r) q b)
    simp [rot, ph_cj]; /-> ⊢ (starRingEnd ℂ) (p a) * (starRingEnd ℂ) (q b) * ph r ^ (sp a + sp b) = (starRingEnd ℂ) (p a) * ph r ^ sp a * ((starRingEnd ℂ) (q b) * ph r ^ sp b) -/ ring
def KK (p q : ℕ → ℂ) (r : ℂ) : ℝ := ∑ a ∈ range (nD + 1), ∑ b ∈ range (nD + 1), ∑ o ∈ range 2,
  (ZZ o a b (p a) (q b) * Fc 0 (Kz 0 o a b) (ks o a b) r).re
lemma KK_eq (p q r) : Q2 (nD + 1) (rM ‖r‖) (rot (ph r) p) (rot (-ph r) q) = -KK p q r := by
  simp only [KK, ZZ_eq, Q2, QF, ← sum_add_distrib, ← sum_neg_distrib]
  --> ⊢ ∑ x ∈ range (nD + 1), ∑ x_1 ∈ range (nD + 1), (rM ‖r‖ 0 x x_1 * (pt 0 (rot (ph r) p) x * pt 0 (rot (-ph r) q) x_1) + rM ‖r‖ 1 x x_1 * (pt 1 (rot (ph r) p) x * pt 1 (rot (-ph r) q) x_1)) = ∑ x ∈ range (nD + 1), ∑ x_1 ∈ range (nD + 1), ∑ x_2 ∈ range 2, -(sK x_2 x x_1 * rK ‖r‖ 0 x_2 x x_1 * pp x_2 (rot (ph r) p x) (rot (ph r) q x_1))
  refine sum_congr rfl fun a _ => sum_congr rfl fun b _ => ?_
  --> a : ℕ;  x✝¹ : a ∈ range (nD + 1);  b : ℕ;  x✝ : b ∈ range (nD + 1)
  --> ⊢ rM ‖r‖ 0 a b * (pt 0 (rot (ph r) p) a * pt 0 (rot (-ph r) q) b) + rM ‖r‖ 1 a b * (pt 1 (rot (ph r) p) a * pt 1 (rot (-ph r) q) b) = ∑ x ∈ range 2, -(sK x a b * rK ‖r‖ 0 x a b * pp x (rot (ph r) p a) (rot (ph r) q b))
  have e : rot (-ph r) q b = ((-1) ^ sp b : ℝ) * rot (ph r) q b := by
    simp only [rot, div_eq_mul_inv, ← inv_pow, inv_neg]; push_cast; rw [neg_pow]; /-> ⊢ q b * ((-1) ^ sp b * (ph r)⁻¹ ^ sp b) = (-1) ^ sp b * (q b * (ph r)⁻¹ ^ sp b) -/ ring
  have f : sK 0 a b = (-1) ^ min (sp a) (sp b) * (-1) ^ sp b := by
    rw [← pow_add]; apply neg_one_pow_congr; simp only [if_true, Nat.even_iff]; /-> ⊢ (sp b - sp a) % 2 = 0 ↔ (min (sp a) (sp b) + sp b) % 2 = 0 -/ omega
  simp only [pt, e, Complex.re_ofReal_mul, Complex.im_ofReal_mul, sum_range_succ, f]; simp [sK, pp, rM, ev]; ring
lemma sK_eq (o a b) : (-I) ^ ks o a b * sK o a b = (-I) ^ sp a * I ^ sp b := by
  have A (n : ℕ) : (-I) ^ n * (-1) ^ n = I ^ n := by simp [← mul_pow]
  have B (n : ℕ) : (-I) ^ n * I ^ n = 1 := by simp [← mul_pow]
  unfold ks sK; split_ifs
  --> h✝ : o = 0  ⊢ (-I) ^ (sp a - sp b + (sp b - sp a)) * ↑((-1) ^ (sp b - sp a)) = (-I) ^ sp a * I ^ sp b
  · rcases le_total (sp a) (sp b) with h | h <;> obtain ⟨k, e⟩ := Nat.exists_eq_add_of_le h <;> simp [e, pow_add]
    --> h : sp a ≤ sp b;  k : ℕ;  e : sp b = sp a + k
    --> ⊢ (-I) ^ k * (-1) ^ k = (-I) ^ sp a * (I ^ sp a * I ^ k)
    · rw [A, ← mul_assoc, B, one_mul]
    --> h : sp b ≤ sp a;  k : ℕ;  e : sp a = sp b + k  ⊢ (-I) ^ k = (-I) ^ sp b * (-I) ^ k * I ^ sp b
    · rw [mul_right_comm, B, one_mul]
  --> h✝ : ¬o = 0  ⊢ (-I) ^ (sp a + sp b) * ↑((-1) ^ sp b) = (-I) ^ sp a * I ^ sp b
  · simp [pow_add, mul_assoc, A]
def FM (q : ℂ) (P Q : ℕ → ℕ → ℂ) : ℂ := ∑ o ∈ range 2, ∑ a ∈ range (nD + 1), ∑ b ∈ range (nD + 1),
  (rK ‖q‖ 1 0 a b + ev o * rK ‖q‖ 1 1 a b : ℝ) * (P o a * conj (Q o b))
def fp (q : ℂ) (p : ℕ → ℂ) (o a : ℕ) : ℂ := (-I) ^ sp a * pt o (rot (ph q) p) a
lemma KK_RF (p p') : RF (fun q => FM q (fp q p) (fp q p')) (KK p p') := by
  refine (RF.sum _ fun a _ => .sum _ fun b _ => .sum _ fun o _ => Fc_RF o a b _).cg (fun q => ?_) fun _ => rfl
  --> q : ℂ
  --> ⊢ FM q (fp q p) (fp q p') = ∑ a ∈ range (nD + 1), ∑ a_1 ∈ range (nD + 1), ∑ a_2 ∈ range 2, (-I) ^ ks a_2 a a_1 * ↑(ZZ a_2 a a_1 (p a) (p' a_1) * Fc 1 (Kz 1 a_2 a a_1) (ks a_2 a a_1) q).re
  simp only [FM, sum_comm (s := range 2), ZZ_eq]
  --> ⊢ ∑ x ∈ range (nD + 1), ∑ y ∈ range (nD + 1), ∑ x_1 ∈ range 2, ↑(rK ‖q‖ 1 0 x y + ev x_1 * rK ‖q‖ 1 1 x y) * (fp q p x_1 x * (starRingEnd ℂ) (fp q p' x_1 y)) = ∑ x ∈ range (nD + 1), ∑ x_1 ∈ range (nD + 1), ∑ x_2 ∈ range 2, (-I) ^ ks x_2 x x_1 * ↑(sK x_2 x x_1 * rK ‖q‖ 1 x_2 x x_1 * pp x_2 (rot (ph q) p x) (rot (ph q) p' x_1))
  refine sum_congr rfl fun a _ => sum_congr rfl fun b _ => ?_
  --> a : ℕ;  x✝¹ : a ∈ range (nD + 1);  b : ℕ;  x✝ : b ∈ range (nD + 1)
  --> ⊢ ∑ x ∈ range 2, ↑(rK ‖q‖ 1 0 a b + ev x * rK ‖q‖ 1 1 a b) * (fp q p x a * (starRingEnd ℂ) (fp q p' x b)) = ∑ x ∈ range 2, (-I) ^ ks x a b * ↑(sK x a b * rK ‖q‖ 1 x a b * pp x (rot (ph q) p a) (rot (ph q) p' b))
  push_cast; simp only [← mul_assoc, sK_eq]; simp [sum_range_succ, fp, pt, pp, ev]; ring
def CF (r : ℂ) : ℝ := ∑ k ∈ range (nC + 1), wF k * ga (cm k) r
lemma CF_RF : RF (fun q => (2 * rC ‖q‖ 1 : ℝ)) CF := by
  refine (RF.sum _ fun k h => (ga_RF (cm_pos (mem_range.1 h))).mul (wF k)).cg (fun q => ?_) fun _ => rfl
  --> q : ℂ  ⊢ ↑(2 * rC ‖q‖ 1) = ∑ a ∈ range (nC + 1), ↑(wF a) * ↑(gh (cm a) q)
  norm_cast; rw [rC, mul_sum]; /-> ⊢ ∑ i ∈ range (nC + 1), 2 * (wz 1 i * rexp (-mz 1 i * ‖q‖ ^ 2)) = ∑ i ∈ range (nC + 1), wF i * gh (cm i) q -/ exact sum_congr rfl fun k _ => by simp only [wz, mz, gh, ga, one_ne_zero, if_false]; /-> k : ℕ;  x✝ : k ∈ range (nC + 1)  ⊢ 2 * (wF k * (1 / (4 * cm k) / π) / 2 * rexp (-(1 / (4 * cm k)) * ‖q‖ ^ 2)) = wF k * (1 / (4 * cm k) / π * rexp (-(1 / (4 * cm k)) * ‖q‖ ^ 2)) -/ ring
lemma FM_pos (q P) (h : ∀ a, sp a = 0 → P 1 a = 0) : 0 ≤ (FM q P P).re + rC ‖q‖ 1 * ‖P 0 nD‖ ^ 2 := by
  have A (o) (ho : o < 2) (e) := psd_all 4 (x := pt e (P o)) (by omega) ho (norm_nonneg q) (by omega) fun a _ g => by
    --> o : ℕ;  ho : o < 2;  e a : ℕ;  x✝ : a < dim 4;  g : act 4 o a = 0  ⊢ pt e (P o) a = 0
    simp [act] at g; /-> g : o = 1 ∧ sp a = 0 -/ simp [pt, g.1, h a g.2]
  --> A : ∀ o < 2, ∀ (e : ℕ), 0 ≤ QF (dim 4) (rE ‖q‖ (rC ‖q‖ (4 - 3)) 4 o) (pt e (P o)) (pt e (P o))
  refine (add_nonneg (add_nonneg (A 0 (by omega) 0) (A 0 (by omega) 1)) (add_nonneg (A 1 (by omega) 0) (A 1 (by omega) 1))).trans_eq ?_
  --> ⊢ QF (dim 4) (rE ‖q‖ (rC ‖q‖ (4 - 3)) 4 0) (pt 0 (P 0)) (pt 0 (P 0)) + QF (dim 4) (rE ‖q‖ (rC ‖q‖ (4 - 3)) 4 0) (pt 1 (P 0)) (pt 1 (P 0)) + (QF (dim 4) (rE ‖q‖ (rC ‖q‖ (4 - 3)) 4 1) (pt 0 (P 1)) (pt 0 (P 1)) + QF (dim 4) (rE ‖q‖ (rC ‖q‖ (4 - 3)) 4 1) (pt 1 (P 1)) (pt 1 (P 1))) = …
  have B (C o x) : QF (dim 4) (rE ‖q‖ C 4 o) x x = QF (nD + 1) (fun a b => rK ‖q‖ 1 0 a b + ev o * rK ‖q‖ 1 1 a b) x x + C * (x nD * x nD) :=
    (QF_add _ _ (fun a b => if a = nD ∧ b = nD then C else 0) _ _).trans (congrArg _ (by simp [QF, ite_and, dim]))
  simp only [B]; simp only [FM, Complex.re_sum, Complex.re_ofReal_mul, ← dt_eq]
  simp only [dt, QF, pt, if_true, one_ne_zero, if_false, mul_add, sum_add_distrib, sum_range_succ _ 1, sum_range_one, h nD (by simp), nsq]
  simp; ring
def Ft (p : ℕ → ℂ) : Prop := p nD = 1 ∧ ∀ a, sp a = 0 → (p a).im = 0
lemma pd (n) (x : ι → ℂ) (p : ι → ℕ → ℂ) (c) (hp : ∀ i, Ft (p i)) (hc : Ft c) : 0 ≤ ∑ i, ∑ j, KK (p i) (p j) (x i - x j) - ∑ i, pot (KK (p i) c) n (x i) -
    ∑ i, pot (fun r => KK c (p i) (-r)) n (x i) + slf (KK c c) n + Jel CF n x := by
  refine (((((HI.sum univ fun i _ => .sum univ fun j _ => (KK_RF (p i) (p j)).pp (x i) (x j)).sub (.sum univ fun i _ => (KK_RF (p i) c).pb n (x i))).sub
    (.sum univ fun i _ => (KK_RF c (p i)).bp n (x i))).add ((KK_RF c c).bb n)).add (CF_RF.jel n x)).nn fun q => ?_
  --> q : ℂ
  --> ⊢ 0 ≤ ∑ b, ∑ b_1, (FM q (fp q (p b)) (fp q (p b_1)) * (ee q (x b) * (starRingEnd ℂ) (ee q (x b_1)))).re - ∑ b, (FM q (fp q (p b)) (fp q c) * (ee q (x b) * (starRingEnd ℂ) (mh (bg n) q))).re - ∑ b, (FM q (fp q c) (fp q (p b)) * (mh (bg n) q * (starRingEnd ℂ) (ee q (x b)))).re + (FM q (fp q c) (fp q c) * (mh (bg n) q * (starRingEnd ℂ) (mh (bg n) q))).re + 2 * rC ‖q‖ 1 * ‖nu n x q‖ ^ 2 / 2
  refine (FM_pos q (fun o a => ∑ i, fp q (p i) o a * ee q (x i) - fp q c o a * mh (bg n) q) fun a h => ?_).trans_eq ?_
  --> a : ℕ;  h : sp a = 0  ⊢ ∑ i, fp q (p i) 1 a * ee q (x i) - fp q c 1 a * mh (bg n) q = 0
  · simp [fp, pt, rot, h, hc.2 a h, fun i => (hp i).2 a h]
  --> ⊢ (FM q (fun o a => ∑ i, fp q (p i) o a * ee q (x i) - fp q c o a * mh (bg n) q) fun o a => ∑ i, fp q (p i) o a * ee q (x i) - fp q c o a * mh (bg n) q).re + rC ‖q‖ 1 * ‖∑ i, fp q (p i) 0 nD * ee q (x i) - fp q c 0 nD * mh (bg n) q‖ ^ 2 = …
  congr 1
  · simp only [← Complex.re_sum, ← Complex.sub_re, ← Complex.add_re]; congr 1
    --> ⊢ … = ∑ i, ∑ i_1, FM q (fp q (p i)) (fp q (p i_1)) * (ee q (x i) * (starRingEnd ℂ) (ee q (x i_1))) - ∑ i, FM q (fp q (p i)) (fp q c) * (ee q (x i) * (starRingEnd ℂ) (mh (bg n) q)) - ∑ i, FM q (fp q c) (fp q (p i)) * (mh (bg n) q * (starRingEnd ℂ) (ee q (x i))) + FM q (fp q c) (fp q c) * …
    simp only [FM, sum_mul (range _), sum_comm (s := univ) (t := range _), ← sum_sub_distrib (s := range _), ← sum_add_distrib (s := range _)]
    refine sum_congr rfl fun o _ => sum_congr rfl fun a _ => sum_congr rfl fun b _ => ?_
    --> o : ℕ;  x✝² : o ∈ range 2;  a : ℕ;  x✝¹ : a ∈ range (nD + 1);  b : ℕ;  x✝ : b ∈ range (nD + 1)
    --> ⊢ (long)
    have this (m a b c d : ℂ) : m * (a * b) * (c * d) = m * ((a * c) * (b * d)) := by ring
    simp only [this, ← mul_sum, ← sum_mul, map_sub, map_sum, map_mul]; ring
  --> ⊢ … = 2 * rC ‖q‖ 1 * ‖nu n x q‖ ^ 2 / 2
  · simp [fp, pt, rot, hc.1, fun i => (hp i).1, nu]; /-> ⊢ rC ‖q‖ 1 * ‖∑ x_1, ee q (x x_1) - mh (bg n) q‖ ^ 2 = 2 * rC ‖q‖ 1 * ‖∑ x_1, ee q (x x_1) - mh (bg n) q‖ ^ 2 / 2 -/ ring
def g0 : ℝ := (sn 0 / 2) ^ 2
lemma sn0 : 0 < sn 0 := f_sizes.2.2.2.2.1
lemma g0_pos : 0 < g0 := pow_pos (half_pos sn0) 2
lemma Fc_dom (c s) : Dom g0 (Fc 0 c s) := .sum fun k h => (mo_dom (f_be k (mem_range.1 h)) _ _).mul _
lemma Fc_L1 (c s) (Z : ℂ) : L1 fun r => (Z * Fc 0 c s r).re :=
  ⟨(((Fc_dom c s).mul Z).int g0_pos).re, (Complex.continuous_re.comp ((Fc_dom c s).mul Z).1).measurable⟩
lemma KK_L1 (p q) : L1 (KK p q) := .sum fun _ _ => .sum fun _ _ => .sum fun _ _ => Fc_L1 ..
def n2 (p : ℕ → ℂ) : ℝ := √(∑ a ∈ range (nD + 1), ‖p a‖ ^ 2)
lemma KK_bd : ∃ C, ∀ p q r, ‖KK p q r‖ ≤ C * (n2 p * n2 q * ga g0 r) := by
  choose C H using fun c s => (Fc_dom c s).2
  --> C : (ℕ → ℝ) → ℕ → ℝ;  H : ∀ (c : ℕ → ℝ) (s : ℕ) (r : ℂ), ‖Fc 0 c s r‖ ≤ C c s * ga g0 r
  have B (p : ℕ → ℂ) {a} (h : a ∈ range (nD + 1)) : ‖p a‖ ≤ n2 p := Real.le_sqrt_of_sq_le (single_le_sum (fun a _ => sq_nonneg ‖p a‖) h)
  refine ⟨∑ a ∈ range (nD + 1), ∑ b ∈ range (nD + 1), ∑ o ∈ range 2, C (Kz 0 o a b) (ks o a b), fun p q r => ?_⟩
  --> p q : ℕ → ℂ;  r : ℂ
  --> ⊢ ‖KK p q r‖ ≤ (∑ a ∈ range (nD + 1), ∑ b ∈ range (nD + 1), ∑ o ∈ range 2, C (Kz 0 o a b) (ks o a b)) * (n2 p * n2 q * ga g0 r)
  simp only [sum_mul]
  --> ⊢ ‖KK p q r‖ ≤ ∑ x ∈ range (nD + 1), ∑ x_1 ∈ range (nD + 1), ∑ i ∈ range 2, C (Kz 0 i x x_1) (ks i x x_1) * (n2 p * n2 q * ga g0 r)
  refine norm_sum_le_of_le _ fun a ha => norm_sum_le_of_le _ fun b hb => norm_sum_le_of_le _ fun o _ => ?_
  --> a : ℕ;  ha : a ∈ range (nD + 1);  b : ℕ;  hb : b ∈ range (nD + 1);  o : ℕ;  x✝ : o ∈ range 2
  --> ⊢ ‖(ZZ o a b (p a) (q b) * Fc 0 (Kz 0 o a b) (ks o a b) r).re‖ ≤ C (Kz 0 o a b) (ks o a b) * (n2 p * n2 q * ga g0 r)
  rw [mul_left_comm]
  --> ⊢ … ≤ n2 p * n2 q * (C (Kz 0 o a b) (ks o a b) * ga g0 r)
  refine (Complex.abs_re_le_norm _).trans <| norm_mul_le_of_le (le_trans ?_ (norm_mul_le_of_le (B p ha) (B q hb))) (H ..)
  --> ⊢ ‖ZZ o a b (p a) (q b)‖ ≤ ‖p a * q b‖
  unfold ZZ sK; /-> ⊢ ‖↑((-1) ^ if o = 0 then sp b - sp a else sp b) * if o = 0 then if sp b ≤ sp a then (starRingEnd ℂ) (p a) * q b else p a * (starRingEnd ℂ) (q b) else (starRingEnd ℂ) (p a * q b)‖ ≤ ‖p a * q b‖ -/ split_ifs <;> simp
lemma int_mo {β : ℝ} (h : 0 < β) (s j : ℕ) : ∫ r, mo β (s + j) j r = (0 ^ s * (π * j.factorial / β ^ (j + 1)) : ℝ) := by
  have b0 : (β : ℂ) ≠ 0 := by simp [h.ne']
  have R (a b) : ∫ r, mo β (a + 1) b r = b / β * ∫ r, mo β a (b - 1) r := by
    have := (TT_rec h a b 0).1
    --> this : 0 * TT β a b 0 = I * (2 * ↑b * TT β a (b - 1) 0 - 2 * ↑β * TT β (a + 1) b 0)
    simp [TT, ee] at this; field_simp; /-> this : (2 * ↑b * ∫ (q : ℂ), mo β a (b - 1) q) - 2 * ↑β * ∫ (q : ℂ), mo β (a + 1) b q = 0  ⊢ (∫ (r : ℂ), mo β (a + 1) b r) * ↑β = ↑b * ∫ (r : ℂ), mo β a (b - 1) r -/ linear_combination -this / 2
  induction j with
  --> ⊢ ∫ (r : ℂ), mo β (s + 0) 0 r = ↑(0 ^ s * (π * ↑(Nat.factorial 0) / β ^ (0 + 1)))
  | zero => cases s; simp [mo, integral_complex_ofReal, int_ga h]; /-> ⊢ ∫ (r : ℂ), mo β (n✝ + 1 + 0) 0 r = ↑(0 ^ (n✝ + 1) * (π * ↑(Nat.factorial 0) / β ^ (0 + 1))) -/ simp [R]
  --> ih : ∫ (r : ℂ), mo β (s + j) j r = ↑(0 ^ s * (π * ↑j.factorial / β ^ (j + 1)))
  --> ⊢ ∫ (r : ℂ), mo β (s + (j + 1)) (j + 1) r = ↑(0 ^ s * (π * ↑(j + 1).factorial / β ^ (j + 1 + 1)))
  | succ j ih => rw [← add_assoc, R, Nat.add_sub_cancel, ih, Nat.factorial_succ]; push_cast; /-> ⊢ (↑j + 1) / ↑β * (0 ^ s * (↑π * ↑j.factorial / ↑β ^ (j + 1))) = 0 ^ s * (↑π * ((↑j + 1) * ↑j.factorial) / ↑β ^ (j + 1 + 1)) -/ ring
lemma ZZ_zero {a b} (ha : a ∈ range (nD + 1)) (hb : b ∈ range (nD + 1)) (p q) (f : ℕ → ℝ) :
    ∑ o ∈ range 2, (ZZ o a b p q * ∑ k ∈ range nA, (Kz 0 o a b k : ℂ) * (0 ^ ks o a b * f k : ℝ)).re =
      (if sp a = sp b then ∑ k ∈ range nA, Kc 0 a b k * f k else 0) * dt p q := by
  simp only [← Complex.ofReal_mul, ← Complex.ofReal_sum, Complex.re_mul_ofReal, mul_left_comm (Kz ..), ← mul_sum]
  --> ⊢ ∑ x ∈ range 2, (ZZ x a b p q).re * (0 ^ ks x a b * ∑ i ∈ range nA, Kz 0 x a b i * f i) = …
  have : 0 ^ ks 1 a b * ∑ k ∈ range nA, Kz 0 1 a b k * f k = 0 := by
    rcases f_Kz 1 (by omega) a (mem_range.1 ha) b (mem_range.1 hb) with h | h
    --> h : ¬(a = nD ∧ b < nD ∨ 1 = 1 ∧ ks 1 a b = 0)
    · rw [zero_pow (by omega), zero_mul]
    --> h : ∀ k < nA, Kc 1 a b k = 0
    · rw [sum_eq_zero fun k hk => by simp [Kz, h k (mem_range.1 hk)], mul_zero]
  rw [sum_range_succ, this, sum_range_one]; split_ifs with h
  --> h : sp a = sp b
  --> ⊢ (ZZ 0 a b p q).re * (0 ^ ks 0 a b * ∑ i ∈ range nA, Kz 0 0 a b i * f i) + (ZZ 1 a b p q).re * 0 = (∑ k ∈ range nA, Kc 0 a b k * f k) * dt p q
  · simp [ks, h, ZZ, sK, Kz, dt]; /-> ⊢ (p.re * q.re + p.im * q.im) * ∑ x ∈ range nA, Kc 0 a b x * f x = (∑ k ∈ range nA, Kc 0 a b k * f k) * (p.re * q.re + p.im * q.im) -/ ring
  --> h : ¬sp a = sp b
  --> ⊢ (ZZ 0 a b p q).re * (0 ^ ks 0 a b * ∑ i ∈ range nA, Kz 0 0 a b i * f i) + (ZZ 1 a b p q).re * 0 = 0 * dt p q
  · rw [zero_pow (by rw [ks, if_pos rfl]; omega)]; /-> ⊢ (ZZ 0 a b p q).re * (0 * ∑ i ∈ range nA, Kz 0 0 a b i * f i) + (ZZ 1 a b p q).re * 0 = 0 * dt p q -/ simp
lemma KK_zero (p q) : KK p q 0 = Q1 (nD + 1) K0 p q := by
  refine sum_congr rfl fun a ha => sum_congr rfl fun b hb => Eq.trans ?_ (ZZ_zero ha hb ..)
  --> a : ℕ;  ha : a ∈ range (nD + 1);  b : ℕ;  hb : b ∈ range (nD + 1)
  --> ⊢ ∑ o ∈ range 2, (ZZ o a b (p a) (q b) * Fc 0 (Kz 0 o a b) (ks o a b) 0).re = ∑ o ∈ range 2, (ZZ o a b (p a) (q b) * ∑ k ∈ range nA, ↑(Kz 0 o a b k) * ↑(0 ^ ks o a b * if jj k = 0 then 1 else 0)).re
  refine sum_congr rfl fun o _ => congrArg _ (congrArg _ (sum_congr rfl fun k _ => congrArg _ ?_))
  --> o : ℕ;  x✝¹ : o ∈ range 2;  k : ℕ;  x✝ : k ∈ range nA
  --> ⊢ mo (bs 0 k) (ks o a b + jj k) (jj k) 0 = ↑(0 ^ ks o a b * if jj k = 0 then 1 else 0)
  split_ifs with h <;> simp [mo, h]
lemma KK_int (p q) : ∫ r, KK p q r = Q1 (nD + 1) IK p q := by
  refine (HI.sum _ fun a _ => .sum _ fun b _ => .sum _ fun o _ => ⟨(Fc_L1 ..).i, integral_re (((Fc_dom ..).mul _).int g0_pos)⟩).2.trans ?_
  --> ⊢ ∑ b ∈ range (nD + 1), ∑ b_1 ∈ range (nD + 1), ∑ b_2 ∈ range 2, RCLike.re (∫ (x : ℂ), ZZ b_2 b b_1 (p b) (q b_1) * Fc 0 (Kz 0 b_2 b b_1) (ks b_2 b b_1) x) = Q1 (nD + 1) IK p q
  refine sum_congr rfl fun a ha => sum_congr rfl fun b hb => Eq.trans (sum_congr rfl fun o _ => congrArg Complex.re ?_) (ZZ_zero ha hb ..)
  --> a : ℕ;  ha : a ∈ range (nD + 1);  b : ℕ;  hb : b ∈ range (nD + 1);  o : ℕ;  x✝ : o ∈ range 2
  --> ⊢ ∫ (x : ℂ), ZZ o a b (p a) (q b) * Fc 0 (Kz 0 o a b) (ks o a b) x = ZZ o a b (p a) (q b) * ∑ k ∈ range nA, ↑(Kz 0 o a b k) * ↑(0 ^ ks o a b * (π * ↑(jj k).factorial / be k ^ (jj k + 1)))
  rw [integral_const_mul]; congr 1
  --> ⊢ ∫ (a_1 : ℂ), Fc 0 (Kz 0 o a b) (ks o a b) a_1 = …
  refine (integral_finset_sum _ fun k h => (mo_int (be_pos (mem_range.1 h)) _ _).const_mul _).trans (sum_congr rfl fun k h => ?_)
  --> k : ℕ;  h : k ∈ range nA  ⊢ ∫ (a_1 : ℂ), ↑(Kz 0 o a b k) * mo (be k) (ks o a b + jj k) (jj k) a_1 = …
  rw [integral_const_mul, int_mo (be_pos (mem_range.1 h))]
lemma jensen {a b : ℝ} (h : a ≤ b) (r) : (b - a) * ga ((a ^ 2 + a * b + b ^ 2) / 3) r ≤ ∫ s in a..b, ga (s ^ 2) r := by
  obtain ⟨m, hm⟩ : ∃ m, (a ^ 2 + a * b + b ^ 2) / 3 = m := ⟨_, rfl⟩
  rw [hm]
  --> ⊢ (b - a) * ga m r ≤ ∫ (s : ℝ) in a..b, ga (s ^ 2) r
  refine le_of_eq_of_le ?_ (intervalIntegral.integral_mono (f := fun s => ga m r * ((m - s ^ 2) * ‖r‖ ^ 2 + 1)) h
    (Continuous.intervalIntegrable (by fun_prop) _ _) (Continuous.intervalIntegrable (by fun_prop) _ _) fun s => ?_)
  --> ⊢ (b - a) * ga m r = ∫ (u : ℝ) in a..b, ga m r * ((m - u ^ 2) * ‖r‖ ^ 2 + 1)
  · generalize ga m r = g; subst hm
    --> g : ℝ  ⊢ (b - a) * g = ∫ (u : ℝ) in a..b, g * (((a ^ 2 + a * b + b ^ 2) / 3 - u ^ 2) * ‖r‖ ^ 2 + 1)
    rw [intervalIntegral.integral_const_mul, intervalIntegral.integral_add (Continuous.intervalIntegrable (by fun_prop) _ _) (by simp)]; simp; /-> ⊢ (b - a) * g = g * ((((b - a) * a ^ 2 + a * ((b - a) * b) + (b - a) * b ^ 2) / 3 - (b ^ 3 - a ^ 3) / (2 + 1)) * ‖r‖ ^ 2 + (b - a)) -/ ring
  --> s : ℝ  ⊢ (fun s => ga m r * ((m - s ^ 2) * ‖r‖ ^ 2 + 1)) s ≤ ga (s ^ 2) r
  · refine (mul_le_mul_of_nonneg_left (Real.add_one_le_exp _) (ga_pos _ _).le).trans_eq ?_
    --> ⊢ ga m r * rexp ((m - s ^ 2) * ‖r‖ ^ 2) = ga (s ^ 2) r
    simp only [ga, ← Real.exp_add]; congr 1; /-> ⊢ -m * ‖r‖ ^ 2 + (m - s ^ 2) * ‖r‖ ^ 2 = -s ^ 2 * ‖r‖ ^ 2 -/ ring
def rest (r : ℂ) : ℝ := 1 / sB * vS (sn 0) r - CF r
lemma rest_ge {r} (h : r ≠ 0) : 2 * rC ‖r‖ 0 ≤ rest r := by
  have A (n) (hn : n ≤ nC) : ∑ k ∈ range n, (sn (k + 1) - sn k) * ga (cm k) r + ∫ s in Set.Ioi (sn n), ga (s ^ 2) r ≤ ∫ s in Set.Ioi (sn 0), ga (s ^ 2) r := by
    induction n with
    --> hn : 0 ≤ nC
    --> ⊢ ∑ k ∈ range 0, (sn (k + 1) - sn k) * ga (cm k) r + … ≤ ∫ (s : ℝ) in Set.Ioi (sn 0), ga (s ^ 2) r
    | zero => simp
    | succ n ih =>
      --> ih : n ≤ nC → ∑ k ∈ range n, (sn (k + 1) - sn k) * ga (cm k) r + ∫ (s : ℝ) in Set.Ioi (sn n), ga (s ^ 2) r ≤ ∫ (s : ℝ) in Set.Ioi (sn 0), ga (s ^ 2) r
      --> hn : n + 1 ≤ nC
      --> ⊢ ∑ k ∈ range (n + 1), (sn (k + 1) - sn k) * ga (cm k) r + ∫ (s : ℝ) in Set.Ioi (sn (n + 1)), ga (s ^ 2) r ≤ …
      rw [sum_range_succ, cm, if_pos (by omega)]
      --> ⊢ ∑ x ∈ range n, (sn (x + 1) - sn x) * ga (cm x) r + (sn (n + 1) - sn n) * ga ((sn n ^ 2 + sn n * sn (n + 1) + sn (n + 1) ^ 2) / 3) r + … ≤ …
      linarith [ih (by omega), jensen (f_sn n hn).le r, intervalIntegral.integral_interval_add_Ioi (a := sn n) (b := sn (n + 1)) (ga_is h).integrableOn (ga_is h).integrableOn]
  have B := (le_add_of_nonneg_right (integral_nonneg fun _ => (ga_pos _ _).le)).trans (A nC le_rfl)
  --> B : ∑ k ∈ range nC, (sn (k + 1) - sn k) * ga (cm k) r ≤ ∫ (s : ℝ) in Set.Ioi (sn 0), ga (s ^ 2) r
  have := sB_pos
  --> this : 0 < sB
  rw [rest, vS_eq sn0 h]; grw [← B]
  --> ⊢ 2 * rC ‖r‖ 0 ≤ 1 / sB * (2 / √π * ∑ k ∈ range nC, (sn (k + 1) - sn k) * ga (cm k) r) - CF r
  rw [le_sub_iff_add_le, rC, CF, mul_sum, ← sum_add_distrib, sum_range_succ, ← add_zero (1 / sB * _), mul_sum, mul_sum]
  --> ⊢ ∑ x ∈ range nC, (2 * (wz 0 x * rexp (-mz 0 x * ‖r‖ ^ 2)) + wF x * ga (cm x) r) + (2 * (wz 0 nC * rexp (-mz 0 nC * ‖r‖ ^ 2)) + wF nC * ga (cm nC) r) ≤ ∑ i ∈ range nC, 1 / sB * (2 / √π * ((sn (i + 1) - sn i) * ga (cm i) r)) + 0
  refine add_le_add (sum_le_sum fun k hk => le_of_eq ?_) (le_of_eq ?_)
  --> k : ℕ;  hk : k ∈ range nC
  --> ⊢ 2 * (wz 0 k * rexp (-mz 0 k * ‖r‖ ^ 2)) + wF k * ga (cm k) r = 1 / sB * (2 / √π * ((sn (k + 1) - sn k) * ga (cm k) r))
  · rw [mem_range] at hk; simp only [wz, mz, wR, wF, cw, hk, hk.ne, if_true, if_false, ga, kc, sB]; /-> hk : k < nC  ⊢ 2 * ((if siz 6 ≤ k then 1 / √0.14 * (2 / √π) * (sn (k + 1) - sn k) else 0) / 2 * rexp (-cm k * ‖r‖ ^ 2)) + (if siz 6 ≤ k then 0 else 1 / √0.14 * (2 / √π) * (sn (k + 1) - sn k)) * rexp (-cm k * ‖r‖ ^ 2) = 1 / √0.14 * (2 / √π * ((sn (k + 1) - sn k) * rexp (-cm k * ‖r‖ ^ 2))) -/ split_ifs <;> ring
  --> ⊢ 2 * (wz 0 nC * rexp (-mz 0 nC * ‖r‖ ^ 2)) + wF nC * ga (cm nC) r = 0
  · simp only [wz, mz, wR, wF, if_true, ga]; /-> ⊢ 2 * (par 7 / 2 * rexp (-cm nC * ‖r‖ ^ 2)) + -par 7 * rexp (-cm nC * ‖r‖ ^ 2) = 0 -/ ring
lemma CF_L1 : L1 CF := .sum fun _ h => (L1.ga (cm_pos (mem_range.1 h))).mul _
lemma rest_L1 : L1 rest := ((vS_L1 sn0).1.mul _).sub CF_L1
lemma rest_df : ∃ C, ∀ n z, -C * df (ga g0) n z ≤ df rest n z := by
  refine ⟨∑ k ∈ range (nC + 1), |wF k|, rest_L1.df_ge (.ga g0_pos) _ fun r h => ?_⟩
  --> r : ℂ;  h : r ≠ 0  ⊢ (-∑ k ∈ range (nC + 1), |wF k|) * ga g0 r ≤ rest r
  have : CF r ≤ (∑ k ∈ range (nC + 1), |wF k|) * ga g0 r := by
    rw [sum_mul]; /-> ⊢ CF r ≤ ∑ i ∈ range (nC + 1), |wF i| * ga g0 r -/ exact sum_le_sum fun k h => mul_le_mul (le_abs_self _) (ga_mono (f_cm k (mem_range.1 h)).le r) (ga_pos _ _).le (abs_nonneg _)
  rw [rest]; /-> ⊢ (-∑ k ∈ range (nC + 1), |wF k|) * ga g0 r ≤ 1 / sB * vS (sn 0) r - CF r -/ linarith [mul_nonneg (one_div_pos.2 sB_pos).le (vS_nn sn0 h)]
def cc (a : ℕ) : ℂ := cb a
lemma c0_eq : c0 = rest 0 / 2 - rho * (∫ r, rest r) / 2 - rho * ∫ r, KK cc cc r := by
  have := ((HI.mul ⟨(vS_L1 sn0).1.i, (vS_L1 sn0).2⟩ (1 / sB)).sub (.sum (range (nC + 1)) fun k h =>
    .mul ⟨(L1.ga (cm_pos (mem_range.1 h))).i, int_ga (cm_pos (mem_range.1 h))⟩ (wF k))).2
  --> this : ∫ (x : ℂ), (fun x => 1 / sB * vS (sn 0) x - ∑ b ∈ range (nC + 1), wF b * ga (cm b) x) x = 1 / sB * (2 / √π * (π / sn 0)) - ∑ b ∈ range (nC + 1), wF b * (π / cm b)
  rw [show ∫ r, rest r = _ from this, KK_int, c0, rest, vS_zero sn0, show rh = rho from rfl]
  --> ⊢ -kc * (sn 0 + rho * (π / sn 0)) / 2 + (∑ k ∈ range (nC + 1), wF k * (rho * (π / cm k) - 1)) / 2 - rho * ∑ a ∈ range (nD + 1), ∑ b ∈ range (nD + 1), IK a b * (cb a * cb b) = (1 / sB * -(2 / √π * sn 0) - CF 0) / 2 - rho * (1 / sB * (2 / √π * (π / sn 0)) - ∑ b ∈ range (nC + 1), wF b * (π / cm b)) / 2 - rho * Q1 (nD + 1) IK cc cc
  simp [Q1, dt, cc, CF, kc, sB, mul_sub, mul_left_comm (wF _) rho, ← mul_sum]; /-> ⊢ -((√0.14)⁻¹ * (2 / √π) * (sn 0 + rho * (π / sn 0))) / 2 + (rho * ∑ i ∈ range (nC + 1), wF i * (π / cm i) - ∑ x ∈ range (nC + 1), wF x) / 2 = (-((√0.14)⁻¹ * (2 / √π * sn 0)) - ∑ x ∈ range (nC + 1), wF x) / 2 - (rho * ((√0.14)⁻¹ * (2 / √π * (π / sn 0))) - rho * …) / 2 -/ ring
lemma lin_eq (p) : rho * (∫ r, KK p cc r) + rho * (∫ r, KK cc p (-r)) = ∑ a ∈ range (nD + 1), lin a * dt (p a) 1 := by
  rw [integral_neg_eq_self (KK cc p), KK_int, KK_int, Q1, Q1]; nth_rw 2 [sum_comm]
  --> ⊢ rho * ∑ a ∈ range (nD + 1), ∑ b ∈ range (nD + 1), IK a b * dt (p a) (cc b) + rho * ∑ y ∈ range (nD + 1), ∑ x ∈ range (nD + 1), IK x y * dt (cc x) (p y) = …
  simp only [lin, mul_sum, sum_mul, ← sum_add_distrib, show rh = rho from rfl]
  --> ⊢ ∑ x ∈ range (nD + 1), ∑ x_1 ∈ range (nD + 1), (rho * (IK x x_1 * dt (p x) (cc x_1)) + rho * (IK x_1 x * dt (cc x_1) (p x))) = ∑ x ∈ range (nD + 1), ∑ i ∈ range (nD + 1), rho * ((IK x i + IK i x) * cb i) * dt (p x) 1
  exact sum_congr rfl fun _ _ => sum_congr rfl fun _ _ => by simp [dt, cc]; /-> x✝³ : ℕ;  x✝² : x✝³ ∈ range (nD + 1);  x✝¹ : ℕ;  x✝ : x✝¹ ∈ range (nD + 1)  ⊢ rho * (IK x✝³ x✝¹ * ((p x✝³).re * cb x✝¹)) + rho * (IK x✝¹ x✝³ * (cb x✝¹ * (p x✝³).re)) = rho * ((IK x✝³ x✝¹ + IK x✝¹ x✝³) * cb x✝¹) * (p x✝³).re -/ ring
lemma classical_bd : ∀ᶠ n : ℕ in atTop, ∀ (x : Fin (n ^ 2) → ℂ) (p : Fin (n ^ 2) → ℕ → ℂ), Inj x → (∀ i, Ft (p i)) →
    SS (fun i j => rC ‖x i - x j‖ 0 + -KK (p i) (p j) (x i - x j)) +
      ∑ i, (c0 - KK (p i) (p i) 0 + ∑ a ∈ range (nD + 1), lin a * dt (p i a) 1 - par 8 * n2 (p i) ^ 2) ≤ 1 / sB * Jel cou n x := by
  obtain ⟨C, hC⟩ := KK_bd
  --> C : ℝ;  hC : ∀ (p q : ℕ → ℂ) (r : ℂ), ‖KK p q r‖ ≤ C * (n2 p * n2 q * ga g0 r)
  obtain ⟨D, hD⟩ := rest_df
  --> D : ℝ;  hD : ∀ (n : ℕ) (z : ℂ), -D * df (ga g0) n z ≤ df rest n z
  have e0 : 0 < par 8 := f_sizes.2.2.2.2.2
  have G := L1.ga g0_pos
  --> G : L1 (ga g0)
  obtain ⟨M, M0, hM⟩ : ∃ M, 0 < M ∧ ∀ n z p, -(M * df (ga g0) n z) - par 8 / 2 * n2 p ^ 2 ≤ df rest n z - df (KK p cc) n z - df (fun r => KK cc p (-r)) n z := by
    obtain ⟨B, hB⟩ : ∃ C, ∀ n z, |df (ga g0) n z| ≤ C := ⟨_, fun n z => G.df_eq n z ▸ G.set_le _ z⟩
    refine ⟨max 1 (D + 2 * (C * n2 cc) ^ 2 / par 8 * B), by positivity, fun n z p => ?_⟩
    --> n : ℕ;  z : ℂ;  p : ℕ → ℂ
    --> ⊢ -(max 1 (D + 2 * (C * n2 cc) ^ 2 / par 8 * B) * df (ga g0) n z) - par 8 / 2 * n2 p ^ 2 ≤ …
    have A {k} (h : L1 k) (c) (g : ∀ r, ‖k r‖ ≤ c * ga g0 r) : df k n z ≤ c * df (ga g0) n z := by
      rw [h.df_eq, G.df_eq, ← integral_const_mul]
      --> ⊢ ∫ (t : T2) in (Om n)ᶜ, k (z - lat t) ≤ ∫ (a : T2) in (Om n)ᶜ, c * ga g0 (z - lat a)
      exact setIntegral_mono (h.ilat z).integrableOn ((G.mul c).ilat z).integrableOn fun _ => (le_abs_self _).trans (g _)
    have a := A (KK_L1 p cc) (C * n2 cc * n2 p) fun r => (hC ..).trans_eq (by ring)
    --> a : df (KK p cc) n z ≤ C * n2 cc * n2 p * df (ga g0) n z
    have b := A (k := fun r => KK cc p (-r)) ⟨(KK_L1 ..).i.comp_neg, (KK_L1 ..).m.comp measurable_neg⟩ (C * n2 cc * n2 p)
      fun r => (hC ..).trans_eq (by simp only [ga, norm_neg]; /-> r : ℂ  ⊢ C * (n2 cc * n2 p * rexp (-g0 * ‖r‖ ^ 2)) = C * n2 cc * n2 p * rexp (-g0 * ‖r‖ ^ 2) -/ ring)
    --> b : df (fun r => KK cc p (-r)) n z ≤ C * n2 cc * n2 p * df (ga g0) n z
    have c := hD n z; have d := (le_abs_self _).trans (hB n z)
    --> c : -D * df (ga g0) n z ≤ df rest n z;  d : df (ga g0) n z ≤ B
    have e : 0 ≤ df (ga g0) n z := G.df_eq n z ▸ integral_nonneg fun _ => (ga_pos _ _).le
    generalize df (ga g0) n z = δ at *; generalize C * n2 cc = E at *
    --> δ : ℝ;  A : ∀ {k : ℂ → ℝ}, L1 k → ∀ (c : ℝ), (∀ (r : ℂ), ‖k r‖ ≤ c * ga g0 r) → df k n z ≤ c * δ
    --> c : -D * δ ≤ df rest n z;  d : δ ≤ B;  e : 0 ≤ δ;  E : ℝ;  a : df (KK p cc) n z ≤ E * n2 p * δ
    --> b : df (fun r => KK cc p (-r)) n z ≤ E * n2 p * δ
    --> ⊢ -(max 1 (D + 2 * E ^ 2 / par 8 * B) * δ) - par 8 / 2 * n2 p ^ 2 ≤ …
    grw [← le_max_right, ← d]
    --> ⊢ -((D + 2 * E ^ 2 / par 8 * δ) * δ) - par 8 / 2 * n2 p ^ 2 ≤ …
    have : 2 * E ^ 2 / par 8 * δ * δ + par 8 / 2 * n2 p ^ 2 - 2 * E * n2 p * δ = (2 * E * δ - par 8 * n2 p) ^ 2 / (2 * par 8) := by field_simp; /-> ⊢ 2 ^ 2 * E ^ 2 * δ ^ 2 + par 8 ^ 2 * n2 p ^ 2 - 2 ^ 2 * E * par 8 * δ * n2 p = (2 * E * δ - par 8 * n2 p) ^ 2 -/ ring
    linarith [le_of_le_of_eq (by positivity : 0 ≤ (2 * E * δ - par 8 * n2 p) ^ 2 / (2 * par 8)) this.symm]
  have k0 := one_div_pos.2 sB_pos
  --> k0 : 0 < 1 / sB
  have e1 : 0 < par 8 / 8 := by positivity
  filter_upwards [count (half_pos sn0) (div_pos (lt_min e1 k0) M0), rest_L1.self e1, (KK_L1 cc cc).self e1] with n a b c x p hx hp
  --> n : ℕ
  --> a : ∀ (x : Fin (n ^ 2) → ℂ), ∑ i, df (ga ((sn 0 / 2) ^ 2)) n (x i) ≤ min (par 8 / 8) (1 / sB) / M * (↑n ^ 2 + Jel (vL (2 * (sn 0 / 2))) n x)
  --> b : |↑n ^ 2 * (rho * ∫ (r : ℂ), rest r) - slf rest n| ≤ par 8 / 8 * ↑n ^ 2
  --> c : |↑n ^ 2 * (rho * ∫ (r : ℂ), KK cc cc r) - slf (KK cc cc) n| ≤ par 8 / 8 * ↑n ^ 2
  --> x : Fin (n ^ 2) → ℂ;  p : Fin (n ^ 2) → ℕ → ℂ;  hx : Inj x;  hp : ∀ (i : Fin (n ^ 2)), Ft (p i)
  replace a := mul_le_mul_of_nonneg_left (a x) M0.le
  --> a : M * … ≤ M * (min (par 8 / 8) (1 / sB) / M * …)
  rw [← mul_assoc, mul_div_cancel₀ _ M0.ne', mul_div_cancel₀ _ two_ne_zero, ← g0] at a
  --> a : M * ∑ i, df (ga g0) n (x i) ≤ min (par 8 / 8) (1 / sB) * (↑n ^ 2 + Jel (vL (sn 0)) n x)
  have d := pd n x p cc hp ⟨by simp [cc, f_cb], by simp [cc]⟩
  --> d : 0 ≤ ∑ i, ∑ j, KK (p i) (p j) (x i - x j) - ∑ i, pot (KK (p i) cc) n (x i) - ∑ i, pot (fun r => KK cc (p i) (-r)) n (x i) + slf (KK cc cc) n + Jel CF n x
  have e : 1 / sB * Jel (vS (sn 0)) n x = Jel rest n x + Jel CF n x := by
    rw [← Jel_mul, ← Jel_add rest_L1.ok CF_L1.ok]; /-> ⊢ Jel (fun r => 1 / sB * vS (sn 0) r) n x = Jel (fun r => rest r + CF r) n x -/ simp [rest]
  have f := sum_le_sum fun i (_ : i ∈ univ) => hM n (x i) (p i)
  --> f : ∑ i, (-(M * df (ga g0) n (x i)) - par 8 / 2 * n2 (p i) ^ 2) ≤ ∑ i, (df rest n (x i) - df (KK (p i) cc) n (x i) - df (fun r => KK cc (p i) (-r)) n (x i))
  have g := sum_le_sum fun i (_ : i ∈ univ) => sum_le_sum fun j (h : j ∈ univ.erase i) => rest_ge (hx i j (ne_of_mem_erase h))
  --> g : ∑ i, ∑ i_1 ∈ univ.erase i, 2 * rC ‖x i - x i_1‖ 0 ≤ ∑ i, ∑ i_1 ∈ univ.erase i, rest (x i - x i_1)
  have h := sum_le_sum fun i (_ : i ∈ univ) => show 1 ≤ n2 (p i) ^ 2 by
    rw [n2, Real.sq_sqrt (by positivity), sum_range_succ, (hp i).1]; simp; /-> ⊢ 0 ≤ ∑ x ∈ range nD, ‖p i x‖ ^ 2 -/ positivity
  --> h : ∑ i, 1 ≤ ∑ i, n2 (p i) ^ 2
  rw [Jel_split sn0, mul_add, e, Jel.eq_1 rest, c0_eq]
  --> ⊢ … + ∑ i, ((rest 0 / 2 - (rho * ∫ (r : ℂ), rest r) / 2 - rho * ∫ (r : ℂ), KK cc cc r) - KK (p i) (p i) 0 + … - par 8 * n2 (p i) ^ 2) ≤ 1 / sB * Jel (vL (sn 0)) n x + ((∑ i, ∑ j, rest (x i - x j)) / 2 - ∑ i, pot rest n (x i) + slf rest n / 2 + Jel CF n x)
  generalize df (ga g0) n = δ at *
  --> δ : ℂ → ℝ;  a : M * ∑ i, δ (x i) ≤ min (par 8 / 8) (1 / sB) * (↑n ^ 2 + Jel (vL (sn 0)) n x)
  --> f : ∑ i, (-(M * δ (x i)) - par 8 / 2 * n2 (p i) ^ 2) ≤ …
  simp only [SS, ← lin_eq, df, sum_erase_eq_sub (mem_univ _), sub_self, sum_add_distrib, sum_sub_distrib, sum_neg_distrib, sum_const, card_univ, Fintype.card_fin,
    nsmul_eq_mul, ← mul_sum, Nat.cast_pow] at f g h ⊢
  --> f : -(M * ∑ i, δ (x i)) - par 8 / 2 * ∑ i, n2 (p i) ^ 2 ≤ ↑n ^ 2 * (rho * ∫ (r : ℂ), rest r) - ∑ x_1, pot rest n (x x_1) - ((rho * ∑ i, ∫ (r : ℂ), KK (p i) cc r) - ∑ x_1, pot (KK (p x_1) cc) n (x x_1)) - ((rho * ∑ i, ∫ (r : ℂ), KK cc (p i) (-r)) - ∑ x_1, pot (fun r => KK cc (p x_1) (-r)) n (x x_1))
  --> g : 2 * ∑ i, ∑ i_1, rC ‖x i - x i_1‖ 0 - ↑n ^ 2 * (2 * rC ‖0‖ 0) ≤ ∑ x_1, ∑ i, rest (x x_1 - x i) - ↑n ^ 2 * rest 0
  --> h : ↑n ^ 2 * 1 ≤ ∑ i, n2 (p i) ^ 2
  --> ⊢ ∑ x_1, ∑ x_2, rC ‖x x_1 - x x_2‖ 0 + -∑ x_1, ∑ x_2, KK (p x_1) (p x_2) (x x_1 - x x_2) - (↑n ^ 2 * rC ‖0‖ 0 + -∑ x, KK (p x) (p x) 0) + (↑n ^ 2 * (rest 0 / 2) - ↑n ^ 2 * ((rho * ∫ (r : ℂ), rest r) / 2) - ↑n ^ 2 * (rho * ∫ (r : ℂ), KK cc cc r) - ∑ x, KK (p x) (p x) 0 + ((rho * ∑ i, ∫ (r : ℂ), KK (p i) cc r) + rho * ∑ i, ∫ (r : ℂ), KK cc (p i) (-r)) - par 8 * ∑ i, n2 (p i) ^ 2) ≤ …
  linarith [(abs_le.1 b).2, (abs_le.1 c).1, mul_le_mul_of_nonneg_right (min_le_left (par 8 / 8) (1 / sB)) (sq_nonneg (n:ℝ)),
    mul_le_mul_of_nonneg_right (min_le_right (par 8 / 8) (1 / sB)) (long_nn sn0 n x), mul_le_mul_of_nonneg_left h e0.le, mul_nonneg e0.le (sq_nonneg (n:ℝ))]
attribute [local congr] sum_cg in
lemma one_body' (x : ι → ℂ) (i) : par 1 + ∑ j ∈ univ.erase i, ((1 - th x i) * Bd ψ x i j + th x i * cub ψ x i j + ∑ a ∈ range nD, th x i * Jc a * rD ‖x i - x j‖ a 4 1) ≤
    (c0 - KK (ft ψ x i) (ft ψ x i) 0 + ∑ a ∈ range (nD + 1), lin a * dt (ft ψ x i a) 1 - par 8 * n2 (ft ψ x i) ^ 2) +
    ‖sc ψ i x - tc ψ i x‖ ^ 2 / 2 + (par 2 * (2 * (sc ψ i x * conj (tc ψ i x)).re - 1) + par 9 * (th x i * (2 * dt (zz ψ x i 3) (zz ψ x i 3) + 2 * dt (zz ψ x i 3) (zz ψ x i 4) - 1)) +
    ∑ a ∈ range nD, th x i * Jc a * (∑ j ∈ univ.erase i, rD ‖x i - x j‖ a 4 1 + 2 * dt (zz ψ x i a) (zz ψ x i 3))) := by
  have K (a) (h : a < nD) : K0 nD a = 0 := by
    rw [K0, sum_eq_zero fun k hk => ?_]; /-> ⊢ (if sp nD = sp a then 0 else 0) = 0 -/ simp
    --> k : ℕ;  hk : k ∈ range nA  ⊢ (Kc 0 nD a k * if jj k = 0 then 1 else 0) = 0
    rw [(f_Kz 0 (by omega) nD (by omega) a (by omega)).resolve_left (by simp [h]) k (mem_range.1 hk), zero_mul]
  have f1 (a) (h : a < nD) : ft ψ x i a = th x i * zz ψ x i a := if_pos h
  have f2 : ft ψ x i nD = 1 := if_neg (lt_irrefl _)
  have d1 (t : ℝ) (z w) : dt (t * z) w = t * dt z w := by simp [dt]; /-> ⊢ t * z.re * w.re + t * z.im * w.im = t * (z.re * w.re + z.im * w.im) -/ ring
  have d2 (t : ℝ) (z w) : dt z (t * w) = t * dt z w := by simp [dt]; /-> ⊢ z.re * (t * w.re) + z.im * (t * w.im) = t * (z.re * w.re + z.im * w.im) -/ ring
  have d3 (z : ℂ) : ‖z‖ ^ 2 = dt z z := by rw [nsq, dt]; /-> ⊢ z.re ^ 2 + z.im ^ 2 = z.re * z.re + z.im * z.im -/ ring
  have := one_body ψ x i
  rw [n2, Real.sq_sqrt (by positivity)]
  --> ⊢ … ≤ … - par 8 * ∑ a ∈ range (nD + 1), ‖ft ψ x i a‖ ^ 2 + ‖sc ψ i x - tc ψ i x‖ ^ 2 / 2 + …
  simp (config := {contextual := true}) only [KK_zero, Q1, sum_range_succ, mem_range, f1, f2, K, d1, d2, d3, show dt 1 1 = 1 by simp [dt], zero_mul, sum_const_zero,
    sum_add_distrib, mul_add, sum_comm (s := univ.erase i), mul_assoc (th x i), mul_left_comm (K0 ..), mul_left_comm (lin _), mul_left_comm (Jc _), mul_assoc (2:ℝ), ← mul_sum] at this ⊢
  linarith
lemma lower {b : ℝ} (hb : b ≤ 0.14 * par 1) : Claim b := by
  refine claim_of _ b hb ?_
  --> ⊢ ∀ᶠ (n : ℕ) in atTop, ∀ (ψ : (Fin (n ^ 2) → ℂ) → ℂ), Nice ψ → ↑n ^ 2 * (par 1 + 1 / 2) * Nm ψ ≤ En n ψ
  filter_upwards [classical_bd] with n H ψ h
  --> n : ℕ
  --> H : ∀ (x : Fin (n ^ 2) → ℂ) (p : Fin (n ^ 2) → ℕ → ℂ), Inj x → (∀ (i : Fin (n ^ 2)), Ft (p i)) → (SS fun i j => rC ‖x i - x j‖ 0 + -KK (p i) (p j) (x i - x j)) + ∑ i, (c0 - KK (p i) (p i) 0 + ∑ a ∈ range (nD + 1), lin a * dt (p i a) 1 - par 8 * n2 (p i) ^ 2) ≤ 1 / sB * Jel cou n x
  --> ψ : (Fin (n ^ 2) → ℂ) → ℂ;  h : Nice ψ
  have N := (Null.sum univ fun i _ => (((h.curl1 i).mul (par 2)).add ((h.curl2 i).mul (par 9))).add (h.jn i)).add (h.owns.add h.crss)
  have := (HI.mul ⟨h.iP, rfl⟩ (n ^ 2 * par 1)).le' ((h.kin_eq.add (.mul ⟨h.iJel n, rfl⟩ (1 / sB))).add N) (ae_inj.mono fun x hx => ?_)
  --> this : ↑n ^ 2 * par 1 * ∫ (x : Fin (n ^ 2) → ℂ), ‖ψ x‖ ^ 2 ≤ ((∫ (x : Fin (n ^ 2) → ℂ), kin ψ x) - ↑(Fintype.card (Fin (n ^ 2))) / 2 * Nm ψ + 1 / sB * ∫ (x : Fin (n ^ 2) → ℂ), Jel cou n x * ‖ψ x‖ ^ 2) + 0
  · simp only [En, Nm, Fintype.card_fin, Nat.cast_pow] at this ⊢; /-> this : … ≤ (((∫ (x : Fin (n ^ 2) → ℂ), kin ψ x) - ↑n ^ 2 / 2 * ∫ (x : Fin (n ^ 2) → ℂ), ‖ψ x‖ ^ 2) + …) + 0  ⊢ ↑n ^ 2 * (par 1 + 1 / 2) * ∫ (x : Fin (n ^ 2) → ℂ), ‖ψ x‖ ^ 2 ≤ (∫ (x : Fin (n ^ 2) → ℂ), kin ψ x) + 1 / sB * ∫ (x : Fin (n ^ 2) → ℂ), Jel cou n x * ‖ψ x‖ ^ 2 -/ linarith
  --> x : Fin (n ^ 2) → ℂ;  hx : ∀ (i j : Fin (n ^ 2)), j ≠ i → x i - x j ≠ 0  ⊢ (long)
  rw [← mul_assoc, ← add_mul, ← add_mul]; refine mul_le_mul_of_nonneg_right ?_ (sq_nonneg _)
  have a := H x (ft ψ x) hx fun i => ⟨if_neg (lt_irrefl _), fun a h => by unfold ft; /-> i : Fin (n ^ 2);  a : ℕ;  h : sp a = 0  ⊢ (if a < nD then ↑(th x i) * zz ψ x i a else 1).im = 0 -/ split_ifs <;> simp [zz_im h]⟩
  --> a : (SS fun i j => rC ‖x i - x j‖ 0 + -KK (ft ψ x i) (ft ψ x j) (x i - x j)) + ∑ i, (c0 - KK (ft ψ x i) (ft ψ x i) 0 + ∑ a ∈ range (nD + 1), lin a * dt (ft ψ x i a) 1 - par 8 * n2 (ft ψ x i) ^ 2) ≤ 1 / sB * Jel cou n x
  --> ⊢ (long)
  have b := (PF_pos ψ x).trans_eq (sum_congr rfl fun i _ => sum_congr rfl fun j hj => (PF_eq ψ x i j).trans (by rw [ph_neg (hx i j (ne_of_mem_erase hj)), KK_eq]))
  --> hb : b✝ ≤ 0.14 * par 1
  --> b : 0 ≤ ∑ i, ∑ j ∈ univ.erase i, (rC ‖x i - x j‖ 0 + -KK (ft ψ x i) (ft ψ x j) (x i - x j) + ((1 - th x i) * Bd ψ x i j + th x i * cub ψ x i j + ∑ a ∈ range nD, th x i * Jc a * rD ‖x i - x j‖ a 4 1) + ∑ a ∈ range nD, ∑ s ∈ range 2, (own ψ x i j a s).re + ∑ a ∈ range nD, ∑ s ∈ range 2, (crs ψ x i j a s).re)
  --> ⊢ (long)
  have c := sum_le_sum fun i (_ : i ∈ univ) => one_body' (ψ := ψ) x i
  simp only [SS, sum_add_distrib, sum_const, card_univ, Fintype.card_fin, nsmul_eq_mul, Nat.cast_pow] at a b c ⊢
  --> a : ∑ x_1, ∑ x_2 ∈ univ.erase x_1, rC ‖x x_1 - x x_2‖ 0 + ∑ x_1, ∑ x_2 ∈ univ.erase x_1, -KK (ft ψ x x_1) (ft ψ x x_2) (x x_1 - x x_2) + … ≤ 1 / sB * Jel cou n x
  --> ⊢ (long)
  linarith
end W
end

/-! ## Gaussian integrals and the local lemma -/
noncomputable section
namespace W
open MeasureTheory Finset ComplexConjugate Filter Topology
open Complex (I)
open scoped Real
set_option maxHeartbeats 1000000
open ProbabilityTheory (gaussianReal gaussianPDFReal)
structure UB {α} [MeasurableSpace α] (μ : Measure α) (f : α → ℝ) (v : ℝ) : Prop where
  out : ∃ g w, HI μ g w ∧ w ≤ v ∧ ∀ x, f x ≤ g x
section
variable {α : Type} [MeasurableSpace α] {μ : Measure α} {f g : α → ℝ} {v w : ℝ}
lemma HI.ub (a : HI μ f v) : UB μ f v := ⟨f, v, a, le_rfl, fun _ => le_rfl⟩
lemma UB.mono (a : UB μ f v) (h : ∀ x, g x ≤ f x) (k : v ≤ w) : UB μ g w :=
  let ⟨p, q, a, b, c⟩ := a; ⟨p, q, a, b.trans k, fun x => (h x).trans (c x)⟩
lemma UB.add (a : UB μ f v) (b : UB μ g w) : UB μ (fun x => f x + g x) (v + w) :=
  let ⟨_, _, d, e, f⟩ := b; let ⟨_, _, a, b, c⟩ := a; ⟨_, _, a.add d, add_le_add b e, fun x => add_le_add (c x) (f x)⟩
lemma UB.mul (a : UB μ f v) (c : ℝ) (h : 0 ≤ c) : UB μ (fun x => c * f x) (c * v) :=
  let ⟨_, _, a, b, d⟩ := a; ⟨_, _, a.mul c, mul_le_mul_of_nonneg_left b h, fun x => mul_le_mul_of_nonneg_left (d x) h⟩
lemma UB.sum {β} (s : Finset β) {f : β → α → ℝ} {v : β → ℝ} (h : ∀ b, UB μ (f b) (v b)) : UB μ (fun x => ∑ b ∈ s, f b x) (∑ b ∈ s, v b) := by
  choose g w a b c using fun b => (h b).out
  --> g : β → α → ℝ;  w : β → ℝ;  a : ∀ (b : β), HI μ (g b) (w b);  b : ∀ (b : β), w b ≤ v b
  --> c : ∀ (b : β) (x : α), f b x ≤ g b x
  exact ⟨_, _, .sum s fun i _ => a i, sum_le_sum fun i _ => b i, fun x => sum_le_sum fun i _ => c i x⟩
lemma UB.le (a : UB μ f v) (h : HI μ f w) : w ≤ v := let ⟨_, _, a, b, c⟩ := a; (h.le a c).trans b
lemma UB.abs (a : UB μ f v) (h : ∀ x, |g x| ≤ f x) : |∫ x, g x ∂μ| ≤ v :=
  let ⟨_, _, a, b, c⟩ := a; (norm_integral_le_of_norm_le (f := g) a.1 (.of_forall fun x => (h x).trans (c x))).trans (a.2 ▸ b)
lemma UB.int (a : UB μ f v) (h : ∀ x, 0 ≤ f x) : ∫ x, f x ∂μ ≤ v := (le_abs_self _).trans (a.abs fun x => (abs_of_nonneg (h x)).le)
end
variable {κ : Type} [Fintype κ] [DecidableEq κ]
def gam : Measure (κ → ℝ) := Measure.pi fun _ => gaussianReal 0 1
instance : IsProbabilityMeasure (gam (κ := κ)) := by unfold gam; /-> ⊢ IsProbabilityMeasure (Measure.pi fun x => gaussianReal 0 1) -/ infer_instance
@[fun_prop] lemma dot_cont (a : κ → ℝ) : Continuous fun x => a ⬝ᵥ x := by unfold dotProduct; /-> ⊢ Continuous fun x => ∑ i, a i * x i -/ fun_prop
lemma gam_cf (a : κ → ℝ) : ∫ x, Complex.exp ((a ⬝ᵥ x : ℝ) * I) ∂gam = Complex.exp (-(a ⬝ᵥ a : ℝ) / 2) := by
  simp only [dotProduct, Complex.ofReal_sum, sum_mul, ← sum_neg_distrib, sum_div, Complex.exp_sum, Complex.ofReal_mul]
  --> ⊢ ∫ (x : κ → ℝ), ∏ x_1, Complex.exp (↑(a x_1) * ↑(x x_1) * I) ∂gam = ∏ x, Complex.exp (-(↑(a x) * ↑(a x)) / 2)
  rw [gam, integral_fintype_prod_eq_prod (fun i (x : ℝ) => Complex.exp (a i * x * I))]
  --> ⊢ ∏ i, ∫ (x : ℝ), Complex.exp (↑(a i) * ↑x * I) ∂gaussianReal 0 1 = ∏ x, Complex.exp (-(↑(a x) * ↑(a x)) / 2)
  simp [← charFun_apply_real, ProbabilityTheory.charFun_gaussianReal, sq, neg_div]
lemma gam_map {a : κ → ℝ} {V : NNReal} (e : a ⬝ᵥ a = V) : gam.map (a ⬝ᵥ ·) = gaussianReal 0 V := by
  refine Measure.ext_of_charFun (funext fun t => ?_)
  --> t : ℝ  ⊢ charFun (Measure.map (fun x => a ⬝ᵥ x) gam) t = charFun (gaussianReal 0 V) t
  rw [ProbabilityTheory.charFun_gaussianReal, charFun_apply_real, integral_map (dot_cont a).aemeasurable (by fun_prop)]
  --> ⊢ ∫ (x : κ → ℝ), Complex.exp (↑t * ↑(a ⬝ᵥ x) * I) ∂gam = Complex.exp (↑t * ↑0 * I - ↑↑V * ↑t ^ 2 / 2)
  have := gam_cf (t • a); simp [e] at this; rw [this]; congr 1; simp; /-> this : ∫ (x : κ → ℝ), Complex.exp (↑t * ↑(a ⬝ᵥ x) * I) ∂gam = Complex.exp (-(↑t * (↑t * ↑↑V)) / 2)  ⊢ -(↑t * (↑t * ↑↑V)) / 2 = -(↑↑V * ↑t ^ 2 / 2) -/ ring
lemma gam_mom (a : κ → ℝ) : HI gam (a ⬝ᵥ ·) 0 ∧ HI gam (fun x => (a ⬝ᵥ x) ^ 2) (a ⬝ᵥ a) := by
  obtain ⟨V, e⟩ : ∃ V : NNReal, a ⬝ᵥ a = V := ⟨⟨_, sum_nonneg fun i _ => mul_self_nonneg (a i)⟩, rfl⟩
  have A {f v} (h : HI (gaussianReal 0 V) f v) : HI gam (fun x => f (a ⬝ᵥ x)) v := by
    rw [← gam_map e] at h
    --> h : HI (Measure.map (fun x => a ⬝ᵥ x) gam) f v
    exact ⟨h.1.comp_measurable (dot_cont a).measurable, (integral_map (dot_cont a).aemeasurable h.1.1).symm.trans h.2⟩
  have m := ProbabilityTheory.memLp_id_gaussianReal (μ := 0) (v := V) 2
  --> m : MemLp id (↑2) (gaussianReal 0 V)
  refine ⟨A (f := fun x => x) ⟨m.integrable (by simp), by simp⟩, A (f := (· ^ 2)) ⟨m.integrable_sq, ?_⟩⟩
  --> ⊢ ∫ (x : ℝ), (fun x => x ^ 2) x ∂gaussianReal 0 V = a ⬝ᵥ a
  rw [e, ← ProbabilityTheory.variance_fun_id_gaussianReal (μ := 0), ProbabilityTheory.variance_of_integral_eq_zero (by fun_prop) (by simp)]
lemma gam_law {a : κ → ℝ} {V v : ℝ} {f : ℝ → ℝ} (e : a ⬝ᵥ a = V) (h : 0 < V) (c : Continuous f)
    (H : HI volume (fun x => Real.exp (-x ^ 2 / (2 * V)) * f x) v) : HI gam (fun x => f (a ⬝ᵥ x)) ((√(2 * π * V))⁻¹ * v) := by
  lift V to NNReal using h.le
  --> V : NNReal;  e : a ⬝ᵥ a = ↑V;  h : 0 < ↑V;  H : HI volume (fun x => rexp (-x ^ 2 / (2 * ↑V)) * f x) v
  --> ⊢ HI gam (fun x => f (a ⬝ᵥ x)) ((√(2 * π * ↑V))⁻¹ * v)
  have L := gam_map e
  --> L : Measure.map (fun x => a ⬝ᵥ x) gam = gaussianReal 0 V
  have V0 : V ≠ 0 := by exact_mod_cast h.ne'
  have := H.mul (√(2 * π * V))⁻¹
  --> this : HI volume (fun x => (√(2 * π * ↑V))⁻¹ * (rexp (-x ^ 2 / (2 * ↑V)) * f x)) ((√(2 * π * ↑V))⁻¹ * v)
  constructor
  --> ⊢ Integrable (fun x => f (a ⬝ᵥ x)) gam
  · refine Integrable.comp_measurable ?_ (dot_cont a).measurable
    --> ⊢ Integrable f (Measure.map (dotProduct a) gam)
    rw [L, ProbabilityTheory.gaussianReal_of_var_ne_zero _ V0, integrable_withDensity_iff_integrable_smul' (by fun_prop) (by simp [ProbabilityTheory.gaussianPDF])]
    --> ⊢ Integrable (fun x => (ProbabilityTheory.gaussianPDF 0 V x).toReal • f x) volume
    simpa only [ProbabilityTheory.toReal_gaussianPDF, gaussianPDFReal, sub_zero, smul_eq_mul, mul_assoc] using this.1
  --> ⊢ ∫ (x : κ → ℝ), (fun x => f (a ⬝ᵥ x)) x ∂gam = (√(2 * π * ↑V))⁻¹ * v
  · rw [← integral_map (dot_cont a).aemeasurable c.aestronglyMeasurable, L, ProbabilityTheory.integral_gaussianReal_eq_integral_smul V0]
    --> ⊢ ∫ (x : ℝ), gaussianPDFReal 0 V x • f x = (√(2 * π * ↑V))⁻¹ * v
    simpa only [gaussianPDFReal, sub_zero, smul_eq_mul, mul_assoc] using this.2
lemma gam_dens : ∃ c : ℝ, 0 < c ∧ ∀ f : (κ → ℝ) → ℝ, ∫ x, f x ∂gam = c * ∫ x, f x * Real.exp (-(x ⬝ᵥ x) / 2) := by
  have p := ProbabilityTheory.gaussianPDFReal_nonneg 0 1
  --> p : ∀ (x : ℝ), 0 ≤ gaussianPDFReal 0 1 x
  have : gam = volume.withDensity fun x : κ → ℝ => ENNReal.ofReal (∏ i, gaussianPDFReal 0 1 (x i)) := by
    refine Measure.pi_eq fun s hs => ?_
    --> s : κ → Set ℝ;  hs : ∀ (i : κ), MeasurableSet (s i)
    --> ⊢ (volume.withDensity …) (Set.univ.pi s) = ∏ i, (gaussianReal 0 1) (s i)
    rw [withDensity_apply _ (.univ_pi hs), volume_pi, Measure.restrict_pi_pi, ← ofReal_integral_eq_lintegral_ofReal
      (.fintype_prod fun _ => (ProbabilityTheory.integrable_gaussianPDFReal 0 1).restrict) (.of_forall fun _ => prod_nonneg fun _ _ => p _),
      integral_fintype_prod_eq_prod, ENNReal.ofReal_prod_of_nonneg fun _ _ => integral_nonneg p]
    --> ⊢ ∏ i, ENNReal.ofReal (∫ (x : ℝ) in s i, gaussianPDFReal 0 1 x ∂volume) = ∏ i, (gaussianReal 0 1) (s i)
    simp only [ProbabilityTheory.gaussianReal_apply_eq_integral _ one_ne_zero]
  refine ⟨∏ _ : κ, (√(2 * π))⁻¹, by positivity, fun f => ?_⟩
  --> f : (κ → ℝ) → ℝ
  --> ⊢ ∫ (x : κ → ℝ), f x ∂gam = (∏ x, (√(2 * π))⁻¹) * ∫ (x : κ → ℝ), f x * rexp (-(x ⬝ᵥ x) / 2)
  rw [this, integral_withDensity_eq_integral_toReal_smul (by fun_prop) (by simp), ← integral_const_mul]; congr 1; funext x
  --> x : κ → ℝ
  --> ⊢ (ENNReal.ofReal (∏ i, gaussianPDFReal 0 1 (x i))).toReal • f x = (∏ x, (√(2 * π))⁻¹) * (f x * rexp (-(x ⬝ᵥ x) / 2))
  rw [ENNReal.toReal_ofReal (prod_nonneg fun _ _ => p _)]
  --> ⊢ (∏ i, gaussianPDFReal 0 1 (x i)) • f x = (∏ x, (√(2 * π))⁻¹) * (f x * rexp (-(x ⬝ᵥ x) / 2))
  simp only [gaussianPDFReal, prod_mul_distrib, dotProduct, ← sum_neg_distrib, sum_div, Real.exp_sum, NNReal.coe_one, mul_one, sub_zero, sq, smul_eq_mul]; /-> ⊢ ((∏ x, (√(2 * π))⁻¹) * ∏ x_1, rexp (-(x x_1 * x x_1) / 2)) * f x = (∏ x, (√(2 * π))⁻¹) * (f x * ∏ x_1, rexp (-(x x_1 * x x_1) / 2)) -/ ring
lemma gam_sq {a : κ → ℝ} {V : ℝ} (e : a ⬝ᵥ a = V) (h : 0 < V) (g : V < 1 / 4) : HI gam (fun x => Real.exp (2 * (a ⬝ᵥ x) ^ 2)) (1 / √(1 - 4 * V)) := by
  have p : 0 < 1 - 4 * V := by linarith
  refine (gam_law (f := fun x => Real.exp (2 * x ^ 2)) e h (by fun_prop) (HI.cg ⟨integrable_exp_neg_mul_sq (b := (1 - 4 * V) / (2 * V)) (by positivity),
    integral_gaussian _⟩ (fun x => ?_) rfl)).cg (fun _ => rfl) ?_
  --> x : ℝ  ⊢ rexp (-x ^ 2 / (2 * V)) * rexp (2 * x ^ 2) = rexp (-((1 - 4 * V) / (2 * V)) * x ^ 2)
  · rw [← Real.exp_add]; congr 1; field_simp; /-> ⊢ x ^ 2 * (-1 + 2 ^ 2 * V) = -(x ^ 2 * (1 - V * 4)) -/ ring
  --> ⊢ 1 / √(1 - 4 * V) = (√(2 * π * V))⁻¹ * √(π / ((1 - 4 * V) / (2 * V)))
  · rw [div_div_eq_mul_div, Real.sqrt_div' _ p.le]; /-> ⊢ 1 / √(1 - 4 * V) = (√(2 * π * V))⁻¹ * (√(π * (2 * V)) / √(1 - 4 * V)) -/ field_simp
lemma gam_tail {a : κ → ℝ} {V l m y C : ℝ} {f : ℝ → ℝ} (e : a ⬝ᵥ a = V) (h : 0 < V) (c : Continuous f) (m0 : 0 < m) (ml : m < l)
    (f0 : ∀ x, 0 ≤ f x) (f1 : ∀ x, f x ≤ Real.exp C) (f2 : ∀ x, f x ≤ Real.exp (C - l * (y - x))) :
    ∫ x, f (a ⬝ᵥ x) ∂gam ≤ Real.exp C * (Real.exp (m ^ 2 * V / 2 - m * y) / √(2 * π * V) * (1 / (l - m) + 1 / m)) := by
  have i : Integrable fun x => Real.exp (-x ^ 2 / (2 * V)) * f x :=
    .mul_bdd ((integrable_exp_neg_mul_sq (b := 1 / (2 * V)) (by positivity)).congr (.of_forall fun x => congrArg Real.exp (by ring)))
      c.aestronglyMeasurable (.of_forall fun x => (abs_of_nonneg (f0 x)).trans_le (f1 x))
  have t (x : ℝ) : -x ^ 2 / (2 * V) ≤ m ^ 2 * V / 2 - m * x := by rw [div_le_iff₀ (by positivity)]; /-> ⊢ -x ^ 2 ≤ (m ^ 2 * V / 2 - m * x) * (2 * V) -/ linarith [sq_nonneg (x - m * V)]
  rw [(gam_law e h c ⟨i, rfl⟩).2, ← intervalIntegral.integral_Iic_add_Ioi (b := y) i.integrableOn i.integrableOn]
  --> ⊢ (√(2 * π * V))⁻¹ * (∫ (x : ℝ) in Set.Iic y, rexp (-x ^ 2 / (2 * V)) * f x ∂volume + ∫ (x : ℝ) in Set.Ioi y, rexp (-x ^ 2 / (2 * V)) * f x ∂volume) ≤ …
  have a := HI.le ⟨i.restrict, rfl⟩ (.mul ⟨integrableOn_exp_mul_Iic (sub_pos.2 ml) y, integral_exp_mul_Iic (sub_pos.2 ml) y⟩ (Real.exp (C + m ^ 2 * V / 2 - l * y)))
    fun x => by grw [f2]; simp only [← Real.exp_add, Real.exp_le_exp]; /-> x : ℝ  ⊢ -x ^ 2 / (2 * V) + (C - l * (y - x)) ≤ C + m ^ 2 * V / 2 - l * y + (l - m) * x -/ linarith [t x]
  --> e : a✝ ⬝ᵥ a✝ = V
  --> a : ∫ (x : ℝ) in Set.Iic y, rexp (-x ^ 2 / (2 * V)) * f x ≤ rexp (C + m ^ 2 * V / 2 - l * y) * (rexp ((l - m) * y) / (l - m))
  have b := HI.le ⟨i.restrict, rfl⟩ (.mul ⟨integrableOn_exp_mul_Ioi (neg_lt_zero.2 m0) y, integral_exp_mul_Ioi (neg_lt_zero.2 m0) y⟩ (Real.exp (C + m ^ 2 * V / 2)))
    fun x => by grw [f1]; simp only [← Real.exp_add, Real.exp_le_exp]; /-> x : ℝ  ⊢ -x ^ 2 / (2 * V) + C ≤ C + m ^ 2 * V / 2 + -m * x -/ linarith [t x]
  --> b : ∫ (x : ℝ) in Set.Ioi y, rexp (-x ^ 2 / (2 * V)) * f x ≤ rexp (C + m ^ 2 * V / 2) * (-rexp (-m * y) / -m)
  refine (mul_le_mul_of_nonneg_left (add_le_add a b) (by positivity)).trans_eq ?_
  --> ⊢ (√(2 * π * V))⁻¹ * (rexp (C + m ^ 2 * V / 2 - l * y) * (rexp ((l - m) * y) / (l - m)) + rexp (C + m ^ 2 * V / 2) * (-rexp (-m * y) / -m)) = …
  simp only [sub_mul, neg_mul, Real.exp_add, Real.exp_sub, Real.exp_neg]; /-> ⊢ (√(2 * π * V))⁻¹ * (rexp C * rexp (m ^ 2 * V / 2) / rexp (l * y) * (rexp (l * y) / rexp (m * y) / (l - m)) + rexp C * rexp (m ^ 2 * V / 2) * (-(rexp (m * y))⁻¹ / -m)) = rexp C * (rexp (m ^ 2 * V / 2) / rexp (m * y) / √(2 * π * V) * (1 / (l - m) + 1 / m)) -/ field_simp
lemma cquad {a : ℝ} (h : 0 < a) (c d : ℂ) : ∫ x : ℝ, Complex.exp (-a * x ^ 2 + c * x + d) = √(π / a) * Complex.exp (d + c ^ 2 / (4 * a)) := by
  rw [integral_cexp_quadratic (by simpa), Real.sqrt_eq_rpow, Complex.ofReal_cpow (by positivity)]; simp [div_neg]
lemma gam_2d (a b : κ → ℝ) (R : ℂ) {A B C Z D : ℝ} (eA : a ⬝ᵥ a = A) (eB : b ⬝ᵥ b = B) (eC : a ⬝ᵥ b = C) (h : 0 ≤ Z)
    (eD : D = 1 + 2 * Z * (A + B) + 4 * Z ^ 2 * (A * B - C ^ 2)) :
    ∫ x, ga Z (R + ((a ⬝ᵥ x : ℝ) + (b ⬝ᵥ x : ℝ) * I)) ∂gam =
      Real.exp (-Z * (R.re ^ 2 + R.im ^ 2 + 2 * Z * (B * R.re ^ 2 + A * R.im ^ 2 - 2 * C * R.re * R.im)) / D) / √D := by
  rcases h.eq_or_lt with rfl | h
  --> h : 0 ≤ 0;  eD : D = 1 + 2 * 0 * (A + B) + 4 * 0 ^ 2 * (A * B - C ^ 2)
  --> ⊢ ∫ (x : κ → ℝ), ga 0 (R + (↑(a ⬝ᵥ x) + ↑(b ⬝ᵥ x) * I)) ∂gam = rexp (-0 * (R.re ^ 2 + R.im ^ 2 + 2 * 0 * …) / D) / √D
  · simp [ga, eD]
  --> h : 0 < Z
  have A0 : 0 ≤ A := eA ▸ sum_nonneg fun _ _ => mul_self_nonneg _
  have B0 : 0 ≤ B := eB ▸ sum_nonneg fun _ _ => mul_self_nonneg _
  have C0 : 0 ≤ A * B - C ^ 2 := by simpa [← eA, ← eB, ← eC, dotProduct, sq] using sum_mul_sq_le_sq_mul_sq univ a b
  have D0 : 0 < D := by rw [eD]; /-> ⊢ 0 < 1 + 2 * Z * (A + B) + 4 * Z ^ 2 * (A * B - C ^ 2) -/ positivity
  let Y (x : κ → ℝ) : ℂ := R + ((a ⬝ᵥ x : ℝ) + (b ⬝ᵥ x : ℝ) * I)
  have cY : Continuous Y := by fun_prop
  obtain ⟨_, e⟩ := (ga_RF h).bf (gam.map Y) (.dirac 0)
  --> left✝ : Integrable (fun q => (↑(gh Z q) * (mh (Measure.map Y gam) q * (starRingEnd ℂ) (mh (Measure.dirac 0) q))).re) volume
  --> e : ∫ (x : ℂ), (fun q => (↑(gh Z q) * (mh (Measure.map Y gam) q * (starRingEnd ℂ) (mh (Measure.dirac 0) q))).re) x = BF (ga Z) (Measure.map Y gam) (Measure.dirac 0)
  have M (q) : mh (gam.map Y) q = ee q R * ga (1 / 2) √(A * q.re ^ 2 + 2 * C * q.re * q.im + B * q.im ^ 2) ∧ 0 ≤ A * q.re ^ 2 + 2 * C * q.re * q.im + B * q.im ^ 2 := by
    have e : (q.re • a + q.im • b) ⬝ᵥ (q.re • a + q.im • b) = A * q.re ^ 2 + 2 * C * q.re * q.im + B * q.im ^ 2 := by
      simp [dotProduct_comm b a, eA, eB, eC]; /-> ⊢ q.re * (q.re * A + q.im * C) + q.im * (q.re * C + q.im * B) = … -/ ring
    have p := (sum_nonneg fun _ _ => mul_self_nonneg _).trans_eq e
    --> p : 0 ≤ A * q.re ^ 2 + 2 * C * q.re * q.im + B * q.im ^ 2
    refine ⟨?_, p⟩
    --> ⊢ mh (Measure.map Y gam) q = ee q R * ↑(ga (1 / 2) ↑√(A * q.re ^ 2 + 2 * C * q.re * q.im + B * q.im ^ 2))
    have this (x) : ee q (Y x) = ee q R * Complex.exp (((q.re • a + q.im • b) ⬝ᵥ x : ℝ) * I) := by
      simp only [ee_eq, ← Complex.exp_add]; congr 1; simp [Y]; /-> ⊢ I * (↑q.re * (↑R.re + ↑(a ⬝ᵥ x)) - ↑q.im * (-↑R.im + -↑(b ⬝ᵥ x))) = I * (↑q.re * ↑R.re + ↑q.im * ↑R.im) + (↑q.re * ↑(a ⬝ᵥ x) + ↑q.im * ↑(b ⬝ᵥ x)) * I -/ ring
    rw [mh, integral_map cY.aemeasurable (Continuous.aestronglyMeasurable (by fun_prop))]
    --> ⊢ ∫ (x : κ → ℝ), ee q (Y x) ∂gam = ee q R * ↑(ga (1 / 2) ↑√(A * q.re ^ 2 + 2 * C * q.re * q.im + B * q.im ^ 2))
    simp only [this, integral_const_mul, gam_cf, e, ga, Complex.norm_real, Real.norm_eq_abs, sq_abs, Real.sq_sqrt p]; push_cast; congr 2; /-> ⊢ -(↑A * ↑q.re ^ 2 + 2 * ↑C * ↑q.re * ↑q.im + ↑B * ↑q.im ^ 2) / 2 = -(1 / 2) * (↑A * ↑q.re ^ 2 + 2 * ↑C * ↑q.re * ↑q.im + ↑B * ↑q.im ^ 2) -/ ring
  simp only [BF, integral_dirac, sub_zero, (M _).1, show ∀ q, mh (.dirac 0) q = 1 by simp [mh, ee], map_one, mul_one, ← mul_assoc] at e
  --> e : ∫ (x : ℂ), (↑(gh Z x) * ee x R * ↑(ga (1 / 2) ↑√(A * x.re ^ 2 + 2 * C * x.re * x.im + B * x.im ^ 2))).re = ∫ (x : ℂ), ga Z x ∂Measure.map Y gam
  rw [integral_map cY.aemeasurable (L1.ga h).m.aestronglyMeasurable] at e
  --> e : … = ∫ (x : κ → ℝ), ga Z (Y x) ∂gam
  have i := (int_ee (ga_RF h).1 R).mul_bdd (c := 1) (g := fun q => (ga (1 / 2) √(A * q.re ^ 2 + 2 * C * q.re * q.im + B * q.im ^ 2) : ℂ))
    (Continuous.aestronglyMeasurable (by fun_prop)) (.of_forall fun _ => by rw [Complex.norm_real]; /-> ⊢ ‖ga (1 / 2) ↑√(A * x✝.re ^ 2 + 2 * C * x✝.re * x✝.im + B * x✝.im ^ 2)‖ ≤ 1 -/ exact ga_le (by norm_num) _)
  --> i : Integrable (fun x => ↑(gh Z x) * ee x R * ↑(ga (1 / 2) ↑√(A * x.re ^ 2 + 2 * C * x.re * x.im + B * x.im ^ 2))) volume
  refine e.symm.trans ((integral_re i).trans (Eq.trans (congrArg Complex.re ?_) (Complex.ofReal_re _)))
  --> ⊢ ∫ (x : ℂ), ↑(gh Z x) * ee x R * ↑(ga (1 / 2) ↑√(A * x.re ^ 2 + 2 * C * x.re * x.im + B * x.im ^ 2)) = ↑(… / √D)
  have mp := Complex.volume_preserving_equiv_real_prod.symm
  --> mp : MeasurePreserving (⇑Complex.measurableEquivRealProd.symm) volume volume
  refine (mp.integral_comp' _).symm.trans ((integral_prod _ (mp.integrable_comp_of_integrable i)).trans ?_)
  --> ⊢ ∫ (x : ℝ) (y : ℝ), ((fun x => …) ∘ ⇑Complex.measurableEquivRealProd.symm) (x, y) = …
  obtain ⟨p, hp, rfl⟩ : ∃ p, 0 < p ∧ B = (p - 1) / (2 * Z) := ⟨1 + 2 * Z * B, by positivity, by field_simp; /-> ⊢ B * 2 * Z = 1 + B * 2 * Z - 1 -/ ring⟩
  --> ⊢ ∫ (x : ℝ) (y : ℝ), ((fun x => ↑(gh Z x) * ee x R * ↑(ga (1 / 2) ↑√(A * x.re ^ 2 + 2 * C * x.re * x.im + (p - 1) / (2 * Z) * x.im ^ 2))) ∘ …) (x, y) = ↑(rexp (-Z * (R.re ^ 2 + R.im ^ 2 + 2 * Z * ((p - 1) / (2 * Z) * R.re ^ 2 + A * R.im ^ 2 - 2 * C * R.re * R.im)) / D) / √D)
  have Z0 : (Z : ℂ) ≠ 0 := by simp [h.ne']
  have p0 : (p : ℂ) ≠ 0 := by simp [hp.ne']
  have D1 : (D : ℂ) ≠ 0 := by simp [D0.ne']
  obtain rfl : A = ((D + 4 * Z ^ 2 * C ^ 2) / p - 1) / (2 * Z) := by rw [eD]; field_simp; /-> ⊢ A * 2 ^ 2 * Z * p = 2 * (1 + (A * 2 * Z + (p - 1))) + Z * 4 * (A * (p - 1) - 2 * Z * C ^ 2) + 2 * Z ^ 2 * 4 * C ^ 2 - 2 * p -/ ring
  --> ⊢ ∫ (x : ℝ) (y : ℝ), ((fun x => ↑(gh Z x) * ee x R * ↑(ga (1 / 2) ↑√(((D + 4 * Z ^ 2 * C ^ 2) / p - 1) / (2 * Z) * x.re ^ 2 + 2 * C * x.re * x.im + (p - 1) / (2 * Z) * x.im ^ 2))) ∘ …) (x, y) = ↑(rexp (-Z * (R.re ^ 2 + R.im ^ 2 + 2 * Z * ((p - 1) / (2 * Z) * R.re ^ 2 + ((D + 4 * Z ^ 2 * C ^ 2) / p - 1) / (2 * Z) * R.im ^ 2 - 2 * C * R.re * R.im)) / D) / √D)
  trans ∫ x : ℝ, ∫ y : ℝ, (1 / (4 * Z) / π : ℝ) * Complex.exp (-(p / (4 * Z) : ℝ) * y ^ 2 + (I * R.im - C * x) * y + (I * R.re * x - (D + 4 * Z ^ 2 * C ^ 2) / p / (4 * Z) * x ^ 2))
  --> ⊢ … = ∫ (x : ℝ) (y : ℝ), ↑(1 / (4 * Z) / π) * Complex.exp (-↑(p / (4 * Z)) * ↑y ^ 2 + (I * ↑R.im - ↑C * ↑x) * ↑y + (I * ↑R.re * ↑x - (↑D + 4 * ↑Z ^ 2 * ↑C ^ 2) / ↑p / (4 * ↑Z) * ↑x ^ 2))
  · congr 1; funext x; congr 1; funext y
    --> x y : ℝ
    --> ⊢ ((fun x => ↑(gh Z x) * ee x R * ↑(ga (1 / 2) ↑√(((D + 4 * Z ^ 2 * C ^ 2) / p - 1) / (2 * Z) * x.re ^ 2 + 2 * C * x.re * x.im + (p - 1) / (2 * Z) * x.im ^ 2))) ∘ ⇑Complex.measurableEquivRealProd.symm) (x, y) = ↑(1 / (4 * Z) / π) * Complex.exp (-↑(p / (4 * Z)) * ↑y ^ 2 + (I * ↑R.im - ↑C * ↑x) * ↑y + (I * ↑R.re * ↑x - (↑D + 4 * ↑Z ^ 2 * ↑C ^ 2) / ↑p / (4 * ↑Z) * ↑x ^ 2))
    simp only [Function.comp, gh, ga, Complex.norm_real, Real.norm_eq_abs, sq_abs, Real.sq_sqrt (M _).2, ee_eq]
    simp only [nsq, Complex.ofReal_mul, Complex.ofReal_exp, mul_assoc, ← Complex.exp_add]; congr 2; simp; field_simp; /-> ⊢ (-(↑x ^ 2 + ↑y ^ 2) + ↑Z * 4 * I * (↑x * ↑R.re + ↑y * ↑R.im)) * 2 ^ 2 * ↑p + -(4 * (↑x * (↑x * (↑D + ↑Z ^ 2 * 4 * ↑C ^ 2 - ↑p) + ↑Z * ↑y * 2 ^ 2 * ↑C * ↑p) + ↑y ^ 2 * ↑p * (↑p - 1))) = 2 ^ 2 * (↑y * ↑p * (-(↑y * ↑p) + ↑Z * 4 * (I * ↑R.im - ↑x * ↑C)) + ↑x * (↑Z * 4 * I * ↑R.re * ↑p - ↑x * (↑D + ↑Z ^ 2 * 4 * ↑C ^ 2))) -/ ring
  --> ⊢ ∫ (x : ℝ) (y : ℝ), ↑(1 / (4 * Z) / π) * Complex.exp (-↑(p / (4 * Z)) * ↑y ^ 2 + (I * ↑R.im - ↑C * ↑x) * ↑y + (I * ↑R.re * ↑x - (↑D + 4 * ↑Z ^ 2 * ↑C ^ 2) / ↑p / (4 * ↑Z) * ↑x ^ 2)) = …
  simp only [integral_const_mul, cquad (by positivity : 0 < p / (4 * Z))]
  --> ⊢ ↑(1 / (4 * Z) / π) * (↑√(π / (p / (4 * Z))) * ∫ (a : ℝ), Complex.exp (I * ↑R.re * ↑a - … * ↑a ^ 2 + (I * ↑R.im - ↑C * ↑a) ^ 2 / (4 * ↑(p / (4 * Z))))) = …
  have this (x : ℝ) : I * R.re * x - (D + 4 * Z ^ 2 * C ^ 2) / p / (4 * Z) * x ^ 2 + (I * R.im - C * x) ^ 2 / (4 * (p / (4 * Z) : ℝ)) =
      -(D / p / (4 * Z) : ℝ) * x ^ 2 + I * (R.re - 2 * Z * C * R.im / p) * x + I ^ 2 * R.im ^ 2 * Z / p := by push_cast; field_simp; /-> ⊢ ↑x * (I * ↑R.re * 4 * ↑Z * ↑p - ↑x * (↑D + 4 * ↑Z ^ 2 * ↑C ^ 2)) + 4 * ↑Z ^ 2 * (I * ↑R.im - ↑x * ↑C) ^ 2 = ↑x * (-(↑x * ↑D) + I * 4 * ↑Z * (↑R.re * ↑p - ↑Z * ↑C * ↑R.im * 2)) + I ^ 2 * 4 * ↑Z ^ 2 * ↑R.im ^ 2 -/ ring
  simp only [this, cquad (by positivity : 0 < D / p / (4 * Z))]
  --> ⊢ ↑(1 / (4 * Z) / π) * (↑√(π / (p / (4 * Z))) * (↑√(π / (D / p / (4 * Z))) * Complex.exp (I ^ 2 * ↑R.im ^ 2 * ↑Z / ↑p + (I * (↑R.re - 2 * ↑Z * ↑C * ↑R.im / ↑p)) ^ 2 / (4 * ↑(D / p / (4 * Z)))))) = …
  rw [div_eq_inv_mul _ √D, Complex.ofReal_mul, ← mul_assoc, ← mul_assoc]; congr 1
  --> ⊢ ↑(1 / (4 * Z) / π) * ↑√(π / (p / (4 * Z))) * ↑√(π / (D / p / (4 * Z))) = ↑(√D)⁻¹
  · norm_cast; rw [← sq_eq_sq₀ (by positivity) (by positivity)]
    --> ⊢ (1 / (4 * Z) / π * √(π / (p / (4 * Z))) * √(π / (D / p / (4 * Z)))) ^ 2 = (√D)⁻¹ ^ 2
    simp (disch := positivity) only [mul_pow, inv_pow, Real.sq_sqrt]; /-> ⊢ (1 / (4 * Z) / π) ^ 2 * (π / (p / (4 * Z))) * (π / (D / p / (4 * Z))) = D⁻¹ -/ field_simp
  --> ⊢ … = ↑(rexp …)
  · push_cast; congr 1; simp only [mul_pow, Complex.I_sq]; field_simp; /-> ⊢ -(↑R.im ^ 2 * ↑D) + -(↑p * ↑R.re - ↑R.im * ↑Z * 2 * ↑C) ^ 2 = -(↑p * (↑R.re ^ 2 + ↑R.im ^ 2) + (↑p * ↑R.re ^ 2 * (↑p - 1) + ↑R.im ^ 2 * (↑D + ↑Z ^ 2 * ↑C ^ 2 * 4 - ↑p) - ↑R.im * ↑Z * ↑p * ↑R.re * 2 ^ 2 * ↑C)) -/ ring

def Dep (f : (κ → ℝ) → ℝ) (S : Finset κ) : Prop := ∀ x y, (∀ a ∈ S, x a = y a) → f x = f y
lemma indep {f g : (κ → ℝ) → ℝ} {S} (cf : Continuous f) (cg : Continuous g) (a : Dep f S) (b : Dep g Sᶜ) :
    ∫ x, f x * g x ∂gam = (∫ x, f x ∂gam) * ∫ x, g x ∂gam := by
  have E {f : (κ → ℝ) → ℝ} {S} (c : Continuous f) (a : Dep f S) : ∃ F : (S → ℝ) → ℝ, Measurable F ∧ f = F ∘ fun x i => x i :=
    ⟨fun y => f (Function.updateFinset 0 S y), c.measurable.comp measurable_updateFinset, funext fun x => a _ _ fun i h => by simp [Function.updateFinset, h]⟩
  refine ProbabilityTheory.IndepFun.integral_fun_mul_eq_mul_integral ?_ cf.aestronglyMeasurable cg.aestronglyMeasurable
  --> ⊢ ProbabilityTheory.IndepFun f g gam
  obtain ⟨F, mF, rfl⟩ := E cf a; obtain ⟨G, mG, rfl⟩ := E cg b
  --> F : (↥S → ℝ) → ℝ;  mF : Measurable F;  cf : Continuous (F ∘ fun x i => x ↑i)
  --> a : Dep (F ∘ fun x i => x ↑i) S;  G : (↥Sᶜ → ℝ) → ℝ;  mG : Measurable G
  --> cg : Continuous (G ∘ fun x i => x ↑i);  b : Dep (G ∘ fun x i => x ↑i) Sᶜ
  --> ⊢ ProbabilityTheory.IndepFun (F ∘ fun x i => x ↑i) (G ∘ fun x i => x ↑i) gam
  exact ((ProbabilityTheory.iIndepFun_pi (μ := fun _ : κ => gaussianReal 0 1) (X := fun _ => id) fun _ => aemeasurable_id).indepFun_finset S Sᶜ disjoint_compl_right fun _ => by fun_prop).comp mF mG
/-- The hypotheses of the local lemma. -/
structure LLL {E : Type} [Fintype E] (X : E → (κ → ℝ) → ℝ) (S : E → Finset κ) (p : E → ℝ) : Prop where
  c : ∀ e, Continuous (X e)
  lo : ∀ e x, 0 ≤ X e x
  hi : ∀ e x, X e x ≤ 1
  d : ∀ e, Dep (X e) (S e)
  pr : ∀ e, ∫ x, 1 - X e x ∂gam ≤ p e
  s : ∀ e, ∑ e' with ¬Disjoint (S e) (S e'), p e' ≤ 0.005
  t : ∀ e, p e ≤ 0.005
variable {E : Type} [Fintype E] [DecidableEq E] {X : E → (κ → ℝ) → ℝ} {S : E → Finset κ} {p : E → ℝ}
lemma LLL.int (h : LLL X S p) {f} (i : Integrable f gam) (A : Finset E) : Integrable (fun x => f x * ∏ e ∈ A, X e x) gam :=
  i.mul_bdd (c := 1) (continuous_finset_prod _ fun e _ => h.c e).aestronglyMeasurable (.of_forall fun x =>
    (abs_of_nonneg (prod_nonneg fun e _ => h.lo e x)).trans_le (prod_le_one (fun e _ => h.lo e x) fun e _ => h.hi e x))
lemma LLL.far (h : LLL X S p) {f T} (c : Continuous f) (i : Integrable f gam) (d : Dep f T) (A : Finset E) :
    HI gam (fun x => f x * ∏ e ∈ A with Disjoint T (S e), X e x) ((∫ x, f x ∂gam) * ∫ x, ∏ e ∈ A with Disjoint T (S e), X e x ∂gam) :=
  ⟨h.int i _, indep c (continuous_finset_prod _ fun e _ => h.c e) d fun x y H => prod_congr rfl fun e he =>
    h.d e x y fun a ha => H a (mem_compl.2 (disjoint_right.1 (mem_filter.1 he).2 ha))⟩
lemma prod_anti {f : E → ℝ} {A B : Finset E} (h : A ⊆ B) (a : ∀ e, 0 ≤ f e) (b : ∀ e, f e ≤ 1) : ∏ e ∈ B, f e ≤ ∏ e ∈ A, f e := by
  rw [← prod_sdiff h]; /-> ⊢ (∏ x ∈ B \ A, f x) * ∏ x ∈ A, f x ≤ ∏ e ∈ A, f e -/ exact mul_le_of_le_one_left (prod_nonneg fun e _ => a e) (prod_le_one (fun e _ => a e) fun e _ => b e)
lemma LLL.main (h : LLL X S p) (B : Finset E) : 0 < ∫ x, ∏ e ∈ B, X e x ∂gam ∧
    ∀ A ⊆ B, (∫ x, ∏ e ∈ A, X e x ∂gam) * (1 - 1.01 * ∑ e ∈ B \ A, p e) ≤ ∫ x, ∏ e ∈ B, X e x ∂gam := by
  let Z (A : Finset E) := ∫ x, ∏ e ∈ A, X e x ∂gam
  have i (A) : HI gam (fun x => ∏ e ∈ A, X e x) (Z A) := ⟨by simpa using h.int (integrable_const 1) A, rfl⟩
  show 0 < Z B ∧ ∀ A ⊆ B, Z A * _ ≤ Z B
  --> ⊢ 0 < Z B ∧ ∀ A ⊆ B, Z A * (1 - 1.01 * ∑ e ∈ B \ A, p e) ≤ Z B
  clear_value Z
  have Z0 (A) : 0 ≤ Z A := (i A).nn fun x => prod_nonneg fun e _ => h.lo e x
  have p0 (e) : 0 ≤ p e := (integral_nonneg fun x => sub_nonneg.2 (h.hi e x)).trans (h.pr e)
  induction B using Finset.strongInduction with | H B ih =>
  --> ih : ∀ t ⊂ B, 0 < Z t ∧ ∀ A ⊆ t, Z A * (1 - 1.01 * ∑ e ∈ t \ A, p e) ≤ Z t
  have K (e) (he : e ∈ B) : Z (B.erase e) * (1 - 1.01 * p e) ≤ Z B := by
    have a := ((i (B.erase e)).sub (i B)).le (h.far (f := fun x => 1 - X e x) (T := S e) (continuous_const.sub (h.c e))
      ((integrable_const 1).sub (by simpa using (i {e}).1)) (fun x y H => congrArg (1 - ·) (h.d e x y H)) (B.erase e)) fun x => by
        --> x : κ → ℝ
        --> ⊢ ∏ e ∈ B.erase e, X e x - ∏ e ∈ B, X e x ≤ (1 - X e x) * ∏ e ∈ B.erase e with Disjoint (S e) (S e), X e x
        rw [← mul_prod_erase B _ he, ← one_sub_mul]
        --> ⊢ (1 - X e x) * ∏ e ∈ B.erase e, X e x ≤ (1 - X e x) * ∏ e ∈ B.erase e with Disjoint (S e) (S e), X e x
        exact mul_le_mul_of_nonneg_left (prod_anti (filter_subset _ _) (h.lo · x) (h.hi · x)) (sub_nonneg.2 (h.hi e x))
    --> a : Z (B.erase e) - Z B ≤ (∫ (x : κ → ℝ), 1 - X e x ∂gam) * ∫ (x : κ → ℝ), ∏ e ∈ B.erase e with Disjoint (S e) (S e), X e x ∂gam
    rw [(i _).2] at a
    --> a : Z (B.erase e) - Z B ≤ (∫ (x : κ → ℝ), 1 - X e x ∂gam) * Z ({e_1 ∈ B.erase e | Disjoint (S e) (S e_1)})
    have b := (ih _ (erase_ssubset he)).2 _ (filter_subset (fun e' => Disjoint (S e) (S e')) _)
    --> b : Z ({e' ∈ B.erase e | Disjoint (S e) (S e')}) * (1 - 1.01 * ∑ e ∈ B.erase e \ {e' ∈ B.erase e | Disjoint (S e) (S e')}, p e) ≤ Z (B.erase e)
    rw [← filter_not] at b
    --> b : … * (1 - 1.01 * ∑ e ∈ B.erase e with ¬Disjoint (S e) (S e), p e) ≤ Z (B.erase e)
    generalize {e' ∈ B.erase e | Disjoint (S e) (S e')} = F at a b
    --> F : Finset E;  a : Z (B.erase e) - Z B ≤ (∫ (x : κ → ℝ), 1 - X e x ∂gam) * Z F
    --> b : Z F * (1 - 1.01 * ∑ e ∈ B.erase e with ¬Disjoint (S e) (S e), p e) ≤ Z (B.erase e)
    have c := (sum_le_sum_of_subset_of_nonneg (filter_subset_filter _ (subset_univ (B.erase e))) fun e _ _ => p0 e).trans (h.s e)
    --> c : ∑ i ∈ B.erase e with ¬Disjoint (S e) (S i), p i ≤ 5e-3
    have d : Z F ≤ 1.01 * Z (B.erase e) := by linarith [mul_le_mul_of_nonneg_left c (Z0 F), Z0 F]
    linarith [mul_le_mul_of_nonneg_left d (p0 e), mul_le_mul_of_nonneg_left (h.pr e) (Z0 F)]
  refine ⟨?_, fun A hA => ?_⟩
  --> ⊢ 0 < Z B
  · obtain rfl | ⟨e, he⟩ := B.eq_empty_or_nonempty
    --> ih : ∀ t ⊂ ∅, 0 < Z t ∧ ∀ A ⊆ t, Z A * (1 - 1.01 * ∑ e ∈ t \ A, p e) ≤ Z t
    --> K : ∀ e ∈ ∅, Z (∅.erase e) * (1 - 1.01 * p e) ≤ Z ∅  ⊢ 0 < Z ∅
    · simp [← (i ∅).2]
    --> e : E;  he : e ∈ B
    · exact (mul_pos (ih _ (erase_ssubset he)).1 (by linarith [h.t e])).trans_le (K e he)
  --> A : Finset E;  hA : A ⊆ B
  by_cases g : B ⊆ A
  --> g : B ⊆ A
  · simp [hA.antisymm g]
  --> g : ¬B ⊆ A
  obtain ⟨e, he, ne⟩ := not_subset.1 g
  --> e : E;  he : e ∈ B;  ne : e ∉ A
  have s := subset_erase.2 ⟨hA, ne⟩
  --> s : A ⊆ B.erase e
  rw [← add_sum_erase _ _ (mem_sdiff.2 ⟨he, ne⟩), ← erase_sdiff_comm]
  --> ⊢ Z A * (1 - 1.01 * (p e + ∑ x ∈ B.erase e \ A, p x)) ≤ Z B
  linarith [K e he, (ih _ (erase_ssubset he)).2 A s, mul_le_mul_of_nonneg_left ((i _).le (i A) fun x => prod_anti s (h.lo · x) (h.hi · x)) (p0 e)]
lemma LLL.ub (h : LLL X S p) {f T v} {δ : ℝ} (c : Continuous f) (i : HI gam f v) (v0 : 0 ≤ v) (d : Dep f T)
    (s : ∑ e with ¬Disjoint T (S e), p e ≤ δ) (d1 : δ ≤ 0.025) :
    UB gam (fun x => f x * ∏ e with Disjoint T (S e), X e x) (v * ((1 + 1.04 * δ) * ∫ x, ∏ e, X e x ∂gam)) := by
  refine (h.far c i.1 d univ).ub.mono (fun _ => le_rfl) ?_
  --> ⊢ (∫ (x : κ → ℝ), f x ∂gam) * ∫ (x : κ → ℝ), ∏ e with Disjoint T (S e), X e x ∂gam ≤ v * …
  rw [i.2]; refine mul_le_mul_of_nonneg_left ?_ v0
  --> ⊢ ∫ (x : κ → ℝ), ∏ e with Disjoint T (S e), X e x ∂gam ≤ (1 + 1.04 * δ) * ∫ (x : κ → ℝ), ∏ e, X e x ∂gam
  have d0 : 0 ≤ δ := (sum_nonneg fun e _ => (integral_nonneg fun x => sub_nonneg.2 (h.hi e x)).trans (h.pr e)).trans s
  have a := (h.main {e | Disjoint T (S e)}).1
  --> a : 0 < ∫ (x : κ → ℝ), ∏ e with Disjoint T (S e), X e x ∂gam
  grw [← (h.main univ).2 {e | Disjoint T (S e)} (subset_univ _)]; rw [← filter_not]; grw [s]
  --> ⊢ … ≤ (1 + 1.04 * δ) * ((∫ (x : κ → ℝ), ∏ e with Disjoint T (S e), X e x ∂gam) * (1 - 1.01 * δ))
  rw [mul_left_comm]; /-> ⊢ … ≤ … * ((1 + 1.04 * δ) * (1 - 1.01 * δ)) -/ exact le_mul_of_one_le_right a.le (by nlinarith only [d0, d1])
end W
end

/-! ## Lattice sums -/
noncomputable section
namespace W
open MeasureTheory Finset ComplexConjugate Filter Topology
open Complex (I)
open scoped Real
set_option maxHeartbeats 1000000
lemma theta1 {b q : ℝ} (h : 0 < b) (q1 : Real.exp (-π ^ 2 / b) ≤ q) (q2 : q ≤ 1 / 2) (x : ℝ) :
    ∃ S, HasSum (fun n : ℤ => Real.exp (-b * (n + x) ^ 2)) S ∧ |S - √(π / b)| ≤ √(π / b) * (4 * q) := by
  have b0 : (b : ℂ) ≠ 0 := by simp [h.ne']
  have q0 := (Real.exp_pos _).le.trans q1
  --> q0 : 0 ≤ q
  have s : Summable fun n : ℤ => Real.exp (-b * (n + x) ^ 2) :=
    (HurwitzKernelBounds.summable_f_int 0 x (div_pos h Real.pi_pos)).congr fun n => by
      --> n : ℤ  ⊢ HurwitzKernelBounds.f_int 0 x (b / π) n = rexp (-b * (↑n + x) ^ 2)
      simp only [HurwitzKernelBounds.f_int, pow_zero, one_mul]; congr 1; /-> ⊢ -π * (↑n + x) ^ 2 * (b / π) = -b * (↑n + x) ^ 2 -/ field_simp
  refine ⟨_, s.hasSum, ?_⟩
  --> ⊢ |∑' (b_1 : ℤ), rexp (-b * (↑b_1 + x) ^ 2) - √(π / b)| ≤ √(π / b) * (4 * q)
  let f (n : ℤ) := Complex.exp ((-π ^ 2 / b * n ^ 2 : ℝ) + (2 * π * n * x : ℝ) * I)
  have e : (∑' n : ℤ, Real.exp (-b * (n + x) ^ 2) : ℝ) = √(π / b) * ∑' n, f n := by
    have := congrArg (· * Complex.exp (-b * x ^ 2)) (Complex.tsum_exp_neg_quadratic (a := (b / π : ℝ)) (div_pos h Real.pi_pos) (-b / π * x))
    --> this : (∑' (n : ℤ), Complex.exp (-↑π * ↑(b / π) * ↑n ^ 2 + 2 * ↑π * (-↑b / ↑π * ↑x) * ↑n)) * Complex.exp (-↑b * ↑x ^ 2) = (1 / ↑(b / π) ^ (1 / 2) * ∑' (n : ℤ), Complex.exp (-↑π / ↑(b / π) * (↑n + I * (-↑b / ↑π * ↑x)) ^ 2)) * Complex.exp (-↑b * ↑x ^ 2)
    beta_reduce at this; rw [mul_assoc _ (tsum _), ← tsum_mul_right, ← tsum_mul_right] at this
    --> this : ∑' (x_1 : ℤ), Complex.exp (-↑π * ↑(b / π) * ↑x_1 ^ 2 + 2 * ↑π * (-↑b / ↑π * ↑x) * ↑x_1) * Complex.exp (-↑b * ↑x ^ 2) = 1 / ↑(b / π) ^ (1 / 2) * ∑' (x_1 : ℤ), Complex.exp (-↑π / ↑(b / π) * (↑x_1 + I * (-↑b / ↑π * ↑x)) ^ 2) * Complex.exp (-↑b * ↑x ^ 2)
    simp only [← Complex.exp_add] at this
    --> this : ∑' (x_1 : ℤ), Complex.exp (-↑π * ↑(b / π) * ↑x_1 ^ 2 + 2 * ↑π * (-↑b / ↑π * ↑x) * ↑x_1 + -↑b * ↑x ^ 2) = 1 / ↑(b / π) ^ (1 / 2) * ∑' (x_1 : ℤ), Complex.exp (-↑π / ↑(b / π) * (↑x_1 + I * (-↑b / ↑π * ↑x)) ^ 2 + -↑b * ↑x ^ 2)
    rw [Complex.ofReal_tsum]; refine Eq.trans ?_ (this.trans ?_)
    --> ⊢ ∑' (a : ℤ), ↑(rexp (-b * (↑a + x) ^ 2)) = ∑' (x_1 : ℤ), Complex.exp (-↑π * ↑(b / π) * ↑x_1 ^ 2 + 2 * ↑π * (-↑b / ↑π * ↑x) * ↑x_1 + -↑b * ↑x ^ 2)
    · refine tsum_congr fun n => ?_; push_cast; congr 1; field_simp; /-> n : ℤ  ⊢ -(↑n + ↑x) ^ 2 = ↑n * (-↑n + -(↑x * 2)) + -↑x ^ 2 -/ ring
    --> ⊢ 1 / ↑(b / π) ^ (1 / 2) * ∑' (x_1 : ℤ), Complex.exp (-↑π / ↑(b / π) * (↑x_1 + I * (-↑b / ↑π * ↑x)) ^ 2 + -↑b * ↑x ^ 2) = ↑√(π / b) * ∑' (n : ℤ), f n
    congr 1
    --> ⊢ 1 / ↑(b / π) ^ (1 / 2) = ↑√(π / b)
    · rw [← one_div_div b, Real.sqrt_div zero_le_one, Real.sqrt_one, Real.sqrt_eq_rpow, Complex.ofReal_div 1, Complex.ofReal_cpow (by positivity)]; /-> ⊢ 1 / ↑(b / π) ^ (1 / 2) = ↑1 / ↑(b / π) ^ ↑(1 / 2) -/ simp
    --> ⊢ ∑' (x_1 : ℤ), Complex.exp (-↑π / ↑(b / π) * (↑x_1 + I * (-↑b / ↑π * ↑x)) ^ 2 + -↑b * ↑x ^ 2) = ∑' (n : ℤ), f n
    · refine tsum_congr fun n => congrArg Complex.exp ?_; push_cast; field_simp; /-> n : ℤ  ⊢ -(↑π * ↑n + -(↑b * I * ↑x)) ^ 2 + -(↑b ^ 2 * ↑x ^ 2) = ↑π * ↑n * (-(↑π * ↑n) + ↑b * I * ↑x * 2) -/ linear_combination -(b ^ 2 * x ^ 2) * Complex.I_sq
  have g : HasSum (fun n : ℤ => q ^ n.natAbs) ((1 - q)⁻¹ + (1 - q)⁻¹ - 1) := by
    have := hasSum_geometric_of_lt_one q0 (by linarith)
    --> this : HasSum (fun n => q ^ n) (1 - q)⁻¹
    exact HasSum.of_nat_of_neg (f := fun n : ℤ => q ^ n.natAbs) this (by simpa)
  have B (n) : ‖f n‖ ≤ q ^ n.natAbs := by
    grw [← q1]; simp only [f, Complex.exp_add, norm_mul, Complex.norm_exp_ofReal_mul_I, Complex.norm_exp_ofReal, mul_one, ← Real.exp_nat_mul, Real.exp_le_exp]
    --> ⊢ -π ^ 2 / b * ↑n ^ 2 ≤ ↑n.natAbs * (-π ^ 2 / b)
    rw [mul_comm]; refine mul_le_mul_of_nonpos_right ?_ (by rw [neg_div, neg_nonpos]; /-> ⊢ 0 ≤ π ^ 2 / b -/ positivity)
    --> ⊢ ↑n.natAbs ≤ ↑n ^ 2
    simpa using (Int.cast_le (R := ℝ)).2 (Int.natAbs_le_self_sq n)
  have := ((g.summable.of_norm_bounded B).hasSum.sub (hasSum_ite_eq 0 1)).norm_le_of_bounded (g.sub (hasSum_ite_eq 0 1)) fun n => by
    --> n : ℤ  ⊢ ‖f n - if n = 0 then 1 else 0‖ ≤ q ^ n.natAbs - if n = 0 then 1 else 0
    split_ifs with h; simp [f, h]; /-> h : ¬n = 0  ⊢ ‖f n - 0‖ ≤ q ^ n.natAbs - 0 -/ simpa using B n
  --> this : ‖∑' (b : ℤ), f b - 1‖ ≤ (1 - q)⁻¹ + (1 - q)⁻¹ - 1 - 1
  rw [← Real.norm_eq_abs, ← Complex.norm_real, Complex.ofReal_sub, e, ← mul_sub_one, norm_mul, Complex.norm_of_nonneg (by positivity)]
  --> ⊢ √(π / b) * ‖∑' (n : ℤ), f n - 1‖ ≤ √(π / b) * (4 * q)
  gcongr
  --> ⊢ ‖∑' (n : ℤ), f n - 1‖ ≤ 4 * q
  have : (1 - q)⁻¹ ≤ 1 + 2 * q := by rw [inv_le_iff_one_le_mul₀ (by linarith)]; /-> ⊢ 1 ≤ (1 + 2 * q) * (1 - q) -/ nlinarith only [q0, q2]
  linarith
def Rv (d : ℤ × ℤ) : ℂ := lat ![d.1, d.2]
lemma Rv_sq (d) : ‖Rv d‖ ^ 2 = 50.80635 * (d.1 ^ 2 + d.1 * d.2 + d.2 ^ 2) := lat_sq _
@[simp] lemma Rv0 : Rv 0 = 0 := by simp [Rv, lat]
lemma prho : π * rho ≤ 0.0715 := by
  have : 1.732 ≤ √3 := Real.le_sqrt_of_sq_le (by norm_num)
  rw [rho, aa_sq]; grw [Real.pi_lt_d4, ← this]; /-> ⊢ 3.1416 * (2 / (1.732 * 50.80635)) ≤ 715e-4 -/ norm_num
def Th (β : ℝ) : ℝ := ∑' d, ga β (Rv d)
lemma theta2 {β : ℝ} (h : 0 < β) (g : β ≤ 0.007) : Summable (fun d => ga β (Rv d)) ∧ |Th β - π * rho / β| ≤ 1e-8 := by
  have q1 : Real.exp (-π ^ 2 / (β * 50.80635)) ≤ 5e-9 * β := by
    rw [neg_div, Real.exp_neg]; grw [← Real.pi_gt_d2, ← Real.pow_div_factorial_le_exp _ (by positivity) 27]
    --> ⊢ ((3.14 ^ 2 / (β * 50.80635)) ^ 27 / ↑(Nat.factorial 27))⁻¹ ≤ 5e-9 * β
    trans (Nat.factorial 27 * (50.80635 / 3.14 ^ 2) ^ 27 * β ^ 26) * β
    --> ⊢ … ≤ ↑(Nat.factorial 27) * (50.80635 / 3.14 ^ 2) ^ 27 * β ^ 26 * β
    · apply le_of_eq; /-> ⊢ ((3.14 ^ 2 / (β * 50.80635)) ^ 27 / ↑(Nat.factorial 27))⁻¹ = ↑(Nat.factorial 27) * (50.80635 / 3.14 ^ 2) ^ 27 * β ^ 26 * β -/ field_simp
    --> ⊢ ↑(Nat.factorial 27) * (50.80635 / 3.14 ^ 2) ^ 27 * β ^ 26 * β ≤ 5e-9 * β
    · gcongr ?_ * _; grw [g]; /-> ⊢ ↑(Nat.factorial 27) * (50.80635 / 3.14 ^ 2) ^ 27 * 7e-3 ^ 26 ≤ 5e-9 -/ norm_num [Nat.factorial]
  have q2 : 5e-9 * β ≤ 1 / 2 := by linarith
  choose S S1 S2 using theta1 (by positivity) q1 q2
  --> S : ℝ → ℝ;  S1 : ∀ (x : ℝ), HasSum (fun n => rexp (-(β * 50.80635) * (↑n + x) ^ 2)) (S x)
  --> S2 : ∀ (x : ℝ), |S x - √(π / (β * 50.80635))| ≤ √(π / (β * 50.80635)) * (4 * (5e-9 * β))
  obtain ⟨T, T1, T2⟩ := theta1 (b := 3 / 4 * β * 50.80635) (by positivity) (le_trans (by simp only [neg_div]; gcongr; linarith) q1) q2 0
  --> T : ℝ;  T1 : HasSum (fun n => rexp (-(3 / 4 * β * 50.80635) * (↑n + 0) ^ 2)) T
  --> T2 : |T - √(π / (3 / 4 * β * 50.80635))| ≤ √(π / (3 / 4 * β * 50.80635)) * (4 * (5e-9 * β))
  have e : π * rho / β = √(π / (β * 50.80635)) * √(π / (3 / 4 * β * 50.80635)) := by
    rw [rho, aa_sq, ← sq_eq_sq₀ (by positivity) (by positivity)]
    --> ⊢ (π * (2 / (√3 * 50.80635)) / β) ^ 2 = (√(π / (β * 50.80635)) * √(π / (3 / 4 * β * 50.80635))) ^ 2
    simp (disch := positivity) only [mul_pow, div_pow, Real.sq_sqrt]; /-> ⊢ π ^ 2 * (2 ^ 2 / (3 * 50.80635 ^ 2)) / β ^ 2 = π / (β * 50.80635) * (π / (3 / 4 * β * 50.80635)) -/ ring
  have u0 := Real.sqrt_nonneg (π / (β * 50.80635)); have v0 := Real.sqrt_nonneg (π / (3 / 4 * β * 50.80635))
  --> u0 : 0 ≤ √(π / (β * 50.80635));  v0 : 0 ≤ √(π / (3 / 4 * β * 50.80635))
  generalize √(π / (β * 50.80635)) = u at *; generalize √(π / (3 / 4 * β * 50.80635)) = v at *
  --> u : ℝ;  S2 : ∀ (x : ℝ), |S x - u| ≤ u * (4 * (5e-9 * β));  u0 : 0 ≤ u;  v : ℝ
  --> T2 : |T - v| ≤ v * (4 * (5e-9 * β));  v0 : 0 ≤ v;  e : π * rho / β = u * v
  have R (m : ℤ) : HasSum (fun n => ga β (Rv (n, m))) (Real.exp (-(3 / 4 * β * 50.80635) * (m + 0) ^ 2) * S (m / 2)) :=
    ((S1 _).mul_left _).congr_fun fun n => by rw [ga, Rv_sq, ← Real.exp_add]; congr 1; /-> m n : ℤ  ⊢ -β * (50.80635 * (↑(n, m).1 ^ 2 + ↑(n, m).1 * ↑(n, m).2 + ↑(n, m).2 ^ 2)) = -(3 / 4 * β * 50.80635) * (↑m + 0) ^ 2 + -(β * 50.80635) * (↑n + ↑m / 2) ^ 2 -/ ring
  have s : Summable fun d : ℤ × ℤ => ga β (Rv (d.2, d.1)) := by
    refine (summable_prod_of_nonneg fun _ => (ga_pos _ _).le).2 ⟨fun m => (R m).summable, ?_⟩
    --> ⊢ Summable fun x => ∑' (y : ℤ), ga β (Rv ((x, y).2, (x, y).1))
    refine (T1.summable.mul_right (u + u * (4 * (5e-9 * β)))).of_nonneg_of_le (fun _ => tsum_nonneg fun _ => (ga_pos _ _).le) fun m => (R m).tsum_eq.trans_le ?_
    --> m : ℤ
    --> ⊢ rexp (-(3 / 4 * β * 50.80635) * (↑m + 0) ^ 2) * S (↑m / 2) ≤ rexp (-(3 / 4 * β * 50.80635) * (↑m + 0) ^ 2) * (u + u * (4 * (5e-9 * β)))
    gcongr; /-> ⊢ S (↑m / 2) ≤ u + u * (4 * (5e-9 * β)) -/ linarith [(abs_le.1 (S2 (m / 2))).2]
  have s' : Summable fun d => ga β (Rv d) := s.prod_symm
  have t : HasSum (fun d : ℤ × ℤ => ga β (Rv (d.2, d.1))) (Th β) := (Equiv.prodComm ℤ ℤ).hasSum_iff.2 s'.hasSum
  have a := abs_le.1 <| ((t.prod_fiberwise R).sub (T1.mul_right u)).norm_le_of_bounded (T1.mul_right (u * (4 * (5e-9 * β)))) fun m => by
    --> m : ℤ
    --> ⊢ ‖rexp (-(3 / 4 * β * 50.80635) * (↑m + 0) ^ 2) * S (↑m / 2) - rexp (-(3 / 4 * β * 50.80635) * (↑m + 0) ^ 2) * u‖ ≤ rexp (-(3 / 4 * β * 50.80635) * (↑m + 0) ^ 2) * (u * (4 * (5e-9 * β)))
    rw [← mul_sub]; /-> ⊢ ‖… * (S (↑m / 2) - u)‖ ≤ … -/ exact norm_mul_le_of_le (by simp) (S2 _)
  --> a : -(T * (u * (4 * (5e-9 * β)))) ≤ Th β - T * u ∧ Th β - T * u ≤ T * (u * (4 * (5e-9 * β)))
  have p : u * v * β ≤ 0.0715 := by rw [← e, div_mul_cancel₀ _ h.ne']; /-> ⊢ π * rho ≤ 715e-4 -/ exact prho
  have p2 := mul_le_mul_of_nonneg_left p h.le
  --> p2 : β * (u * v * β) ≤ β * 715e-4
  have b := mul_le_mul_of_nonneg_left (abs_le.1 T2).1 u0
  --> b : u * -(v * (4 * (5e-9 * β))) ≤ u * (T - v)
  have c := mul_le_mul_of_nonneg_left (abs_le.1 T2).2 u0
  --> c : u * (T - v) ≤ u * (v * (4 * (5e-9 * β)))
  have d := mul_le_mul_of_nonneg_left c h.le
  --> d : β * (u * (T - v)) ≤ β * (u * (v * (4 * (5e-9 * β))))
  exact ⟨s', abs_le.2 ⟨by linarith [a.1], by linarith [a.2]⟩⟩
lemma Th_sum {β : ℝ} (h : 0 < β) : HasSum (fun d => ga β (Rv d)) (Th β) :=
  ((theta2 (lt_min h (by norm_num)) (min_le_right _ _)).1.of_nonneg_of_le (fun _ => (ga_pos _ _).le) fun _ => ga_mono (min_le_left _ _) _).hasSum
lemma ga_diff {β : ℝ} (h : 0 < β) (g : β ≤ 1e-5) (r a b : ℂ) (ha : ‖a‖ ≤ 30) (hb : ‖b‖ ≤ 30) :
    ga β (r + a + b) - ga β (r + a) - ga β (r + b) + ga β r ≤ 1e5 * β * ga (β / 2) r := by
  have E (x m : ℝ) (h : |x| ≤ m) : |Real.exp x - 1| ≤ m * Real.exp m := by
    have := Complex.norm_exp_sub_sum_le_norm_mul_exp x 1
    --> this : ‖Complex.exp ↑x - ∑ m ∈ range 1, ↑x ^ m / ↑m.factorial‖ ≤ ‖↑x‖ ^ 1 * rexp ‖↑x‖
    simp at this; norm_cast at this; rw [Real.norm_eq_abs] at this
    --> this : |rexp x - 1| ≤ |x| * rexp |x|
    have := (abs_nonneg _).trans h
    --> this : 0 ≤ m
    refine le_trans ‹_› ?_; /-> ⊢ |x| * rexp |x| ≤ m * rexp m -/ gcongr
  have A (a : ℂ) (ha : ‖a‖ ≤ 30) : |-β * (2 * inner ℝ r a + ‖a‖ ^ 2)| ≤ β * (60 * ‖r‖ + 900) := by
    rw [abs_mul, abs_neg, abs_of_pos h]; gcongr
    --> ⊢ |2 * inner ℝ r a + ‖a‖ ^ 2| ≤ 60 * ‖r‖ + 900
    grw [abs_add_le, abs_mul, abs_real_inner_le_norm, abs_sq, ha]; norm_num; /-> ⊢ 2 * (‖r‖ * 30) ≤ 60 * ‖r‖ -/ linarith
  have C : |-β * (2 * inner ℝ a b)| ≤ β * 1800 := by
    rw [abs_mul, abs_neg, abs_of_pos h]; gcongr
    --> ⊢ |2 * inner ℝ a b| ≤ 1800
    grw [abs_mul, abs_real_inner_le_norm, ha, hb]; /-> ⊢ |2| * (30 * 30) ≤ 1800 -/ norm_num
  have := ga_pos β r
  --> this : 0 < ga β r
  have a1 := A a ha; have b1 := A b hb
  --> a1 : |-β * (2 * inner ℝ r a + ‖a‖ ^ 2)| ≤ β * (60 * ‖r‖ + 900)
  --> b1 : |-β * (2 * inner ℝ r b + ‖b‖ ^ 2)| ≤ β * (60 * ‖r‖ + 900)
  have e : ga β (r + a + b) - ga β (r + a) - ga β (r + b) + ga β r = ga β r * ((Real.exp (-β * (2 * inner ℝ r a + ‖a‖ ^ 2)) - 1) * (Real.exp (-β * (2 * inner ℝ r b + ‖b‖ ^ 2)) - 1) +
      Real.exp (-β * (2 * inner ℝ r a + ‖a‖ ^ 2)) * Real.exp (-β * (2 * inner ℝ r b + ‖b‖ ^ 2)) * (Real.exp (-β * (2 * inner ℝ a b)) - 1)) := by
    simp only [ga, norm_add_sq_real, inner_add_left, mul_add (-β), mul_add (2:ℝ), Real.exp_add]; ring
  rw [e]; clear e A
  --> ⊢ ga β r * ((rexp (-β * (2 * inner ℝ r a + ‖a‖ ^ 2)) - 1) * (rexp (-β * (2 * inner ℝ r b + ‖b‖ ^ 2)) - 1) + rexp (-β * (2 * inner ℝ r a + ‖a‖ ^ 2)) * rexp (-β * (2 * inner ℝ r b + ‖b‖ ^ 2)) * (rexp (-β * (2 * inner ℝ a b)) - 1)) ≤ 1e5 * β * ga (β / 2) r
  generalize -β * (2 * inner ℝ r a + ‖a‖ ^ 2) = x at *; generalize -β * (2 * inner ℝ r b + ‖b‖ ^ 2) = y at *; generalize -β * (2 * inner ℝ a b) = z at *
  --> x : ℝ;  a1 : |x| ≤ β * (60 * ‖r‖ + 900);  y : ℝ;  b1 : |y| ≤ β * (60 * ‖r‖ + 900);  z : ℝ
  --> C : |z| ≤ β * 1800
  --> ⊢ ga β r * ((rexp x - 1) * (rexp y - 1) + rexp x * rexp y * (rexp z - 1)) ≤ 1e5 * β * ga (β / 2) r
  have m0 : 0 ≤ β * (60 * ‖r‖ + 900) := by positivity
  have m1 : 2 * (β * (60 * ‖r‖ + 900)) ≤ 1 + β * ‖r‖ ^ 2 / 4 := by linarith [mul_nonneg h.le (sq_nonneg (‖r‖ - 240))]
  have m2 : (β * (60 * ‖r‖ + 900)) ^ 2 ≤ β * 20000 * Real.exp (β * ‖r‖ ^ 2 / 4) := by
    grw [← Real.add_one_le_exp]; /-> ⊢ (β * (60 * ‖r‖ + 900)) ^ 2 ≤ β * 20000 * (β * ‖r‖ ^ 2 / 4 + 1) -/ linarith [sq_nonneg (β * (‖r‖ - 54)), sq_nonneg (β * ‖r‖), mul_le_mul_of_nonneg_left g h.le]
  generalize β * (60 * ‖r‖ + 900) = m at *
  --> m : ℝ;  a1 : |x| ≤ m;  b1 : |y| ≤ m;  m0 : 0 ≤ m;  m1 : 2 * m ≤ 1 + β * ‖r‖ ^ 2 / 4
  --> m2 : m ^ 2 ≤ β * 20000 * rexp (β * ‖r‖ ^ 2 / 4)
  grw [le_abs_self ((_ - 1) * (_ - 1)), abs_mul, E x m a1, E y m b1, le_abs_self (Real.exp z - 1), E z _ C, (le_abs_self x).trans a1, (le_abs_self y).trans b1,
    Real.exp_le_exp.2 (by linarith : β * 1800 ≤ 1), Real.exp_one_lt_three]
  --> ⊢ ga β r * (m * rexp m * (m * rexp m) + rexp m * rexp m * (β * 1800 * 3)) ≤ 1e5 * β * ga (β / 2) r
  have : 1 ≤ Real.exp (β * ‖r‖ ^ 2 / 4) := Real.one_le_exp (by positivity)
  calc _ = ga β r * (m ^ 2 + β * 5400) * Real.exp (2 * m) := by rw [two_mul, Real.exp_add]; /-> ⊢ … = ga β r * (m ^ 2 + β * 5400) * (rexp m * rexp m) -/ ring
    _ ≤ ga β r * (β * (1e5 / 3) * Real.exp (β * ‖r‖ ^ 2 / 4)) * (3 * Real.exp (β * ‖r‖ ^ 2 / 4)) := by
      gcongr
      --> ⊢ m ^ 2 + β * 5400 ≤ β * (1e5 / 3) * rexp (β * ‖r‖ ^ 2 / 4)
      · nlinarith only [m2, this, h]
      --> ⊢ rexp (2 * m) ≤ 3 * rexp (β * ‖r‖ ^ 2 / 4)
      · grw [m1, Real.exp_add, Real.exp_one_lt_three]
    _ = _ := by rw [ga, ga, show -(β / 2) * ‖r‖ ^ 2 = -β * ‖r‖ ^ 2 + β * ‖r‖ ^ 2 / 4 + β * ‖r‖ ^ 2 / 4 by ring]; simp only [Real.exp_add]; /-> ⊢ rexp (-β * ‖r‖ ^ 2) * … * (3 * rexp (β * ‖r‖ ^ 2 / 4)) = 1e5 * β * (rexp (-β * ‖r‖ ^ 2) * rexp (β * ‖r‖ ^ 2 / 4) * rexp (β * ‖r‖ ^ 2 / 4)) -/ ring
lemma ga_shift {β : ℝ} (h : 0 ≤ β) (r a : ℂ) (ha : ‖a‖ ≤ 30) : ga β (r + a) ≤ Real.exp (β * 900) * ga (β / 2) r := by
  simp only [ga, ← Real.exp_add, Real.exp_le_exp]
  --> ⊢ -β * ‖r + a‖ ^ 2 ≤ β * 900 + -(β / 2) * ‖r‖ ^ 2
  have : ‖r‖ ^ 2 ≤ (‖r + a‖ + 30) ^ 2 := by grw [← ha, ← norm_le_add_norm_add]
  linarith [mul_le_mul_of_nonneg_left this h, mul_nonneg h (sq_nonneg (‖r + a‖ - 30))]
def dd {n} (i j : Fin 2 → Fin n) : ℤ × ℤ := ((j 0 : ℕ) - (i 0 : ℕ), (j 1 : ℕ) - (i 1 : ℕ))
lemma dd_inj {n} (i : Fin 2 → Fin n) : Function.Injective (dd i) := fun j k h => by
  --> ⊢ j = k
  simpa [dd, funext_iff, Fin.ext_iff] using h
lemma Rv_dd {n} (i j : Fin 2 → Fin n) : Rv (dd i j) = lat (st j) - lat (st i) := by simp [Rv, dd, lat, st]; /-> ⊢ ↑aa * (↑↑(j 0) - ↑↑(i 0) + (↑↑(j 1) - ↑↑(i 1)) / 2) + ↑aa * (↑√3 / 2 * (↑↑(j 1) - ↑↑(i 1))) * I = ↑aa * (↑↑(j 0) + ↑↑(j 1) / 2) + ↑aa * (↑√3 / 2 * ↑↑(j 1)) * I - (↑aa * (↑↑(i 0) + ↑↑(i 1) / 2) + ↑aa * (↑√3 / 2 * ↑↑(i 1)) * I) -/ ring
lemma Jel_small {β : ℝ} (h : 0 < β) (g : β ≤ 1e-5) {n} (u : (Fin 2 → Fin n) → ℂ) (hu : ∀ i, ‖u i‖ ≤ 15) :
    Jel (ga β) n (fun i => lat (st i) + u i) ≤ 1e6 * n ^ 2 := by
  have ok := (L1.ga h).ok
  --> ok : OK (ga β)
  have P (z) : HI (volume.restrict (Om 1)) (fun t => ∑ j : Fin 2 → Fin n, ga β (z - (lat (st j) + lat t))) (pot (ga β) n z) := by
    rw [pot, cells' (ok.i n z) (by fun_prop)]
    --> ⊢ HI (volume.restrict (Om 1)) … (∑ i, ∫ (t : T2) in Om 1, ga β (z - (lat (st i) + lat t)))
    exact .sum _ fun _ _ => ⟨Continuous.integrableOn_Icc (by fun_prop), rfl⟩
  have S := HI.sum univ fun (i : Fin 2 → Fin n) _ => ⟨ok.ic n (lat (st i)), rfl⟩
  --> S : HI (volume.restrict (Om 1)) (fun x => ∑ b, pot (ga β) n (lat (st b) + lat x)) (∑ b, ∫ (x : T2) in Om 1, pot (ga β) n (lat (st b) + lat x))
  rw [← cells' (ok.ip n) (pot_meas ok.m n)] at S
  --> S : HI (volume.restrict (Om 1)) … (∫ (y : ℂ), pot (ga β) n y ∂bg n)
  have K (c : ℝ) : HI (volume.restrict (Om 1)) (fun _ => c) c := by simp [HI]
  --> K : ∀ (c : ℝ), HI (volume.restrict (Om 1)) (fun x => c) c
  have Q (v : (Fin 2 → Fin n) → ℂ) := HI.sum univ fun i _ => P (lat (st i) + v i)
  --> Q : ∀ (v : (Fin 2 → Fin n) → ℂ), HI (volume.restrict (Om 1)) (fun x => ∑ b, ∑ j, ga β (lat (st b) + v b - (lat (st j) + lat x))) (∑ b, pot (ga β) n (lat (st b) + v b))
  let F (u v : (Fin 2 → Fin n) → ℂ) := ∑ i, ∑ j, ga β (lat (st i) + u i - (lat (st j) + v j))
  have := ((((K (F u u)).sub (K (∑ i, pot (ga β) n (lat (st i) + u i)))).sub (Q u)).add S).le' (K (2e6 * n ^ 2))
    (ae_restrict_of_forall_mem measurableSet_Icc fun s hs => ((((K _).sub (Q u)).sub (K _)).add (Q fun _ => lat s)).le' (K _)
      (ae_restrict_of_forall_mem measurableSet_Icc fun t ht => ?_))
  --> this : F u u - ∑ i, pot (ga β) n (lat (st i) + u i) - ∑ b, pot (ga β) n (lat (st b) + u b) + ∫ (y : ℂ), pot (ga β) n y ∂bg n ≤ 2e6 * ↑n ^ 2
  · simp only [Jel, slf, F] at this ⊢; /-> this : ∑ i, ∑ j, ga β (lat (st i) + u i - (lat (st j) + u j)) - … - ∑ i, pot (ga β) n (lat (st i) + u i) + ∫ (y : ℂ), pot (ga β) n y ∂bg n ≤ 2e6 * ↑n ^ 2  ⊢ (∑ x, ∑ x_1, ga β (lat (st x) + u x - (lat (st x_1) + u x_1))) / 2 - ∑ x, pot (ga β) n (lat (st x) + u x) + (∫ (z : ℂ), pot (ga β) n z ∂bg n) / 2 ≤ 1e6 * ↑n ^ 2 -/ linarith
  --> s : T2;  hs : s ∈ Set.Icc 0 fun x => ↑1;  t : T2;  ht : t ∈ Set.Icc 0 fun x => ↑1
  --> ⊢ F u u - ∑ b, ∑ j, ga β (lat (st b) + u b - (lat (st j) + lat t)) - ∑ b, ∑ j, ga β (lat (st b) + u b - (lat (st j) + lat s)) + ∑ b, ∑ j, ga β (lat (st b) + lat s - (lat (st j) + lat t)) ≤ 2e6 * ↑n ^ 2
  show F u u - F u (fun _ => lat t) - F u (fun _ => lat s) + F (fun _ => lat s) (fun _ => lat t) ≤ _
  --> ⊢ (((F u u - F u fun x => lat t) - F u fun x => lat s) + F (fun x => lat s) fun x => lat t) ≤ 2e6 * ↑n ^ 2
  rw [show F u (fun _ => lat s) = F (fun _ => lat s) u from sum_comm.trans (by simp only [F, ga, norm_sub_rev])]
  --> ⊢ ((F u u - F u fun x => lat t) - F (fun x => lat s) u + F (fun x => lat s) fun x => lat t) ≤ 2e6 * ↑n ^ 2
  simp only [F, ← sum_sub_distrib, ← sum_add_distrib]
  --> ⊢ ∑ x, ∑ x_1, (ga β (lat (st x) + u x - (lat (st x_1) + u x_1)) - ga β (lat (st x) + u x - (lat (st x_1) + lat t)) - ga β (lat (st x) + lat s - (lat (st x_1) + u x_1)) + ga β (lat (st x) + lat s - (lat (st x_1) + lat t))) ≤ 2e6 * ↑n ^ 2
  rw [sum_comm]; refine (sum_le_card_nsmul _ _ 2e6 fun j _ => ?_).trans (by simp [mul_comm])
  --> j : Fin 2 → Fin n;  x✝ : j ∈ univ
  --> ⊢ ∑ x, (ga β (lat (st x) + u x - (lat (st j) + u j)) - ga β (lat (st x) + u x - (lat (st j) + lat t)) - ga β (lat (st x) + lat s - (lat (st j) + u j)) + ga β (lat (st x) + lat s - (lat (st j) + lat t))) ≤ 2e6
  have b4 : 0 < β / 2 / 2 := by positivity
  have T := sum_le_hasSum (univ.map ⟨_, dd_inj j⟩) (fun _ _ => (ga_pos _ _).le) (Th_sum b4)
  --> T : ∑ i ∈ Finset.map { toFun := dd j, inj' := ⋯ } univ, ga (β / 2 / 2) (Rv i) ≤ Th (β / 2 / 2)
  have N {a b : ℂ} (h : ‖a‖ ≤ 15) (g : ‖b‖ ≤ 15) : ‖a - b‖ ≤ 30 := by linarith [norm_sub_le a b]
  trans 1e5 * β * (3 * Th (β / 2 / 2))
  --> ⊢ … ≤ 1e5 * β * (3 * Th (β / 2 / 2))
  · grw [← T]; rw [sum_map, mul_sum, mul_sum]; refine sum_le_sum fun i _ => ?_
    --> i : Fin 2 → Fin n;  x✝ : i ∈ univ
    --> ⊢ ga β (lat (st i) + u i - (lat (st j) + u j)) - ga β (lat (st i) + u i - (lat (st j) + lat t)) - ga β (lat (st i) + lat s - (lat (st j) + u j)) + ga β (lat (st i) + lat s - (lat (st j) + lat t)) ≤ 1e5 * β * (3 * ga (β / 2 / 2) (Rv ({ toFun := dd j, inj' := ⋯ } i)))
    refine le_trans (le_of_eq ?_) ((ga_diff h g (Rv (dd j i) + (lat s - lat t)) _ _ (N (hu i) (lat_le hs)) (N (lat_le ht) (hu j))).trans ?_)
    --> ⊢ … = ga β (Rv (dd j i) + (lat s - lat t) + (u i - lat s) + (lat t - u j)) - ga β (Rv (dd j i) + (lat s - lat t) + (u i - lat s)) - ga β (Rv (dd j i) + (lat s - lat t) + (lat t - u j)) + ga β (Rv (dd j i) + (lat s - lat t))
    · rw [Rv_dd]; /-> ⊢ … = ga β (lat (st i) - lat (st j) + (lat s - lat t) + (u i - lat s) + (lat t - u j)) - ga β (lat (st i) - lat (st j) + (lat s - lat t) + (u i - lat s)) - ga β (lat (st i) - lat (st j) + (lat s - lat t) + (lat t - u j)) + ga β (lat (st i) - lat (st j) + (lat s - lat t)) -/ ring_nf
    --> ⊢ 1e5 * β * ga (β / 2) (Rv (dd j i) + (lat s - lat t)) ≤ …
    · have := ga_pos (β / 2 / 2) (Rv (dd j i))
      --> this : 0 < ga (β / 2 / 2) (Rv (dd j i))
      grw [ga_shift (by positivity) _ _ (N (lat_le hs) (lat_le ht)), (by linarith : β / 2 * 900 ≤ 1), Real.exp_one_lt_three]; /-> ⊢ 1e5 * β * (3 * ga (β / 2 / 2) (Rv (dd j i))) ≤ … -/ rfl
  --> ⊢ 1e5 * β * (3 * Th (β / 2 / 2)) ≤ 2e6
  · grw [sub_le_iff_le_add.1 (abs_le.1 (theta2 b4 (by linarith)).2).2, prho]; field_simp; /-> ⊢ 1e5 * 3 * (β * 1e-8 + 715e-4 * 2 ^ 2) ≤ 2e6 -/ linarith
lemma Jel_long_le {s : ℝ} (h : 0 < s) (g : s ≤ 1e-15) {n} (u : (Fin 2 → Fin n) → ℂ) (hu : ∀ i, ‖u i‖ ≤ 15) :
    Jel (vL s) n (fun i => lat (st i) + u i) ≤ 2 / √π * (1e-15 * (1e6 * n ^ 2)) := by
  rw [(Jel_vL ..).2]; grw [← g]; gcongr
  --> ⊢ (∫ (s : ℝ) in Set.Ioc 0 s, Jel (ga (s ^ 2)) n fun i => lat (st i) + u i) ≤ s * (1e6 * ↑n ^ 2)
  refine (setIntegral_mono_on (Jel_vL ..).1 (integrable_const _) measurableSet_Ioc fun t ht =>
    Jel_small (pow_pos ht.1 2) (by nlinarith [ht.1, ht.2]) u hu).trans (by simp [h.le])
end W
end

/-! ## The Ewald integral of the trial state -/
noncomputable section
namespace W
open MeasureTheory Finset ComplexConjugate Filter Topology
open Complex (I)
open scoped Real
set_option maxHeartbeats 1000000
open Numerics
variable [FF]
abbrev Bx (r : ℕ) (d : ℤ × ℤ) : Prop := -r ≤ d.1 ∧ d.1 ≤ r ∧ -r ≤ d.2 ∧ d.2 ≤ r
abbrev Ker := ℕ → ℕ → ℕ → ℕ → ℝ
def ex (f : Ker) (r c : ℕ) (d : ℤ × ℤ) (c' : ℕ) : ℝ := if Bx r d then f c (d.1 + r).toNat (d.2 + r).toNat c' else 0
def off (r i j : ℕ) : ℤ × ℤ := (i - r, j - r)
lemma sum_off (r : ℕ) (d) (f : ℕ → ℕ → ℝ) : (∑ i ∈ range (2 * r + 1), ∑ j ∈ range (2 * r + 1), if d = off r i j then f i j else 0) =
    if Bx r d then f (d.1 + r).toNat (d.2 + r).toNat else 0 := by
  rw [← sum_product']; split_ifs with h
  --> h : Bx r d
  --> ⊢ (∑ x ∈ range (2 * r + 1) ×ˢ range (2 * r + 1), if d = off r x.1 x.2 then f x.1 x.2 else 0) = f (d.1 + ↑r).toNat (d.2 + ↑r).toNat
  · refine (sum_eq_single_of_mem ((d.1 + r).toNat, (d.2 + r).toNat) ?_ fun p _ g => if_neg ?_).trans (if_pos ?_) <;>
      simp only [off, Prod.ext_iff, mem_product, mem_range, Bx, ne_eq] at * <;> omega
  --> h : ¬Bx r d
  --> ⊢ (∑ x ∈ range (2 * r + 1) ×ˢ range (2 * r + 1), if d = off r x.1 x.2 then f x.1 x.2 else 0) = 0
  · refine sum_eq_zero fun p g => if_neg ?_
    --> p : ℕ × ℕ;  g : p ∈ range (2 * r + 1) ×ˢ range (2 * r + 1)  ⊢ ¬d = off r p.1 p.2
    simp only [off, Prod.ext_iff, mem_product, mem_range, Bx] at *; /-> h : ¬(-↑r ≤ d.1 ∧ d.1 ≤ ↑r ∧ -↑r ≤ d.2 ∧ d.2 ≤ ↑r);  g : p.1 < 2 * r + 1 ∧ p.2 < 2 * r + 1  ⊢ ¬(d.1 = ↑p.1 - ↑r ∧ d.2 = ↑p.2 - ↑r) -/ omega
def VY (d : ℤ × ℤ) (c c' : ℕ) : ℝ := 2 * kC c 8 8 c' - ex kC 8 c d c' - ex kC 8 c' d c
def ed (d : ℤ × ℤ) (β : ℝ) : ℝ := EG (VY d 0 0) (VY d 1 1) (VY d 0 1) (Rv d).re (Rv d).im β
def BB (d : ℤ × ℤ) (β : ℝ) : ℝ := (1 + de) * ed d β + (ep * β - de) * ga β (Rv d)
lemma ex_off {f r c i j c'} (h : i < 2 * r + 1) (g : j < 2 * r + 1) : ex f r c (off r i j) c' = f c i j c' := by
  rw [ex, if_pos (by simp only [Bx, off]; omega)]; /-> ⊢ f c ((off r i j).1 + ↑r).toNat ((off r i j).2 + ↑r).toNat c' = f c i j c' -/ simp [off]
lemma VY_off {i j c c'} (h : i < 17) (g : j < 17) : VY (off 8 i j) c c' = vY i j c c' := by rw [VY, ex_off h g, ex_off h g]; /-> ⊢ 2 * kC c 8 8 c' - kC c i j c' - kC c' i j c = vY i j c c' -/ rfl
lemma off0 {i j} : off 8 i j = 0 ↔ i = 8 ∧ j = 8 := by simp [off]; /-> ⊢ ↑i - 8 = 0 ∧ ↑j - 8 = 0 ↔ i = 8 ∧ j = 8 -/ omega
lemma Rv_off (i j) : (Rv (off 8 i j)).re = Rx i j ∧ (Rv (off 8 i j)).im = Ry j := by simp [Rv, off, Rx, Ry, show ap = aa from rfl]
lemma near_sum (f : ℤ × ℤ → ℝ) : HasSum (fun d => if Bx 8 d then (if d = 0 then 0 else f d) else 0)
    (∑ i ∈ range 17, ∑ j ∈ range 17, if i = 8 ∧ j = 8 then 0 else f (off 8 i j)) := by
  refine (hasSum_sum fun i _ => hasSum_sum fun j _ => hasSum_ite_eq (off 8 i j) _).congr_fun fun d => ?_
  --> d : ℤ × ℤ
  --> ⊢ (if Bx 8 d then if d = 0 then 0 else f d else 0) = ∑ i ∈ range 17, ∑ i_1 ∈ range 17, if d = off 8 i i_1 then if i = 8 ∧ i_1 = 8 then 0 else f (off 8 i i_1) else 0
  rw [sum_off 8]; refine ite_congr rfl (fun h => ?_) fun _ => rfl
  --> h : Bx 8 d
  --> ⊢ (if d = 0 then 0 else f d) = if (d.1 + ↑8).toNat = 8 ∧ (d.2 + ↑8).toNat = 8 then 0 else f (off 8 (d.1 + ↑8).toNat (d.2 + ↑8).toNat)
  have : off 8 (d.1 + (8:ℕ)).toNat (d.2 + (8:ℕ)).toNat = d := by simp only [off, Prod.ext_iff, Bx] at *; /-> h : -↑8 ≤ d.1 ∧ d.1 ≤ ↑8 ∧ -↑8 ≤ d.2 ∧ d.2 ≤ ↑8  ⊢ ↑(d.1 + ↑8).toNat - ↑8 = d.1 ∧ ↑(d.2 + ↑8).toNat - ↑8 = d.2 -/ omega
  simp only [← off0, this]
lemma NN_eq (β) : NN β = ∑ i ∈ range 17, ∑ j ∈ range 17, if i = 8 ∧ j = 8 then 0 else ga β (Rv (off 8 i j)) := by
  simp only [ga, nsq, Rv_off, NN, R2]
lemma PP_eq (β) : PP β = ∑ i ∈ range 17, ∑ j ∈ range 17, if i = 8 ∧ j = 8 then 0 else ed (off 8 i j) β :=
  sum_congr rfl fun i h => sum_congr rfl fun j g => by simp only [ed, Rv_off, VY_off (mem_range.1 h) (mem_range.1 g)]
lemma far_sum {β} (h : 0 < β) : HasSum (fun d => if Bx 8 d then 0 else ga β (Rv d)) (Th β - 1 - NN β) := by
  rw [NN_eq]; refine (((Th_sum h).sub (hasSum_ite_eq 0 1)).sub (near_sum fun d => ga β (Rv d))).congr_fun fun d => ?_
  --> d : ℤ × ℤ
  --> ⊢ (if Bx 8 d then 0 else ga β (Rv d)) = (ga β (Rv d) - if d = 0 then 1 else 0) - if Bx 8 d then if d = 0 then 0 else ga β (Rv d) else 0
  by_cases e : d = 0
  --> e : d = 0
  · simp [e, Bx]
  --> e : ¬d = 0
  · split_ifs <;> simp
lemma de_rg : 0 ≤ de ∧ de ≤ 0.01 := by obtain ⟨_, _, _, _, _, _⟩ := f_dl; unfold de; /-> left✝⁴ : dl 13 ≤ 5e-3;  left✝³ : dl 80 ≤ up 7;  left✝² : up 7 ≤ 25e-3;  left✝¹ : 2 * dl 8 ≤ up 4;  left✝ : 0 ≤ up 4;  right✝ : up 4 ≤ 5e-3  ⊢ 0 ≤ 1.04 * up 4 ∧ 1.04 * up 4 ≤ 1e-2 -/ constructor <;> linarith
lemma lm_rg : 3 ≤ lm - 1e-7 ∧ lm ≤ 7 := by obtain ⟨_, _, _⟩ := f_iso; unfold lm; /-> left✝¹ : 2 ≤ up 5;  left✝ : up 5 ≤ 3;  right✝ : |2 * kC 0 8 8 0 - up 5| ≤ 1e-8 ∧ |2 * kC 1 8 8 1 - up 5| ≤ 1e-8 ∧ |2 * kC 0 8 8 1| ≤ 1e-8 ∧ 0 ≤ ep ∧ ep ≤ 0.1  ⊢ 3 ≤ 2 * (up 5 + 2e-8) - 1e-7 ∧ 2 * (up 5 + 2e-8) ≤ 7 -/ constructor <;> linarith
lemma ed_far {d β} (h : ¬Bx 8 d) (b : 0 < β) : ed d β ≤ 1 / (1 + β * (lm - 1e-7)) * ga (β / (1 + β * lm)) (Rv d) := by
  obtain ⟨_, _, a1, a2, a3, -⟩ := f_iso
  --> left✝¹ : 2 ≤ up 5;  left✝ : up 5 ≤ 3;  a1 : |2 * kC 0 8 8 0 - up 5| ≤ 1e-8
  --> a2 : |2 * kC 1 8 8 1 - up 5| ≤ 1e-8;  a3 : |2 * kC 0 8 8 1| ≤ 1e-8
  rw [abs_le] at a1 a2
  --> a1 : -1e-8 ≤ 2 * kC 0 8 8 0 - up 5 ∧ 2 * kC 0 8 8 0 - up 5 ≤ 1e-8
  --> a2 : -1e-8 ≤ 2 * kC 1 8 8 1 - up 5 ∧ 2 * kC 1 8 8 1 - up 5 ≤ 1e-8
  simp only [ed, VY, ex, if_neg h, sub_zero, ga, nsq]
  --> ⊢ EG (2 * kC 0 8 8 0) (2 * kC 1 8 8 1) (2 * kC 0 8 8 1) (Rv d).re (Rv d).im β ≤ 1 / (1 + β * (lm - 1e-7)) * rexp (-(β / (1 + β * lm)) * ((Rv d).re ^ 2 + (Rv d).im ^ 2))
  generalize 2 * kC 0 8 8 0 = A at *; generalize 2 * kC 1 8 8 1 = B at *; generalize 2 * kC 0 8 8 1 = C at *
  --> A : ℝ;  a1 : -1e-8 ≤ A - up 5 ∧ A - up 5 ≤ 1e-8;  B : ℝ;  a2 : -1e-8 ≤ B - up 5 ∧ B - up 5 ≤ 1e-8
  --> C : ℝ;  a3 : |C| ≤ 1e-8  ⊢ EG A B C (Rv d).re (Rv d).im β ≤ …
  generalize (Rv d).re = X; generalize (Rv d).im = Y
  --> X Y : ℝ  ⊢ EG A B C X Y β ≤ 1 / (1 + β * (lm - 1e-7)) * rexp (-(β / (1 + β * lm)) * (X ^ 2 + Y ^ 2))
  have c2 : C ^ 2 ≤ 1e-16 := by rw [← sq_abs]; grw [a3]; /-> ⊢ 1e-8 ^ 2 ≤ 1e-16 -/ norm_num
  rw [abs_le] at a3
  --> a3 : -1e-8 ≤ C ∧ C ≤ 1e-8
  have l1 := lm_rg.1; have l0 : 0 < lm - 1e-7 := by linarith
  --> l1 : 3 ≤ lm - 1e-7
  have l2 : 0 < lm := by linarith
  have L := lm.eq_1
  --> L : lm = 2 * (up 5 + 2e-8)
  have D : (1 + β * (lm - 1e-7)) ^ 2 ≤ 1 + 2 * β * (A + B) + 4 * β ^ 2 * (A * B - C ^ 2) := by
    have x : (up 5 - 1e-8) * (up 5 - 1e-8) ≤ A * B := mul_le_mul (by linarith [a1.1]) (by linarith [a2.1]) (by linarith) (by linarith [a1.1])
    have y : (lm - 1e-7) ^ 2 ≤ 4 * (A * B - C ^ 2) := by rw [L]; /-> ⊢ (2 * (up 5 + 2e-8) - 1e-7) ^ 2 ≤ 4 * (A * B - C ^ 2) -/ linarith
    linarith [mul_le_mul_of_nonneg_left y (sq_nonneg β), mul_le_mul_of_nonneg_left (by linarith [a1.1, a2.1] : lm - 1e-7 ≤ A + B) b.le]
  have D0 := lt_of_lt_of_le (by positivity) D (a := 0)
  --> D0 : 0 < 1 + 2 * β * (A + B) + 4 * β ^ 2 * (A * B - C ^ 2)
  rw [EG, one_div_mul_eq_div]; gcongr Real.exp ?_ / ?_
  swap; /-> ⊢ 1 + β * (lm - 1e-7) ≤ √(1 + 2 * β * (A + B) + 4 * β ^ 2 * (A * B - C ^ 2)) -/ exact Real.le_sqrt_of_sq_le D
  --> ⊢ -β * (X ^ 2 + Y ^ 2 + 2 * β * (B * X ^ 2 + A * Y ^ 2 - 2 * C * X * Y)) / (1 + 2 * β * (A + B) + 4 * β ^ 2 * (A * B - C ^ 2)) ≤ -(β / (1 + β * lm)) * (X ^ 2 + Y ^ 2)
  have Q (x y : ℝ) : 2 * (A * x ^ 2 + 2 * C * x * y + B * y ^ 2) ≤ lm * (x ^ 2 + y ^ 2) := by
    rw [L]; linarith [mul_le_mul_of_nonneg_left a1.2 (sq_nonneg x), mul_le_mul_of_nonneg_left a2.2 (sq_nonneg y),
      mul_le_mul_of_nonneg_left a3.2 (sq_nonneg (x + y)), mul_le_mul_of_nonneg_left a3.1 (sq_nonneg (x - y))]
  rw [← neg_div, div_mul_eq_mul_div, div_le_div_iff₀ D0 (by positivity)]
  --> ⊢ … * (1 + β * lm) ≤ -β * (X ^ 2 + Y ^ 2) * …
  have : 0 ≤ 2 * A + 2 * B - lm := by linarith [a1.1, a2.1]
  linear_combination β ^ 2 * (1 + β * (2 * A + 2 * B - lm)) * Q X Y + β ^ 3 * (sq_nonneg ((lm - 2 * A) * X - 2 * C * Y) + sq_nonneg ((lm - 2 * B) * Y - 2 * C * X))
def Tot (β : ℝ) : ℝ := (1 + de) * (PP β + 1 / (1 + β * (lm - 1e-7)) * (Th (β / (1 + β * lm)) - 1 - NN (β / (1 + β * lm)))) + (ep * β - de) * (Th β - 1)
lemma BB_sum {β} (h : 0 < β) : ∃ F : ℤ × ℤ → ℝ, HasSum F (Tot β) ∧ F 0 = 0 ∧ ∀ d ≠ 0, BB d β ≤ F d := by
  have l : 0 < lm := by linarith [lm_rg.1]
  have := de_rg.1
  --> this : 0 ≤ de
  rw [Tot, PP_eq]
  --> ⊢ ∃ F, HasSum F ((1 + de) * ((∑ i ∈ range 17, ∑ j ∈ range 17, if i = 8 ∧ j = 8 then 0 else ed (off 8 i j) β) + 1 / (1 + β * (lm - 1e-7)) * (Th (β / (1 + β * lm)) - 1 - NN (β / (1 + β * lm)))) + (ep * β - de) * (Th β - 1)) ∧ …
  refine ⟨_, (((near_sum (ed · β)).add ((far_sum (by positivity)).mul_left _)).mul_left _).add (((Th_sum h).sub (hasSum_ite_eq 0 1)).mul_left _), by simp [Bx], fun d g => ?_⟩
  --> d : ℤ × ℤ;  g : d ≠ 0
  --> ⊢ BB d β ≤ (1 + de) * ((if Bx 8 d then if d = 0 then 0 else ed d β else 0) + 1 / (1 + β * (lm - 1e-7)) * if Bx 8 d then 0 else ga (β / (1 + β * lm)) (Rv d)) + (ep * β - de) * (ga β (Rv d) - if d = 0 then 1 else 0)
  simp only [if_neg g, sub_zero, BB]; gcongr
  --> ⊢ ed d β ≤ (if Bx 8 d then ed d β else 0) + …
  split_ifs with k
  --> k : Bx 8 d  ⊢ ed d β ≤ ed d β + 1 / (1 + β * (lm - 1e-7)) * 0
  · simp
  --> k : ¬Bx 8 d  ⊢ ed d β ≤ 0 + 1 / (1 + β * (lm - 1e-7)) * ga (β / (1 + β * lm)) (Rv d)
  · rw [zero_add]; /-> ⊢ ed d β ≤ 1 / (1 + β * (lm - 1e-7)) * ga (β / (1 + β * lm)) (Rv d) -/ exact ed_far k h
lemma MM_le {a b : ℝ} (h : 0 ≤ a) (g : a ≤ b) : MM a (1 / (1 + a * lm)) (b - a) ≤ 1 / (1 + b * lm) * (1 + NN (b / (1 + b * lm))) := by
  have l : 0 < lm := by linarith [lm_rg.1]
  have b0 := h.trans g
  --> b0 : 0 ≤ b
  have e (z) : 1 + NN z = ∑ i ∈ range 17, ∑ j ∈ range 17, Real.exp (-z * R2 i j) := by
    rw [show (1:ℝ) = ∑ i ∈ range 17, ∑ j ∈ range 17, if i = 8 ∧ j = 8 then 1 else 0 by simp [ite_and]]
    --> ⊢ (∑ i ∈ range 17, ∑ j ∈ range 17, if i = 8 ∧ j = 8 then 1 else 0) + NN z = …
    simp only [NN, ← sum_add_distrib]; refine sum_congr rfl fun i _ => sum_congr rfl fun j _ => ?_
    --> i : ℕ;  x✝¹ : i ∈ range 17;  j : ℕ;  x✝ : j ∈ range 17
    --> ⊢ ((if i = 8 ∧ j = 8 then 1 else 0) + if i = 8 ∧ j = 8 then 0 else rexp (-z * R2 i j)) = rexp (-z * R2 i j)
    split_ifs with k <;> simp [k, R2, Rx, Ry]
  simp only [e, mul_sum, MM]; refine sum_le_sum fun i _ => sum_le_sum fun j _ => ?_
  --> i : ℕ;  x✝¹ : i ∈ range 17;  j : ℕ;  x✝ : j ∈ range 17
  --> ⊢ 1 / (1 + a * lm) * rexp (-(a * (1 / (1 + a * lm))) * R2 i j) * (1 - (b - a) * (R2 i j * (1 / (1 + a * lm)) ^ 2 + lm * (1 / (1 + a * lm)))) ≤ 1 / (1 + b * lm) * rexp (-(b / (1 + b * lm)) * R2 i j)
  have r : 0 ≤ R2 i j := by unfold R2; /-> ⊢ 0 ≤ Rx i j ^ 2 + Ry j ^ 2 -/ positivity
  generalize R2 i j = R at r
  --> R : ℝ;  r : 0 ≤ R
  --> ⊢ 1 / (1 + a * lm) * rexp (-(a * (1 / (1 + a * lm))) * R) * (1 - (b - a) * (R * (1 / (1 + a * lm)) ^ 2 + lm * (1 / (1 + a * lm)))) ≤ 1 / (1 + b * lm) * rexp (-(b / (1 + b * lm)) * R)
  obtain ⟨x, x0, rfl⟩ := exists_nonneg_add_of_le g
  --> x : ℝ;  x0 : 0 ≤ x;  g : a ≤ a + x;  b0 : 0 ≤ a + x
  --> ⊢ … * (1 - (a + x - a) * …) ≤ 1 / (1 + (a + x) * lm) * rexp (-((a + x) / (1 + (a + x) * lm)) * R)
  rw [add_sub_cancel_left]; grw [Real.one_sub_le_exp_neg]
  --> ⊢ … * rexp (-(x * …)) ≤ …
  rw [mul_add x, neg_add, Real.exp_add, mul_comm (Real.exp _), mul_mul_mul_comm, ← Real.exp_add, Real.exp_neg]
  --> ⊢ 1 / (1 + a * lm) * (rexp (x * (lm * (1 / (1 + a * lm)))))⁻¹ * rexp (-(a * (1 / (1 + a * lm))) * R + -(x * (R * (1 / (1 + a * lm)) ^ 2))) ≤ …
  gcongr ?_ * Real.exp ?_
  --> ⊢ 1 / (1 + a * lm) * (rexp (x * (lm * (1 / (1 + a * lm)))))⁻¹ ≤ 1 / (1 + (a + x) * lm)
  · grw [← Real.add_one_le_exp]; apply le_of_eq; field_simp; /-> ⊢ 1 + lm * (a + x) = lm * x + (1 + a * lm) -/ ring
  --> ⊢ -(a * (1 / (1 + a * lm))) * R + -(x * (R * (1 / (1 + a * lm)) ^ 2)) ≤ -((a + x) / (1 + (a + x) * lm)) * R
  · rw [← sub_nonneg]
    --> ⊢ 0 ≤ -((a + x) / (1 + (a + x) * lm)) * R - (-(a * (1 / (1 + a * lm))) * R + -(x * (R * (1 / (1 + a * lm)) ^ 2)))
    exact (by positivity : 0 ≤ R * x ^ 2 * lm / (1 + a * lm) ^ 2 / (1 + (a + x) * lm)).trans_eq (by field_simp; /-> ⊢ R * x ^ 2 * lm = R * (-((1 + lm * a) ^ 2 * (a + x)) - (1 + lm * (a + x)) * (-(a * (1 + lm * a)) + -x)) -/ ring)
lemma Tot_mid {a b : ℝ} (h : 0 ≤ a) (g : a < b) (k : b ≤ 0.007) :
    Tot b - π * rho / b ≤ (1 + de) * (PP b - MM a (1 / (1 + a * lm)) (b - a)) + de + 0.072 * ep + 0.0000001 := by
  have l0 : 0 < lm - 1e-7 := by linarith [lm_rg.1]
  have l : 0 < lm := by linarith
  have b0 := h.trans_lt g
  --> b0 : 0 < b
  obtain ⟨d0, d1⟩ := de_rg
  --> d0 : 0 ≤ de;  d1 : de ≤ 1e-2
  have e0 := f_iso.2.2.2.2.2.1
  --> e0 : 0 ≤ ep
  have t1 := abs_le.1 (theta2 b0 k).2
  --> t1 : -1e-8 ≤ Th b - π * rho / b ∧ Th b - π * rho / b ≤ 1e-8
  have t2 := sub_le_iff_le_add.1 (abs_le.1 (theta2 (β := b / (1 + b * lm)) (by positivity) ((div_le_self b0.le (by nlinarith)).trans k)).2).2
  --> t2 : Th (b / (1 + b * lm)) ≤ 1e-8 + π * rho / (b / (1 + b * lm))
  have n0 : 0 ≤ NN (b / (1 + b * lm)) := by unfold NN; /-> ⊢ 0 ≤ ∑ i ∈ range 17, ∑ j ∈ range 17, if i = 8 ∧ j = 8 then 0 else rexp (-(b / (1 + b * lm)) * R2 i j) -/ positivity
  have A : 1 / (1 + b * (lm - 1e-7)) ≤ 1 := div_le_self zero_le_one (by nlinarith)
  have m := (MM_le h g.le).trans (mul_le_mul_of_nonneg_right (by gcongr; linarith : _ ≤ 1 / (1 + b * (lm - 1e-7))) (by positivity))
  --> m : MM a (1 / (1 + a * lm)) (b - a) ≤ 1 / (1 + b * (lm - 1e-7)) * (1 + NN (b / (1 + b * lm)))
  have x : 1 / (1 + b * (lm - 1e-7)) * Th (b / (1 + b * lm)) ≤ π * rho / b + 2e-8 := by
    grw [t2]; trans π * rho / b + (1 / (1 + b * (lm - 1e-7))) * (1e-8 + 1e-7 * (π * rho))
    --> ⊢ 1 / (1 + b * (lm - 1e-7)) * (1e-8 + π * rho / (b / (1 + b * lm))) ≤ π * rho / b + 1 / (1 + b * (lm - 1e-7)) * (1e-8 + 1e-7 * (π * rho))
    · apply le_of_eq; field_simp; /-> ⊢ b * 1e-8 + π * rho * (1 + b * lm) = (1 + b * (lm - 1e-7)) * π * rho + b * (1e-8 + 1e-7 * π * rho) -/ ring
    --> ⊢ π * rho / b + 1 / (1 + b * (lm - 1e-7)) * (1e-8 + 1e-7 * (π * rho)) ≤ π * rho / b + 2e-8
    · gcongr _ + ?_; grw [prho, A]; /-> ⊢ 1 * (1e-8 + 1e-7 * 715e-4) ≤ 2e-8 -/ norm_num
  have y : b * (Th b - 1) ≤ 0.072 := by grw [sub_le_iff_le_add.1 t1.2, prho]; field_simp; /-> ⊢ b * 1e-8 + 715e-4 - b ≤ 72e-3 -/ linarith
  unfold Tot
  --> ⊢ (1 + de) * (PP b + 1 / (1 + b * (lm - 1e-7)) * (Th (b / (1 + b * lm)) - 1 - NN (b / (1 + b * lm)))) + (ep * b - de) * (Th b - 1) - π * rho / b ≤ …
  linarith [mul_le_mul_of_nonneg_left x d0, mul_le_mul_of_nonneg_left m d0, mul_le_mul_of_nonneg_left y e0, mul_le_mul_of_nonneg_left t1.1 d0]
lemma Tot_big {b : ℝ} (k : 0.0069 ≤ b) : Tot b ≤ (1 + de) * PP b + ep * b * NN b - de * NN b + far / b := by
  obtain ⟨l3, l7⟩ := lm_rg
  --> l3 : 3 ≤ lm - 1e-7;  l7 : lm ≤ 7
  have l0 : 0 < lm - 1e-7 := by linarith
  have l : 0 < lm := by linarith
  have b0 : 0 < b := by linarith
  obtain ⟨d0, d1⟩ := de_rg
  --> d0 : 0 ≤ de;  d1 : de ≤ 1e-2
  obtain ⟨e0, e1⟩ := f_iso.2.2.2.2.2
  --> e0 : 0 ≤ ep;  e1 : ep ≤ 0.1
  have n0 := (far_sum b0).nonneg fun _ => by unfold ga; /-> x✝ : ℤ × ℤ  ⊢ 0 ≤ if Bx 8 x✝ then 0 else rexp (-b * ‖Rv x✝‖ ^ 2) -/ positivity
  --> n0 : 0 ≤ Th b - 1 - NN b
  have := hasSum_le (fun d => ?_) (((far_sum (β := b / (1 + b * lm)) (by positivity)).mul_left ((1 + de) * (1 / (1 + b * (lm - 1e-7))))).add
    ((far_sum b0).mul_left (ep * b))) ((far_sum (β := 0.0065) (by norm_num)).mul_left (3 / b))
  --> this : (1 + de) * (1 / (1 + b * (lm - 1e-7))) * (Th (b / (1 + b * lm)) - 1 - NN (b / (1 + b * lm))) + ep * b * (Th b - 1 - NN b) ≤ 3 / b * (Th 65e-4 - 1 - NN 65e-4)
  · grw [sub_le_iff_le_add.1 (abs_le.1 (theta2 (β := 0.0065) (by norm_num) (by norm_num)).2).2] at this
    --> this : … ≤ 3 / b * (1e-8 + π * rho / 65e-4 - 1 - NN 65e-4)
    rw [Tot, far, show rh = rho from rfl]; /-> ⊢ (1 + de) * (PP b + 1 / (1 + b * (lm - 1e-7)) * (Th (b / (1 + b * lm)) - 1 - NN (b / (1 + b * lm)))) + (ep * b - de) * (Th b - 1) ≤ … + 3 * (π * rho / 65e-4 + 1e-8 - 1 - NN 65e-4) / b -/ linear_combination this + de * n0
  --> d : ℤ × ℤ
  --> ⊢ (((1 + de) * (1 / (1 + b * (lm - 1e-7))) * if Bx 8 d then 0 else ga (b / (1 + b * lm)) (Rv d)) + ep * b * if Bx 8 d then 0 else ga b (Rv d)) ≤ 3 / b * if Bx 8 d then 0 else ga 65e-4 (Rv d)
  split_ifs with h
  --> h : Bx 8 d  ⊢ (1 + de) * (1 / (1 + b * (lm - 1e-7))) * 0 + ep * b * 0 ≤ 3 / b * 0
  · simp
  --> h : ¬Bx 8 d  ⊢ … * ga (b / (1 + b * lm)) (Rv d) + ep * b * ga b (Rv d) ≤ 3 / b * ga 65e-4 (Rv d)
  have r : 3000 ≤ ‖Rv d‖ ^ 2 := by
    rw [Rv_sq]; simp only [Bx] at h
    --> h : ¬(-↑8 ≤ d.1 ∧ d.1 ≤ ↑8 ∧ -↑8 ≤ d.2 ∧ d.2 ≤ ↑8)
    --> ⊢ 3000 ≤ 50.80635 * (↑d.1 ^ 2 + ↑d.1 * ↑d.2 + ↑d.2 ^ 2)
    have : 9 ≤ d.1 ∨ d.1 ≤ -9 ∨ 9 ≤ d.2 ∨ d.2 ≤ -9 := by omega
    rify at this; /-> this : 9 ≤ ↑d.1 ∨ ↑d.1 ≤ -9 ∨ 9 ≤ ↑d.2 ∨ ↑d.2 ≤ -9 -/ rcases this with h | h | h | h <;> nlinarith only [h, sq_nonneg (d.1 + 2 * d.2 : ℝ), sq_nonneg (d.2 + 2 * d.1 : ℝ)]
  have p := ga_pos 0.0065 (Rv d)
  --> p : 0 < ga 65e-4 (Rv d)
  have x : b * (b * ga b (Rv d)) ≤ ga 0.0065 (Rv d) := by
    have : b ≤ Real.exp b := by linarith [Real.add_one_le_exp b]
    unfold ga; trans Real.exp b * (Real.exp b * Real.exp (-b * ‖Rv d‖ ^ 2)); /-> ⊢ b * (b * rexp (-b * ‖Rv d‖ ^ 2)) ≤ rexp b * (rexp b * rexp (-b * ‖Rv d‖ ^ 2)) -/ gcongr
    --> ⊢ rexp b * (rexp b * rexp (-b * ‖Rv d‖ ^ 2)) ≤ rexp (-65e-4 * ‖Rv d‖ ^ 2)
    simp only [← Real.exp_add, Real.exp_le_exp]; /-> ⊢ b + (b + -b * ‖Rv d‖ ^ 2) ≤ -65e-4 * ‖Rv d‖ ^ 2 -/ nlinarith only [r, k]
  rw [mul_assoc ep]
  --> ⊢ … + ep * (b * ga b (Rv d)) ≤ 3 / b * ga 65e-4 (Rv d)
  grw [(le_div_iff₀' b0).2 x, ga_mono (a := 0.0065) (b := b / (1 + b * lm)) ((le_div_iff₀ (by positivity)).2 (by nlinarith only [k, l7])), d1, e1,
    ← (by nlinarith only [l3, b0] : b ≤ 1 + b * (lm - 1e-7))]
  --> ⊢ (1 + 1e-2) * (1 / b) * ga 65e-4 (Rv d) + 0.1 * (ga 65e-4 (Rv d) / b) ≤ 3 / b * ga 65e-4 (Rv d)
  field_simp; /-> ⊢ 1 + 1e-2 + 0.1 ≤ 3 -/ norm_num
lemma Tot_tail {b : ℝ} (k : 0 < b) : (1 + de) * PP b + ep * b * NN b ≤ 867 / b := by
  simp only [PP, NN_eq, mul_sum, ← sum_add_distrib]
  --> ⊢ ∑ x ∈ range 17, ∑ x_1 ∈ range 17, (((1 + de) * if x = 8 ∧ x_1 = 8 then 0 else EG (vY x x_1 0 0) (vY x x_1 1 1) (vY x x_1 0 1) (Rx x x_1) (Ry x_1) b) + ep * b * if x = 8 ∧ x_1 = 8 then 0 else ga b (Rv (off 8 x x_1))) ≤ 867 / b
  refine (sum_le_card_nsmul _ _ _ fun i hi => sum_le_card_nsmul _ _ (3 / b) fun j hj => ?_).trans_eq (by simp; /-> ⊢ 17 * (17 * (3 / b)) = 867 / b -/ ring)
  --> i : ℕ;  hi : i ∈ range 17;  j : ℕ;  hj : j ∈ range 17
  --> ⊢ (((1 + de) * if i = 8 ∧ j = 8 then 0 else EG (vY i j 0 0) (vY i j 1 1) (vY i j 0 1) (Rx i j) (Ry j) b) + ep * b * if i = 8 ∧ j = 8 then 0 else ga b (Rv (off 8 i j))) ≤ 3 / b
  split_ifs with h
  --> h : i = 8 ∧ j = 8  ⊢ (1 + de) * 0 + ep * b * 0 ≤ 3 / b
  · simp; /-> ⊢ 0 ≤ 3 / b -/ positivity
  --> h : ¬(i = 8 ∧ j = 8)  ⊢ (1 + de) * … + ep * b * ga b (Rv (off 8 i j)) ≤ 3 / b
  obtain ⟨_, v, w⟩ := (f_vY i (mem_range.1 hi) j (mem_range.1 hj)).resolve_left h
  --> left✝ : vY i j 0 0 + vY i j 1 1 ≤ 7;  v : 0 < vY i j 0 0 + vY i j 1 1
  --> w : 1 ≤ vY i j 0 0 * vY i j 1 1 - vY i j 0 1 ^ 2
  have r : 2 ≤ ‖Rv (off 8 i j)‖ ^ 2 := by
    rw [← off0] at h; generalize off 8 i j = d at h; rw [Rv_sq]
    --> d : ℤ × ℤ;  h : ¬d = 0  ⊢ 2 ≤ 50.80635 * (↑d.1 ^ 2 + ↑d.1 * ↑d.2 + ↑d.2 ^ 2)
    have : 1 ≤ d.1 ∨ d.1 ≤ -1 ∨ 1 ≤ d.2 ∨ d.2 ≤ -1 := by simp [Prod.ext_iff] at h; /-> h : d.1 = 0 → ¬d.2 = 0 -/ omega
    rify at this; /-> this : 1 ≤ ↑d.1 ∨ ↑d.1 ≤ -1 ∨ 1 ≤ ↑d.2 ∨ ↑d.2 ≤ -1 -/ rcases this with h | h | h | h <;> nlinarith only [h, sq_nonneg (d.1 + 2 * d.2 : ℝ), sq_nonneg (d.2 + 2 * d.1 : ℝ)]
  generalize Rv _ = R at *; generalize vY i j 0 0 = A at *; generalize vY i j 1 1 = B at *; generalize vY i j 0 1 = C at *
  --> R : ℂ;  r : 2 ≤ ‖R‖ ^ 2;  A B : ℝ;  left✝ : A + B ≤ 7;  v : 0 < A + B;  C : ℝ;  w : 1 ≤ A * B - C ^ 2
  --> ⊢ (1 + de) * EG A B C (Rx i j) (Ry j) b + ep * b * ga b R ≤ 3 / b
  generalize Rx i j = X; generalize Ry j = Y
  --> X Y : ℝ  ⊢ (1 + de) * EG A B C X Y b + ep * b * ga b R ≤ 3 / b
  have x : b * (b * ga b R) ≤ 1 := by
    have : b ≤ Real.exp b := by linarith [Real.add_one_le_exp b]
    unfold ga; trans Real.exp b * (Real.exp b * Real.exp (-b * ‖R‖ ^ 2)); /-> ⊢ b * (b * rexp (-b * ‖R‖ ^ 2)) ≤ rexp b * (rexp b * rexp (-b * ‖R‖ ^ 2)) -/ gcongr
    --> ⊢ rexp b * (rexp b * rexp (-b * ‖R‖ ^ 2)) ≤ 1
    simp only [← Real.exp_add, Real.exp_le_one_iff]; /-> ⊢ b + (b + -b * ‖R‖ ^ 2) ≤ 0 -/ nlinarith only [r, k]
  have q : 0 ≤ B * X ^ 2 + A * Y ^ 2 - 2 * C * X * Y := nonneg_of_mul_nonneg_right (a := A + B)
    (by linarith [sq_nonneg (B * X - C * Y), sq_nonneg (A * Y - C * X), mul_nonneg (zero_le_one.trans w) (add_nonneg (sq_nonneg X) (sq_nonneg Y))]) v
  have y : EG A B C X Y b ≤ 1 / b := by
    unfold EG; gcongr
    --> ⊢ rexp (-b * (X ^ 2 + Y ^ 2 + 2 * b * (B * X ^ 2 + A * Y ^ 2 - 2 * C * X * Y)) / (1 + 2 * b * (A + B) + 4 * b ^ 2 * (A * B - C ^ 2))) ≤ 1
    · rw [Real.exp_le_one_iff, neg_mul, neg_div, neg_nonpos]; /-> ⊢ 0 ≤ b * (X ^ 2 + Y ^ 2 + 2 * b * (B * X ^ 2 + A * Y ^ 2 - 2 * C * X * Y)) / (1 + 2 * b * (A + B) + 4 * b ^ 2 * (A * B - C ^ 2)) -/ positivity
    --> ⊢ b ≤ √(1 + 2 * b * (A + B) + 4 * b ^ 2 * (A * B - C ^ 2))
    · apply Real.le_sqrt_of_sq_le; grw [← w, ← v]; /-> ⊢ b ^ 2 ≤ 1 + 2 * b * 0 + 4 * b ^ 2 * 1 -/ linarith [sq_nonneg b]
  obtain ⟨d0, d1⟩ := de_rg
  --> d0 : 0 ≤ de;  d1 : de ≤ 1e-2
  obtain ⟨e0, e1⟩ := f_iso.2.2.2.2.2
  --> e0 : 0 ≤ ep;  e1 : ep ≤ 0.1
  rw [mul_assoc ep]; grw [(le_div_iff₀' k).2 x, y, d1, e1]; field_simp; norm_num
def Real2 : Prop := ∀ d, Bx 8 d → ∃ (α : Type) (_ : MeasurableSpace α) (μ : Measure α) (Y : α → ℂ), ∀ β, 0 ≤ β → HI μ (fun x => ga β (Y x)) (ed d β)
lemma PP_le (H : Real2) {a b c s t : ℝ} (a0 : 0 ≤ a) (b0 : 0 ≤ b) (c0 : 0 ≤ c) (h : ∀ r, ga c r ≤ s * ga a r + t * ga b r) : PP c ≤ s * PP a + t * PP b := by
  simp only [PP_eq, mul_sum, ← sum_add_distrib]; refine sum_le_sum fun i hi => sum_le_sum fun j hj => ?_
  --> i : ℕ;  hi : i ∈ range 17;  j : ℕ;  hj : j ∈ range 17
  --> ⊢ (if i = 8 ∧ j = 8 then 0 else ed (off 8 i j) c) ≤ (s * if i = 8 ∧ j = 8 then 0 else ed (off 8 i j) a) + t * if i = 8 ∧ j = 8 then 0 else ed (off 8 i j) b
  split_ifs; /-> h✝ : i = 8 ∧ j = 8  ⊢ 0 ≤ s * 0 + t * 0 -/ simp
  --> h✝ : ¬(i = 8 ∧ j = 8)  ⊢ ed (off 8 i j) c ≤ s * ed (off 8 i j) a + t * ed (off 8 i j) b
  obtain ⟨_, _, _, _, H⟩ := H (off 8 i j) (by simp only [Bx, off, mem_range] at *; /-> hi : i < 17;  hj : j < 17  ⊢ -↑8 ≤ ↑i - ↑8 ∧ ↑i - ↑8 ≤ ↑8 ∧ -↑8 ≤ ↑j - ↑8 ∧ ↑j - ↑8 ≤ ↑8 -/ omega)
  --> w✝³ : Type;  w✝² : MeasurableSpace w✝³;  w✝¹ : Measure w✝³;  w✝ : w✝³ → ℂ
  --> H : ∀ (β : ℝ), 0 ≤ β → HI w✝¹ (fun x => ga β (w✝ x)) (ed (off 8 i j) β)
  exact (H c c0).le (((H a a0).mul s).add ((H b b0).mul t)) fun _ => h _
lemma un_nn (k) (h : k ≤ nU) : 0 ≤ un k := by
  induction k with
  --> h : 0 ≤ nU  ⊢ 0 ≤ un 0
  | zero => exact f_un.1.ge
  --> ih : k ≤ nU → 0 ≤ un k;  h : k + 1 ≤ nU  ⊢ 0 ≤ un (k + 1)
  | succ k ih => exact (ih (by omega)).trans (f_un.2.2.2.2.2 k h).1.le
lemma Tot_le (H : Real2) {k s} (hk : k < nU) (h : un k < s) (g : s ≤ un (k + 1)) : Tot (s ^ 2) - π * rho / s ^ 2 ≤ cU k + hU k / s ^ 2 := by
  have u0 := un_nn k hk.le
  --> u0 : 0 ≤ un k
  replace g := pow_le_pow_left₀ (u0.trans h.le) g 2
  --> g : s ^ 2 ≤ un (k + 1) ^ 2
  replace h := pow_lt_pow_left₀ h u0 two_ne_zero
  --> h : un k ^ 2 < s ^ 2
  have a0 := sq_nonneg (un k); have b0 := sq_nonneg (un (k + 1)); have c0 := sq_nonneg s
  --> a0 : 0 ≤ un k ^ 2;  b0 : 0 ≤ un (k + 1) ^ 2;  c0 : 0 ≤ s ^ 2
  have f := (f_un.2.2.2.2.2 k hk).2
  --> f : if k < usz 2 then un (k + 1) ^ 2 ≤ 7e-3 else 69e-4 ≤ un k ^ 2
  unfold cU hU Pt; generalize un k ^ 2 = a at *; generalize un (k + 1) ^ 2 = b at *; generalize s ^ 2 = c at *
  --> a : ℝ;  a0 : 0 ≤ a;  b : ℝ;  b0 : 0 ≤ b;  f : if k < usz 2 then b ≤ 7e-3 else 69e-4 ≤ a;  c : ℝ
  --> c0 : 0 ≤ c;  h : a < c;  g : c ≤ b
  --> ⊢ Tot c - π * rho / c ≤ (if k < usz 2 then (1 + de) * max (PP a - MM a (1 / (1 + a * lm)) 0) (PP b - MM a (1 / (1 + a * lm)) (b - a)) + de + 72e-3 * ep + 1e-7 else (1 + de) * PP a + ep * b * NN a - de * NN b) + (if k < usz 2 then 0 else far - π * rh) / c
  have d0 := de_rg.1; have e0 := f_iso.2.2.2.2.2.1
  --> d0 : 0 ≤ de;  e0 : 0 ≤ ep
  split_ifs at f ⊢
  --> h✝ : k < usz 2;  f : b ≤ 7e-3  ⊢ Tot c - π * rho / c ≤ … + 0 / c
  · rw [zero_div, add_zero]; refine (Tot_mid a0 h (g.trans f)).trans ?_
    --> ⊢ (1 + de) * (PP c - MM a (1 / (1 + a * lm)) (c - a)) + de + 72e-3 * ep + 1e-7 ≤ …
    gcongr
    --> ⊢ PP c - MM a (1 / (1 + a * lm)) (c - a) ≤ …
    obtain ⟨s, t, s0, t0, e, hc⟩ := Icc_subset_segment ⟨h.le, g⟩
    --> t : ℝ;  s0 : 0 ≤ s;  t0 : 0 ≤ t;  e : s + t = 1;  hc : s • a + t • b = c
    simp only [smul_eq_mul] at hc
    --> hc : s * a + t * b = c
    have := PP_le H a0 b0 c0 fun r => le_of_eq_of_le (congrArg Real.exp (by simp only [← hc, smul_eq_mul]; /-> r : ℂ  ⊢ -(s * a + t * b) * ‖r‖ ^ 2 = s * (-a * ‖r‖ ^ 2) + t * (-b * ‖r‖ ^ 2) -/ ring))
      (convexOn_exp.2 (x := -a * ‖r‖ ^ 2) trivial (y := -b * ‖r‖ ^ 2) trivial s0 t0 e)
    --> this : PP c ≤ s * PP a + t * PP b
    have m (A) : MM a A (c - a) = s * MM a A 0 + t * MM a A (b - a) := by
      simp only [MM, mul_sum, ← sum_add_distrib, ← hc, eq_sub_of_add_eq e]
      --> ⊢ ∑ x ∈ range 17, ∑ x_1 ∈ range 17, A * rexp (-(a * A) * R2 x x_1) * (1 - ((1 - t) * a + t * b - a) * (R2 x x_1 * A ^ 2 + lm * A)) = ∑ x ∈ range 17, ∑ x_1 ∈ range 17, ((1 - t) * (A * rexp (-(a * A) * R2 x x_1) * (1 - 0 * (R2 x x_1 * A ^ 2 + lm * A))) + t * (A * rexp (-(a * A) * R2 x x_1) * (1 - (b - a) * (R2 x x_1 * A ^ 2 + lm * A))))
      exact sum_congr rfl fun _ _ => sum_congr rfl fun _ _ => by ring
    refine le_trans ?_ (Convex.combo_le_max _ _ s0 t0 e)
    --> ⊢ … ≤ s • (PP a - MM a (1 / (1 + a * lm)) 0) + t • …
    simp only [m, smul_eq_mul]; /-> ⊢ PP c - (s * MM a (1 / (1 + a * lm)) 0 + t * MM a (1 / (1 + a * lm)) (b - a)) ≤ s * (PP a - MM a (1 / (1 + a * lm)) 0) + t * … -/ linarith
  --> h✝ : ¬k < usz 2;  f : 69e-4 ≤ a
  --> ⊢ Tot c - π * rho / c ≤ (1 + de) * PP a + ep * b * NN a - de * NN b + (far - π * rh) / c
  have p : PP c ≤ PP a := by simpa using PP_le (s := 1) (t := 0) H a0 a0 c0 (by simpa using ga_mono h.le)
  have n {a c : ℝ} (h : a ≤ c) : NN c ≤ NN a := by
    simp only [NN_eq]; /-> ⊢ (∑ i ∈ range 17, ∑ j ∈ range 17, if i = 8 ∧ j = 8 then 0 else ga c (Rv (off 8 i j))) ≤ ∑ i ∈ range 17, ∑ j ∈ range 17, if i = 8 ∧ j = 8 then 0 else ga a (Rv (off 8 i j)) -/ exact sum_le_sum fun _ _ => sum_le_sum fun _ _ => by split_ifs; rfl; /-> x✝² : x✝³ ∈ range 17;  x✝ : x✝¹ ∈ range 17;  h✝ : ¬(x✝³ = 8 ∧ x✝¹ = 8)  ⊢ ga c (Rv (off 8 x✝³ x✝¹)) ≤ ga a (Rv (off 8 x✝³ x✝¹)) -/ exact ga_mono h _
  have : 0 ≤ NN a := by unfold NN; /-> ⊢ 0 ≤ ∑ i ∈ range 17, ∑ j ∈ range 17, if i = 8 ∧ j = 8 then 0 else rexp (-a * R2 i j) -/ positivity
  rw [show rh = rho from rfl]; /-> ⊢ Tot c - π * rho / c ≤ (1 + de) * PP a + ep * b * NN a - de * NN b + (far - π * rho) / c -/ linear_combination Tot_big (f.trans h.le) + (1 + de) * p + ep * c * n h.le + de * n g + ep * NN a * g
lemma un_pos {k} (h : k < nU) : 0 < un (k + 1) := (un_nn k h.le).trans_lt (f_un.2.2.2.2.2 k h).1
lemma int_Tot (H : Real2) {s0 f} (h0 : 0 < s0) (h1 : s0 ≤ un 1) (i : IntegrableOn f (Set.Ioi s0))
    (h : ∀ s, s0 < s → f s ≤ Tot (s ^ 2) - π * rho / s ^ 2) : ∫ s in Set.Ioi s0, f s ≤ up 6 := by
  obtain ⟨u0, u1, u2, u3, u4, u5⟩ := f_un
  --> u0 : un 0 = 0;  u1 : 0 < usz 2;  u2 : 0 < nU;  u3 : 69e-4 ≤ un nU ^ 2;  u4 : cU 0 ≤ 0
  --> u5 : ∀ k < nU, un k < un (k + 1) ∧ if k < usz 2 then un (k + 1) ^ 2 ≤ 7e-3 else 69e-4 ≤ un k ^ 2
  have I {a} (h : s0 ≤ a) := i.mono_set (Set.Ioi_subset_Ioi h)
  --> I : ∀ {a : ℝ}, s0 ≤ a → IntegrableOn f (Set.Ioi a) volume
  have S {k a} (hk : k < nU) (a0 : s0 ≤ a) (a1 : un k ≤ a) (a2 : a ≤ un (k + 1)) :
      (∫ s in Set.Ioi a, f s) - (∫ s in Set.Ioi (un (k + 1)), f s) ≤ cU k * (un (k + 1) - a) + hU k / a - hU k / un (k + 1) := by
    have A := HI.sub ⟨I a0, rfl⟩ (isq (h0.trans_le a0) (hU k))
    --> A : HI (volume.restrict (Set.Ioi a)) (fun x => f x - hU k / x ^ 2) ((∫ (x : ℝ) in Set.Ioi a, f x) - hU k / a)
    have B := HI.sub ⟨I (a0.trans a2), rfl⟩ (isq (un_pos hk) (hU k))
    --> B : HI (volume.restrict (Set.Ioi (un (k + 1)))) (fun x => f x - hU k / x ^ 2) ((∫ (x : ℝ) in Set.Ioi (un (k + 1)), f x) - hU k / un (k + 1))
    have e := intervalIntegral.integral_interval_add_Ioi A.1 B.1
    --> e : (∫ (x : ℝ) in a..un (k + 1), f x - hU k / x ^ 2) + ∫ (x : ℝ) in Set.Ioi (un (k + 1)), f x - hU k / x ^ 2 ∂volume = ∫ (x : ℝ) in Set.Ioi a, f x - hU k / x ^ 2 ∂volume
    rw [A.2, B.2, intervalIntegral.integral_of_le a2] at e
    --> e : ∫ (x : ℝ) in Set.Ioc a (un (k + 1)), f x - hU k / x ^ 2 ∂volume + ((∫ (x : ℝ) in Set.Ioi (un (k + 1)), f x) - hU k / un (k + 1)) = (∫ (x : ℝ) in Set.Ioi a, f x) - hU k / a
    have := setIntegral_mono_on (IntegrableOn.mono_set A.1 Set.Ioc_subset_Ioi_self) (integrable_const (cU k)) (measurableSet_Ioc (b := un (k + 1))) fun s hs =>
      sub_le_iff_le_add.2 ((h s (a0.trans_lt hs.1)).trans (Tot_le H hk (a1.trans_lt hs.1) hs.2))
    --> this : ∫ (x : ℝ) in Set.Ioc a (un (k + 1)), f x - hU k / x ^ 2 ≤ ∫ (x : ℝ) in Set.Ioc a (un (k + 1)), cU k
    simp [a2] at this; /-> this : ∫ (x : ℝ) in Set.Ioc a (un (k + 1)), f x - hU k / x ^ 2 ≤ (un (k + 1) - a) * cU k -/ linarith
  have K (n) (hn : n < nU) : s0 ≤ un (n + 1) ∧ (∫ s in Set.Ioi s0, f s) - (∫ s in Set.Ioi (un (n + 1)), f s) ≤
      ∑ k ∈ range n, (cU (k + 1) * (un (k + 2) - un (k + 1)) + hU (k + 1) / un (k + 1) - hU (k + 1) / un (k + 2)) := by
    induction n with
    --> hn : 0 < nU
    --> ⊢ s0 ≤ un (0 + 1) ∧ (∫ (s : ℝ) in Set.Ioi s0, f s) - ∫ (s : ℝ) in Set.Ioi (un (0 + 1)), f s ≤ ∑ k ∈ range 0, …
    | zero => exact ⟨h1, (S hn le_rfl (by linarith) h1).trans (by simp [hU, u1]; /-> ⊢ cU 0 * (un 1 - s0) ≤ 0 -/ nlinarith only [u4, h1])⟩
    | succ n ih =>
      --> ih : n < nU → s0 ≤ un (n + 1) ∧ (∫ (s : ℝ) in Set.Ioi s0, f s) - ∫ (s : ℝ) in Set.Ioi (un (n + 1)), f s ≤ ∑ k ∈ range n, (cU (k + 1) * (un (k + 2) - un (k + 1)) + hU (k + 1) / un (k + 1) - hU (k + 1) / un (k + 2))
      --> hn : n + 1 < nU
      --> ⊢ s0 ≤ un (n + 1 + 1) ∧ (∫ (s : ℝ) in Set.Ioi s0, f s) - ∫ (s : ℝ) in Set.Ioi (un (n + 1 + 1)), f s ≤ ∑ k ∈ range (n + 1), …
      obtain ⟨a, b⟩ := ih (by omega); have c := (u5 _ hn).1.le
      --> a : s0 ≤ un (n + 1)
      --> b : (∫ (s : ℝ) in Set.Ioi s0, f s) - ∫ (s : ℝ) in Set.Ioi (un (n + 1)), f s ≤ ∑ k ∈ range n, (cU (k + 1) * (un (k + 2) - un (k + 1)) + hU (k + 1) / un (k + 1) - hU (k + 1) / un (k + 2))
      --> c : un (n + 1) ≤ un (n + 1 + 1)
      exact ⟨a.trans c, by rw [sum_range_succ]; /-> ⊢ … ≤ ∑ x ∈ range n, (cU (x + 1) * (un (x + 2) - un (x + 1)) + hU (x + 1) / un (x + 1) - hU (x + 1) / un (x + 2)) + (cU (n + 1) * (un (n + 2) - un (n + 1)) + hU (n + 1) / un (n + 1) - hU (n + 1) / un (n + 2)) -/ linarith [S hn a le_rfl c]⟩
  obtain ⟨a, b⟩ := K (nU - 1) (by omega)
  --> a : s0 ≤ un (nU - 1 + 1)
  --> b : (∫ (s : ℝ) in Set.Ioi s0, f s) - ∫ (s : ℝ) in Set.Ioi (un (nU - 1 + 1)), f s ≤ ∑ k ∈ range (nU - 1), (cU (k + 1) * (un (k + 2) - un (k + 1)) + hU (k + 1) / un (k + 1) - hU (k + 1) / un (k + 2))
  rw [Nat.sub_add_cancel u2] at a b
  --> a : s0 ≤ un nU;  b : (∫ (s : ℝ) in Set.Ioi s0, f s) - ∫ (s : ℝ) in Set.Ioi (un nU), f s ≤ …
  have := HI.le' ⟨I a, rfl⟩ (isq (h0.trans_le a) (far - π * rho + 867)) (ae_restrict_of_forall_mem measurableSet_Ioi fun s hs => by
    --> s : ℝ;  hs : s ∈ Set.Ioi (un nU)  ⊢ f s ≤ (far - π * rho + 867) / s ^ 2
    have k := u3.trans (pow_le_pow_left₀ (h0.le.trans a) (le_of_lt hs) 2)
    --> k : 69e-4 ≤ s ^ 2
    linear_combination h s (a.trans_lt hs) + Tot_big k + Tot_tail (b := s ^ 2) (by linarith) + mul_nonneg de_rg.1 (by unfold NN; positivity : 0 ≤ NN (s ^ 2)))
  --> this : ∫ (x : ℝ) in Set.Ioi (un nU), f x ≤ (far - π * rho + 867) / un nU
  have p := f_pot; rw [show rh = rho from rfl] at p; /-> p : ∑ k ∈ range (nU - 1), (cU (k + 1) * (un (k + 2) - un (k + 1)) + hU (k + 1) / un (k + 1) - hU (k + 1) / un (k + 2)) + (far - π * rho + 867) / un nU ≤ up 6 -/ linarith
end W
end

/-! ## The Gaussian field and its cutoffs -/
noncomputable section
namespace W
open MeasureTheory Finset ComplexConjugate Filter Topology
open Complex (I)
open scoped Real
set_option maxHeartbeats 1000000
open Numerics
variable [FF] {n : ℕ} [NeZero n]
abbrev GG (n : ℕ) := ZMod n × ZMod n
abbrev Ve (n : ℕ) := GG n × Fin 2 → ℝ
def pr : ℤ × ℤ →+ GG n := (Int.castAddHom _).prodMap (Int.castAddHom _)
lemma pr_inj {r s d e} (h : Bx r d) (g : Bx s e) (k : r + s < n) : pr (n := n) d = pr e ↔ d = e := by
  refine ⟨fun H => ?_, congrArg _⟩
  --> H : pr d = pr e  ⊢ d = e
  have A {a b : ℤ} (h : (a : ZMod n) = b) (g : (b - a).natAbs < n) : a = b := by
    have := Int.eq_zero_of_dvd_of_natAbs_lt_natAbs ((ZMod.intCast_eq_intCast_iff_dvd_sub a b n).1 h) g; /-> this : b - a = 0 -/ omega
  unfold Bx at h g
  --> h : -↑r ≤ d.1 ∧ d.1 ≤ ↑r ∧ -↑r ≤ d.2 ∧ d.2 ≤ ↑r;  g : -↑s ≤ e.1 ∧ e.1 ≤ ↑s ∧ -↑s ≤ e.2 ∧ e.2 ≤ ↑s
  exact Prod.ext (A (congrArg Prod.fst H) (by omega)) (A (congrArg Prod.snd H) (by omega))
lemma r2 (f : ℕ → ℝ) : ∑ c ∈ range 2, f c = ∑ c : Fin 2, f c := sum_range f
abbrev St (r : ℕ) : Finset (ℕ × ℕ × Fin 2) := range (2 * r + 1) ×ˢ range (2 * r + 1) ×ˢ univ
lemma St_sum (r) (f : ℕ → ℕ → ℕ → ℝ) : ∑ i ∈ range (2 * r + 1), ∑ j ∈ range (2 * r + 1), ∑ d ∈ range 2, f i j d = ∑ p ∈ St r, f p.1 p.2.1 p.2.2 := by
  simp only [sum_product, r2]
lemma St_mem {r p} : p ∈ St r ↔ p.1 < 2 * r + 1 ∧ p.2.1 < 2 * r + 1 := by simp only [mem_product, mem_range, mem_univ, and_true]
lemma St_Bx {r p} (h : p ∈ St r) : Bx r (off r p.1 p.2.1) := by simp only [St_mem, Bx, off] at *; /-> h : p.1 < 2 * r + 1 ∧ p.2.1 < 2 * r + 1  ⊢ -↑r ≤ ↑p.1 - ↑r ∧ ↑p.1 - ↑r ≤ ↑r ∧ -↑r ≤ ↑p.2.1 - ↑r ∧ ↑p.2.1 - ↑r ≤ ↑r -/ omega
irreducible_def op (f : Ker) (r : ℕ) : Ve n →L[ℝ] Ve n := .pi fun a => ∑ p ∈ St r, f a.2 p.1 p.2.1 p.2.2 • ContinuousLinearMap.proj (R := ℝ) (φ := fun _ => ℝ) (a.1 + pr (off r p.1 p.2.1), p.2.2)
lemma op_eq (f r) (x : Ve n) (a) : op f r x a = ∑ p ∈ St r, f a.2 p.1 p.2.1 p.2.2 * x (a.1 + pr (off r p.1 p.2.1), p.2.2) := by simp [op_def]
def Sym (f : Ker) (r : ℕ) : Prop := ∀ c < 2, ∀ i < 2 * r + 1, ∀ j < 2 * r + 1, ∀ d < 2, f c i j d = f d (2 * r - i) (2 * r - j) c
lemma op_sym {f r} (h : Sym f r) (x y : Ve n) : x ⬝ᵥ op f r y = y ⬝ᵥ op f r x := by
  simp only [dotProduct, op_eq, mul_sum]; rw [← sum_product', ← sum_product']
  --> ⊢ ∑ x_1 ∈ univ ×ˢ St r, x x_1.1 * (f (↑x_1.1.2) x_1.2.1 x_1.2.2.1 ↑x_1.2.2.2 * y (x_1.1.1 + pr (off r x_1.2.1 x_1.2.2.1), x_1.2.2.2)) = ∑ x_1 ∈ univ ×ˢ St r, y x_1.1 * (f (↑x_1.1.2) x_1.2.1 x_1.2.2.1 ↑x_1.2.2.2 * x (x_1.1.1 + pr (off r x_1.2.1 x_1.2.2.1), x_1.2.2.2))
  let F (p : (GG n × Fin 2) × ℕ × ℕ × Fin 2) := ((p.1.1 + pr (off r p.2.1 p.2.2.1), p.2.2.2), 2 * r - p.2.1, 2 * r - p.2.2.1, p.1.2)
  have M (p : (GG n × Fin 2) × _) : p ∈ univ ×ˢ St r ↔ p.2.1 < 2 * r + 1 ∧ p.2.2.1 < 2 * r + 1 := by simp
  have O {i j} (h : i < 2 * r + 1 ∧ j < 2 * r + 1) : off r (2 * r - i) (2 * r - j) = -off r i j := by simp only [off, Prod.neg_mk, Prod.ext_iff]; /-> ⊢ ↑(2 * r - i) - ↑r = -(↑i - ↑r) ∧ ↑(2 * r - j) - ↑r = -(↑j - ↑r) -/ omega
  have A (p) (_ : p ∈ univ ×ˢ St r) : F p ∈ univ ×ˢ St r := (M _).2 (by simp only [F]; /-> p : (GG n × Fin 2) × ℕ × ℕ × Fin 2;  x✝ : p ∈ univ ×ˢ St r  ⊢ 2 * r - p.2.1 < 2 * r + 1 ∧ 2 * r - p.2.2.1 < 2 * r + 1 -/ omega)
  have B (p) (h : p ∈ univ ×ˢ St r) : F (F p) = p := by simp [F, O ((M _).1 h)]; rw [M] at h; /-> h : p.2.1 < 2 * r + 1 ∧ p.2.2.1 < 2 * r + 1  ⊢ (p.1, 2 * r - (2 * r - p.2.1), 2 * r - (2 * r - p.2.2.1), p.2.2.2) = p -/ ext <;> simp <;> omega
  refine sum_nbij' F F A A B B fun p g => ?_
  --> p : (GG n × Fin 2) × ℕ × ℕ × Fin 2;  g : p ∈ univ ×ˢ St r
  --> ⊢ x p.1 * (f (↑p.1.2) p.2.1 p.2.2.1 ↑p.2.2.2 * y (p.1.1 + pr (off r p.2.1 p.2.2.1), p.2.2.2)) = y (F p).1 * (f (↑(F p).1.2) (F p).2.1 (F p).2.2.1 ↑(F p).2.2.2 * x ((F p).1.1 + pr (off r (F p).2.1 (F p).2.2.1), (F p).2.2.2))
  rw [M] at g; rw [h _ p.1.2.2 _ g.1 _ g.2 _ p.2.2.2.2]; simp only [F, O g, map_neg, add_neg_cancel_right]; /-> g : p.2.1 < 2 * r + 1 ∧ p.2.2.1 < 2 * r + 1  ⊢ x p.1 * (f (↑p.2.2.2) (2 * r - p.2.1) (2 * r - p.2.2.1) ↑p.1.2 * …) = y (p.1.1 + pr (off r p.2.1 p.2.2.1), p.2.2.2) * (f (↑p.2.2.2) (2 * r - p.2.1) (2 * r - p.2.2.1) ↑p.1.2 * x (p.1.1, p.1.2)) -/ ring
lemma op_bd {f : Ker} {r C} (h : ∀ c < 2, ∑ i ∈ range (2 * r + 1), ∑ j ∈ range (2 * r + 1), ∑ d ∈ range 2, |f c i j d| ≤ C) (x : Ve n) : ‖op f r x‖ ≤ C * ‖x‖ := by
  refine (pi_norm_le_iff_of_nonempty _).2 fun a => ?_
  --> a : GG n × Fin 2  ⊢ ‖(op f r) x a‖ ≤ C * ‖x‖
  grw [← h _ a.2.2]; rw [St_sum, sum_mul, op_eq]
  --> ⊢ ‖∑ p ∈ St r, f (↑a.2) p.1 p.2.1 ↑p.2.2 * x (a.1 + pr (off r p.1 p.2.1), p.2.2)‖ ≤ ∑ i ∈ St r, |f (↑a.2) i.1 i.2.1 ↑i.2.2| * ‖x‖
  exact norm_sum_le_of_le _ fun _ _ => norm_mul_le_of_le le_rfl (norm_le_pi_norm _ _)
def cmp (f : Ker) (r : ℕ) (g : Ker) (s : ℕ) : Ker := fun c i j d => ∑ a ∈ range (2 * r + 1), ∑ b ∈ range (2 * r + 1), ∑ e ∈ range 2,
  f c a b e * if a ≤ i ∧ i - a < 2 * s + 1 ∧ b ≤ j ∧ j - b < 2 * s + 1 then g e (i - a) (j - b) d else 0
lemma op_cmp (f r g s) (x : Ve n) : op f r (op g s x) = op (cmp f r g s) (r + s) x := by
  funext a; simp only [op_eq, cmp, St_sum, sum_mul, mul_assoc]; rw [sum_comm]
  --> a : GG n × Fin 2  ⊢ (long)
  refine sum_congr rfl fun p hp => ?_
  --> p : ℕ × ℕ × Fin 2;  hp : p ∈ St r
  --> ⊢ f (↑a.2) p.1 p.2.1 ↑p.2.2 * ∑ x_1 ∈ St s, g (↑p.2.2) x_1.1 x_1.2.1 ↑x_1.2.2 * x (a.1 + pr (off r p.1 p.2.1) + pr (off s x_1.1 x_1.2.1), x_1.2.2) = ∑ x_1 ∈ St (r + s), f (↑a.2) p.1 p.2.1 ↑p.2.2 * ((if p.1 ≤ x_1.1 ∧ x_1.1 - p.1 < 2 * s + 1 ∧ p.2.1 ≤ x_1.2.1 ∧ x_1.2.1 - p.2.1 < 2 * s + 1 then g (↑p.2.2) (x_1.1 - p.1) (x_1.2.1 - p.2.1) ↑x_1.2.2 else 0) * x (a.1 + pr (off (r + s) x_1.1 x_1.2.1), x_1.2.2))
  rw [← mul_sum]; congr 1; simp only [ite_mul, zero_mul]; rw [← sum_filter]; rw [St_mem] at hp
  --> hp : p.1 < 2 * r + 1 ∧ p.2.1 < 2 * r + 1
  --> ⊢ … = ∑ a_1 ∈ St (r + s) with p.1 ≤ a_1.1 ∧ a_1.1 - p.1 < 2 * s + 1 ∧ p.2.1 ≤ a_1.2.1 ∧ a_1.2.1 - p.2.1 < 2 * s + 1, g (↑p.2.2) (a_1.1 - p.1) (a_1.2.1 - p.2.1) ↑a_1.2.2 * x (a.1 + pr (off (r + s) a_1.1 a_1.2.1), a_1.2.2)
  refine sum_nbij' (fun q => (q.1 + p.1, q.2.1 + p.2.1, q.2.2)) (fun q => (q.1 - p.1, q.2.1 - p.2.1, q.2.2)) ?_ ?_ ?_ ?_ fun q _ => ?_
  --> ⊢ ∀ a ∈ St s, (a.1 + p.1, a.2.1 + p.2.1, a.2.2) ∈ {a ∈ St (r + s) | p.1 ≤ a.1 ∧ a.1 - p.1 < 2 * s + 1 ∧ p.2.1 ≤ a.2.1 ∧ a.2.1 - p.2.1 < 2 * s + 1}
  iterate 4 simp only [mem_filter, St_mem, Prod.ext_iff, and_true]; omega
  --> q : ℕ × ℕ × Fin 2;  x✝ : q ∈ St s
  --> ⊢ g (↑p.2.2) q.1 q.2.1 ↑q.2.2 * x (a.1 + pr (off r p.1 p.2.1) + pr (off s q.1 q.2.1), q.2.2) = g (↑p.2.2) ((q.1 + p.1, q.2.1 + p.2.1, q.2.2).1 - p.1) ((q.1 + p.1, q.2.1 + p.2.1, q.2.2).2.1 - p.2.1) ↑(q.1 + p.1, q.2.1 + p.2.1, q.2.2).2.2 * x (a.1 + pr (off (r + s) (q.1 + p.1, q.2.1 + p.2.1, q.2.2).1 (q.1 + p.1, q.2.1 + p.2.1, q.2.2).2.1), (q.1 + p.1, q.2.1 + p.2.1, q.2.2).2.2)
  simp only [Nat.add_sub_cancel, add_assoc, ← map_add]; congr 5; simp [off]; /-> ⊢ ↑p.1 - ↑r + (↑q.1 - ↑s) = ↑q.1 + ↑p.1 - (↑r + ↑s) ∧ ↑p.2.1 - ↑r + (↑q.2.1 - ↑s) = ↑q.2.1 + ↑p.2.1 - (↑r + ↑s) -/ omega
lemma op_id (r) (x : Ve n) (a : GG n × Fin 2) :
    ∑ p ∈ St r, (if p.1 = r ∧ p.2.1 = r ∧ (p.2.2 : ℕ) = a.2 then 1 else 0) * x (a.1 + pr (off r p.1 p.2.1), p.2.2) = x a := by
  rw [sum_eq_single_of_mem (r, r, a.2) (St_mem.2 (by simp only; omega)) fun p _ h => by rw [if_neg (by simpa [Prod.ext_iff, Fin.ext_iff] using h), zero_mul]]
  --> ⊢ (if (r, r, a.2).1 = r ∧ (r, r, a.2).2.1 = r ∧ ↑(r, r, a.2).2.2 = ↑a.2 then 1 else 0) * x (a.1 + pr (off r (r, r, a.2).1 (r, r, a.2).2.1), (r, r, a.2).2.2) = x a
  simp [off, Prod.mk_zero_zero]
lemma op_cmp' (f r g s t) (e : r + s = t) (x : Ve n) : op f r (op g s x) = op (cmp f r g s) t x := e ▸ op_cmp ..
lemma op_lin (f g h : Ker) (r) (x : Ve n) (a : GG n × Fin 2) (c : Fin 2) (s t u : ℝ)
    (H : ∀ i j d, f a.2 i j d = s * g c i j d + t * h a.2 i j d + u * if i = r ∧ j = r ∧ d = a.2 then 1 else 0) :
    op f r x a = s * op g r x (a.1, c) + t * op h r x a + u * x a := by
  rw [← op_id r x a]; /-> ⊢ (op f r) x a = … + u * ∑ p ∈ St r, (if p.1 = r ∧ p.2.1 = r ∧ ↑p.2.2 = ↑a.2 then 1 else 0) * x (a.1 + pr (off r p.1 p.2.1), p.2.2) -/ simp only [op_eq, H, mul_sum, add_mul, sum_add_distrib, mul_assoc]
def LO : Ve n →L[ℝ] Ve n := op kL 4
lemma LL_eq (x : Ve n) : LO (LO x) = op kC 8 x := op_cmp ..
lemma L_sym (x y : Ve n) : x ⬝ᵥ LO y = LO x ⬝ᵥ y := (op_sym f_Ls x y).trans (dotProduct_comm ..)
lemma QL (x : Ve n) : ‖op kQ 40 (LO x) - x‖ ≤ 0.000000001 * ‖x‖ := by
  refine le_of_eq_of_le (congrArg _ (funext fun a => ?_)) (op_bd f_En x)
  --> a : GG n × Fin 2  ⊢ ((op kQ 40) (LO x) - x) a = (op kE 44) x a
  rw [LO, op_cmp' _ _ _ _ 44 rfl, Pi.sub_apply, op_lin kE (cmp kQ 40 kL 4) kL 44 x a a.2 1 0 (-1) fun i j d => by rw [kE, cmp, one_mul, zero_mul, add_zero, neg_one_mul, sub_eq_add_neg]]
  --> ⊢ (op (cmp kQ 40 kL 4) 44) x a - x a = 1 * (op (cmp kQ 40 kL 4) 44) x (a.1, a.2) + 0 * (op kL 44) x a + -1 * x a
  rw [one_mul, zero_mul, add_zero, neg_one_mul, sub_eq_add_neg]
lemma L_co (x : Ve n) : ‖x‖ ≤ 6 * ‖LO x‖ := by
  linarith [QL x, op_bd f_Qn (LO x), norm_le_norm_add_norm_sub (op kQ 40 (LO x)) x, norm_nonneg x]
def LEq : Ve n ≃L[ℝ] Ve n := (LinearEquiv.ofInjectiveEndo LO.toLinearMap ((injective_iff_map_eq_zero _).2 fun x (h : LO x = 0) => by
  --> ⊢ x = 0
  simpa [h] using L_co x)).toContinuousLinearEquiv
def Li : Ve n →L[ℝ] Ve n := LEq.symm.toContinuousLinearMap
@[simp] lemma L_Li (x : Ve n) : LO (Li x) = x := LEq.apply_symm_apply x
@[simp] lemma Li_L (x : Ve n) : Li (LO x) = x := LEq.symm_apply_apply x
lemma W_eq (x : Ve n) (a) : op kW 40 x a = (if a.2 = 0 then -op kP 36 (LO x) (a.1, 1) else op kP 36 (LO x) (a.1, 0)) - LO x a / 2 + op kQ 40 x a / 2 := by
  rw [op_lin kW (cmp kS 36 kL 4) kQ 40 x a a.2 1 2⁻¹ 0 fun i j d => by rw [kW, cmp, one_mul, zero_mul, add_zero, inv_mul_eq_div], ← op_cmp' _ _ _ _ 40 (by omega), ← LO]
  --> ⊢ 1 * (op kS 36) (LO x) (a.1, a.2) + 2⁻¹ * (op kQ 40) x a + 0 * x a = …
  split_ifs with h
  --> h : a.2 = 0  ⊢ … = -(op kP 36) (LO x) (a.1, 1) - LO x a / 2 + (op kQ 40) x a / 2
  · rw [op_lin kS kP kP 36 _ a 1 (-1) 0 (-1 / 2) fun i j d => by rw [kS, if_pos (by omega), Fin.val_one]; ring]; /-> ⊢ 1 * (-1 * (op kP 36) (LO x) (a.1, 1) + 0 * (op kP 36) (LO x) a + -1 / 2 * LO x a) + 2⁻¹ * (op kQ 40) x a + 0 * x a = … -/ ring
  --> h : ¬a.2 = 0  ⊢ … = (op kP 36) (LO x) (a.1, 0) - LO x a / 2 + (op kQ 40) x a / 2
  · rw [op_lin kS kP kP 36 _ a 0 1 0 (-1 / 2) fun i j d => by rw [kS, if_neg (by omega), Fin.val_zero]; ring]; /-> ⊢ 1 * (1 * (op kP 36) (LO x) (a.1, 0) + 0 * (op kP 36) (LO x) a + -1 / 2 * LO x a) + 2⁻¹ * (op kQ 40) x a + 0 * x a = … -/ ring
def bv (a : GG n × Fin 2) : Ve n := Pi.single a 1
@[simp] lemma bv_dot (a) (x : Ve n) : bv a ⬝ᵥ x = x a := by simp [bv]
lemma op_bv (f r) {s d} (h : Bx s d) (k : s + r < n) (g : GG n) (c c') : op f r (bv (g + pr d, c')) (g, c) = ex f r c d c' := by
  rw [ex, ← sum_off r d (f c · · c'), op_eq]; simp only [sum_product]
  --> ⊢ ∑ x ∈ range (2 * r + 1), ∑ x_1 ∈ range (2 * r + 1), ∑ x_2, f (↑c) x x_1 ↑x_2 * bv (g + pr d, c') (g + pr (off r x x_1), x_2) = ∑ i ∈ range (2 * r + 1), ∑ j ∈ range (2 * r + 1), if d = off r i j then f (↑c) i j ↑c' else 0
  refine sum_congr rfl fun i hi => sum_congr rfl fun j hj => ?_
  --> i : ℕ;  hi : i ∈ range (2 * r + 1);  j : ℕ;  hj : j ∈ range (2 * r + 1)
  --> ⊢ ∑ x, f (↑c) i j ↑x * bv (g + pr d, c') (g + pr (off r i j), x) = if d = off r i j then f (↑c) i j ↑c' else 0
  have := pr_inj h (St_Bx (p := (i, j, 0)) (St_mem.2 ⟨mem_range.1 hi, mem_range.1 hj⟩)) k
  --> this : pr d = pr (off r (i, j, 0).1 (i, j, 0).2.1) ↔ d = off r (i, j, 0).1 (i, j, 0).2.1
  rw [eq_comm] at this
  --> this : pr (off r (i, j, 0).1 (i, j, 0).2.1) = pr d ↔ d = off r (i, j, 0).1 (i, j, 0).2.1
  simp only [bv, Pi.single_apply, Prod.mk.injEq, add_right_inj, this]
  --> ⊢ (∑ x, f (↑c) i j ↑x * if d = off r i j ∧ x = c' then 1 else 0) = if d = off r i j then f (↑c) i j ↑c' else 0
  by_cases e : d = off r i j <;> simp [e]
def row (f : Ker) (r : ℕ) (a : GG n × Fin 2) : Ve n := ∑ p ∈ St r, f a.2 p.1 p.2.1 p.2.2 • bv (a.1 + pr (off r p.1 p.2.1), p.2.2)
lemma row_dot (f r a) (x : Ve n) : row f r a ⬝ᵥ x = op f r x a := by simp [row, sum_dotProduct, op_eq]
lemma row_sq (f r) (h : r + r < n) (a : GG n × Fin 2) : row f r a ⬝ᵥ row f r a = ∑ i ∈ range (2 * r + 1), ∑ j ∈ range (2 * r + 1), ∑ d ∈ range 2, f a.2 i j d * f a.2 i j d := by
  rw [row_dot, row, map_sum, Finset.sum_apply, St_sum]
  --> ⊢ ∑ c ∈ St r, (op f r) (f (↑a.2) c.1 c.2.1 ↑c.2.2 • bv (a.1 + pr (off r c.1 c.2.1), c.2.2)) a = ∑ p ∈ St r, f (↑a.2) p.1 p.2.1 ↑p.2.2 * f (↑a.2) p.1 p.2.1 ↑p.2.2
  refine sum_congr rfl fun p hp => ?_
  --> p : ℕ × ℕ × Fin 2;  hp : p ∈ St r
  --> ⊢ (op f r) (f (↑a.2) p.1 p.2.1 ↑p.2.2 • bv (a.1 + pr (off r p.1 p.2.1), p.2.2)) a = …
  rw [map_smul, Pi.smul_apply, op_bv _ _ (St_Bx hp) h, ex_off (St_mem.1 hp).1 (St_mem.1 hp).2, smul_eq_mul]
lemma rowW (h : 80 < n) (a : GG n × Fin 2) : ∃ v : Ve n, v ⬝ᵥ v = vW a.2 ∧ ∀ x, v ⬝ᵥ x = op kW 40 x a :=
  ⟨row kW 40 a, by rw [row_sq _ _ (by omega), vW], row_dot kW 40 a⟩
def bx (g : GG n) (m r : ℕ) : Finset (GG n) := (range (m + 1) ×ˢ range (m + 1)).image fun p => g + pr (off r p.1 p.2)
lemma mem_bx {g h : GG n} {m r} : h ∈ bx g m r ↔ ∃ i j, (i ≤ m ∧ j ≤ m) ∧ g + pr (off r i j) = h := by simp [bx]
lemma op_dep (f r) (a : GG n × Fin 2) : Dep (op f r · a) (bx a.1 (2 * r) r ×ˢ univ) := fun x y h => by
  --> ⊢ (fun x => (op f r) x a) x = (fun x => (op f r) x a) y
  simp only [op_eq]; refine sum_congr rfl fun p hp => ?_
  --> p : ℕ × ℕ × Fin 2;  hp : p ∈ St r
  --> ⊢ f (↑a.2) p.1 p.2.1 ↑p.2.2 * x (a.1 + pr (off r p.1 p.2.1), p.2.2) = f (↑a.2) p.1 p.2.1 ↑p.2.2 * y (a.1 + pr (off r p.1 p.2.1), p.2.2)
  rw [h _ (mem_product.2 ⟨mem_bx.2 ⟨_, _, by rw [St_mem] at hp; omega, rfl⟩, mem_univ _⟩)]

def rp (t : ℝ) : ℝ := ∫ s in 0..t, Real.smoothTransition (100 * s)
lemma rp_d (t) : HasDerivAt rp (Real.smoothTransition (100 * t)) t :=
  (Continuous.integral_hasStrictDerivAt (f := fun s => Real.smoothTransition (100 * s)) (by fun_prop) 0 t).hasDerivAt
@[fun_prop] lemma rp_sm : ContDiff ℝ (⊤ : ℕ∞) rp :=
  contDiff_infty_iff_deriv.2 ⟨fun t => (rp_d t).differentiableAt, by rw [funext fun t => (rp_d t).deriv]; /-> ⊢ ContDiff ℝ ↑⊤ fun t => (100 * t).smoothTransition -/ fun_prop⟩
@[fun_prop] lemma rp_c : Continuous rp := rp_sm.continuous
lemma rp_neg {t} (h : t ≤ 0) : rp t = 0 := (intervalIntegral.integral_congr (g := 0) fun s hs =>
  Real.smoothTransition.zero_of_nonpos (by rw [Set.uIcc_of_ge h] at hs; linarith [hs.2])).trans (by simp)
lemma rp_nn (t) : 0 ≤ rp t := (le_total t 0).elim (fun h => (rp_neg h).ge) fun h => intervalIntegral.integral_nonneg h fun _ _ => Real.smoothTransition.nonneg _
lemma rp_ge (t) : t - 0.01 ≤ rp t := by
  rcases le_total t 0.01 with h | h
  --> h : t ≤ 1e-2
  · linarith [rp_nn t]
  --> h : 1e-2 ≤ t
  have := intervalIntegral.integral_eq_sub_of_hasDerivAt (a := 0.01) (b := t) (f' := fun _ => 1) (fun s hs => (rp_d s).congr_deriv
    (Real.smoothTransition.one_of_one_le (by rw [Set.uIcc_of_le h] at hs; linarith [hs.1]))) (by simp)
  --> this : ∫ (y : ℝ) in 1e-2..t, 1 = rp t - rp 1e-2
  simp at this; /-> this : t - 1e-2 = rp t - rp 1e-2 -/ linarith [rp_nn 0.01]
abbrev Ev (n : ℕ) := Fin nE × GG n
def ps (e t : ℕ) : ℤ × ℤ := (px e t, py e t)
def le (e : Ev n) : Ve n := ∑ t ∈ range 6, ∑ c : Fin 2, co e.1 t c • bv (e.2 + pr (ps e.1 t), c)
lemma le_dot (e : Ev n) (u) : le e ⬝ᵥ u = ∑ t ∈ range 6, ∑ c : Fin 2, co e.1 t c * u (e.2 + pr (ps e.1 t), c) := by
  simp only [le, sum_dotProduct, smul_dotProduct, bv_dot, smul_eq_mul]
def Se (e : Ev n) (u : Ve n) : ℝ := Real.exp (-rp (lam e.1 * (2.99999 - le e ⬝ᵥ u)))
@[fun_prop] lemma Se_c (e : Ev n) : Continuous (Se e) := by unfold Se; /-> ⊢ Continuous fun u => rexp (-rp (lam ↑e.1 * (2.99999 - le e ⬝ᵥ u))) -/ fun_prop
lemma Se_rg (e : Ev n) (u) : 0 ≤ Se e u ∧ 0 ≤ 1 - Se e u := ⟨(Real.exp_pos _).le, by simp [Se, rp_nn]⟩
def chi (u : Ve n) : ℝ := ∏ e, (1 - Se e u)
@[fun_prop] lemma chi_c : Continuous (chi (n := n)) := by unfold chi; /-> ⊢ Continuous fun u => ∏ e, (1 - Se e u) -/ fun_prop
lemma chi_nn (u : Ve n) : 0 ≤ chi u := prod_nonneg fun e _ => (Se_rg e u).2
def Sp (e : Ev n) : Finset (GG n × Fin 2) := bx e.2 (ew e.1 + 8) 4 ×ˢ univ
lemma Sp_mem (e : Ev n) {t p} (h : t ∈ range 6) (g : p ∈ St 4) : (e.2 + pr (ps e.1 t) + pr (off 4 p.1 p.2.1), p.2.2) ∈ Sp e := by
  have := (f_ev _ e.1.2).2.2.2.2 t (mem_range.1 h); rw [St_mem] at g
  --> g : p.1 < 2 * 4 + 1 ∧ p.2.1 < 2 * 4 + 1;  this : px (↑e.1) t ≤ ew ↑e.1 ∧ py (↑e.1) t ≤ ew ↑e.1
  refine mem_product.2 ⟨mem_bx.2 ⟨px e.1 t + p.1, py e.1 t + p.2.1, by omega, ?_⟩, mem_univ _⟩
  --> ⊢ e.2 + pr (off 4 (px (↑e.1) t + p.1) (py (↑e.1) t + p.2.1)) = ….1
  simp only [add_assoc, ← map_add]; congr 2; simp [off, ps]; /-> ⊢ ↑(px (↑e.1) t) + ↑p.1 - 4 = ↑(px (↑e.1) t) + (↑p.1 - 4) ∧ ↑(py (↑e.1) t) + ↑p.2.1 - 4 = ↑(py (↑e.1) t) + (↑p.2.1 - 4) -/ omega
lemma Se_dep (e : Ev n) : Dep (fun x => Se e (LO x)) (Sp e) := fun x y h => by
  --> ⊢ (fun x => Se e (LO x)) x = (fun x => Se e (LO x)) y
  have : le e ⬝ᵥ LO x = le e ⬝ᵥ LO y := by
    simp only [le_dot, LO, op_eq]
    --> ⊢ ∑ x_1 ∈ range 6, ∑ x_2, co (↑e.1) x_1 ↑x_2 * ∑ x_3 ∈ St 4, kL (↑x_2) x_3.1 x_3.2.1 ↑x_3.2.2 * x (e.2 + pr (ps (↑e.1) x_1) + pr (off 4 x_3.1 x_3.2.1), x_3.2.2) = ∑ x ∈ range 6, ∑ x_1, co (↑e.1) x ↑x_1 * ∑ x_2 ∈ St 4, kL (↑x_1) x_2.1 x_2.2.1 ↑x_2.2.2 * y (e.2 + pr (ps (↑e.1) x) + pr (off 4 x_2.1 x_2.2.1), x_2.2.2)
    exact sum_congr rfl fun t ht => sum_congr rfl fun _ _ => congrArg _ (sum_congr rfl fun p hp => by rw [h _ (Sp_mem e ht hp)])
  simp only [Se, this]
lemma Se_int (e : Ev n) : Integrable (fun x => Se e (LO x)) gam :=
  bint 1 (fun x => by simp [Se, rp_nn]) (Continuous.measurable (by fun_prop))
lemma Se_le (h : 80 < n) (e : Ev n) : ∫ x, Se e (LO x) ∂gam ≤ qE e.1 := by
  obtain ⟨a, b, c, d, f⟩ := f_ev _ e.1.2
  --> a : 0 < vE ↑e.1;  b : 0 < mu ↑e.1;  c : mu ↑e.1 < lam ↑e.1;  d : ew ↑e.1 ≤ 5
  --> f : ∀ t < 6, px (↑e.1) t ≤ ew ↑e.1 ∧ py (↑e.1) t ≤ ew ↑e.1
  simp only [Se, L_sym]
  --> ⊢ ∫ (x : GG n × Fin 2 → ℝ), rexp (-rp (lam ↑e.1 * (2.99999 - LO (le e) ⬝ᵥ x))) ∂gam ≤ qE ↑e.1
  refine gam_tail (f := fun x => Real.exp (-rp (lam e.1 * (2.99999 - x)))) ?_ a (by fun_prop) b c (fun _ => (Real.exp_pos _).le)
    (fun x => Real.exp_le_exp.2 (by grw [← rp_nn]; norm_num)) fun x => Real.exp_le_exp.2 (by grw [← rp_ge]; /-> x : ℝ  ⊢ -(lam ↑e.1 * (2.99999 - x) - 1e-2) ≤ 1e-2 - lam ↑e.1 * (2.99999 - x) -/ norm_num)
  --> ⊢ LO (le e) ⬝ᵥ LO (le e) = vE ↑e.1
  rw [← L_sym, LL_eq, le_dot]; simp only [vE, r2, le, map_sum, Finset.sum_apply, map_smul, Pi.smul_apply, smul_eq_mul]
  --> ⊢ ∑ x ∈ range 6, ∑ x_1, co (↑e.1) x ↑x_1 * ∑ x_2 ∈ range 6, ∑ x_3, co (↑e.1) x_2 ↑x_3 * (op kC 8) (bv (e.2 + pr (ps (↑e.1) x_2), x_3)) (e.2 + pr (ps (↑e.1) x), x_1) = ∑ x ∈ range 6, ∑ c, co (↑e.1) x ↑c * ∑ x_1 ∈ range 6, ∑ c_1, co (↑e.1) x_1 ↑c_1 * kC (↑c) (px (↑e.1) x_1 + 8 - px (↑e.1) x) (py (↑e.1) x_1 + 8 - py (↑e.1) x) ↑c_1
  refine sum_congr rfl fun t ht => sum_congr rfl fun c _ => congrArg _ (sum_congr rfl fun u hu => sum_congr rfl fun c' _ => congrArg _ ?_)
  --> t : ℕ;  ht : t ∈ range 6;  c : Fin 2;  x✝¹ : c ∈ univ;  u : ℕ;  hu : u ∈ range 6;  c' : Fin 2
  --> x✝ : c' ∈ univ
  --> ⊢ (op kC 8) (bv (e.2 + pr (ps (↑e.1) u), c')) (e.2 + pr (ps (↑e.1) t), c) = kC (↑c) (px (↑e.1) u + 8 - px (↑e.1) t) (py (↑e.1) u + 8 - py (↑e.1) t) ↑c'
  have := f t (mem_range.1 ht); have := f u (mem_range.1 hu)
  --> this✝ : px (↑e.1) t ≤ ew ↑e.1 ∧ py (↑e.1) t ≤ ew ↑e.1
  --> this : px (↑e.1) u ≤ ew ↑e.1 ∧ py (↑e.1) u ≤ ew ↑e.1
  rw [show ps e.1 u = ps e.1 t + off 8 (px e.1 u + 8 - px e.1 t) (py e.1 u + 8 - py e.1 t) by simp [ps, off]; omega, map_add, ← add_assoc,
    op_bv _ _ (s := 8) (by simp only [Bx, off]; omega) (by omega), ex_off (by omega) (by omega)]
lemma qE_nn (e : Fin nE) : 0 ≤ qE e := by
  obtain ⟨a, b, c, -⟩ := f_ev _ e.2; rw [← sub_pos] at c; unfold qE; /-> a : 0 < vE ↑e;  b : 0 < mu ↑e;  c : 0 < lam ↑e - mu ↑e  ⊢ 0 ≤ rexp 1e-2 * (rexp (mu ↑e ^ 2 * vE ↑e / 2 - mu ↑e * 2.99999) / √(2 * π * vE ↑e) * (1 / (lam ↑e - mu ↑e) + 1 / mu ↑e)) -/ positivity
lemma deg_le (g : GG n) (m r) : ∑ e with ¬Disjoint (bx g m r ×ˢ univ) (Sp e), 2 * qE e.1 ≤ dl m := by
  rw [sum_filter, Fintype.sum_prod_type, dl, sum_range]; refine sum_le_sum fun e _ => ?_
  --> e : Fin nE;  x✝ : e ∈ univ
  --> ⊢ (∑ y, if ¬Disjoint (bx g m r ×ˢ univ) (Sp (e, y)) then 2 * qE ↑(e, y).1 else 0) ≤ ↑((m + ew ↑e + 9) ^ 2) * (2 * qE ↑e)
  rw [← sum_filter]; simp only [sum_const, nsmul_eq_mul]
  --> ⊢ ↑(#{a | ¬Disjoint (bx g m r ×ˢ univ) (Sp (e, a))}) * (2 * qE ↑e) ≤ ↑((m + ew ↑e + 9) ^ 2) * (2 * qE ↑e)
  refine mul_le_mul_of_nonneg_right (Nat.cast_le.2 ?_) (by linarith [qE_nn e])
  --> ⊢ #{a | ¬Disjoint (bx g m r ×ˢ univ) (Sp (e, a))} ≤ (m + ew ↑e + 9) ^ 2
  refine (card_le_card (t := bx g (m + ew e + 8) (r + ew e + 4)) fun h H => ?_).trans (card_image_le.trans (by simp [sq]))
  --> h : GG n;  H : h ∈ {a | ¬Disjoint (bx g m r ×ˢ univ) (Sp (e, a))}
  --> ⊢ h ∈ bx g (m + ew ↑e + 8) (r + ew ↑e + 4)
  obtain ⟨a, b, c⟩ := not_disjoint_iff.1 (mem_filter.1 H).2
  --> a : GG n × Fin 2;  b : a ∈ bx g m r ×ˢ univ;  c : a ∈ Sp (e, h)
  obtain ⟨i, j, b1, b2⟩ := mem_bx.1 (mem_product.1 b).1
  --> i j : ℕ;  b1 : i ≤ m ∧ j ≤ m;  b2 : g + pr (off r i j) = a.1
  obtain ⟨k, l, c1, c2⟩ := mem_bx.1 (mem_product.1 c).1
  --> k l : ℕ;  c1 : k ≤ ew ↑(e, h).1 + 8 ∧ l ≤ ew ↑(e, h).1 + 8;  c2 : (e, h).2 + pr (off 4 k l) = a.1
  simp only at c1 c2
  --> c1 : k ≤ ew ↑e + 8 ∧ l ≤ ew ↑e + 8;  c2 : h + pr (off 4 k l) = a.1
  refine mem_bx.2 ⟨i + ew e + 8 - k, j + ew e + 8 - l, by omega, add_right_cancel (Eq.trans ?_ (b2.trans c2.symm))⟩
  --> ⊢ g + pr (off (r + ew ↑e + 4) (i + ew ↑e + 8 - k) (j + ew ↑e + 8 - l)) + pr (off 4 k l) = g + pr (off r i j)
  rw [add_assoc g, ← map_add]; congr 2; simp [off]; /-> ⊢ ↑(i + ew ↑e + 8 - k) - (↑r + ↑(ew ↑e) + 4) + (↑k - 4) = ↑i - ↑r ∧ ↑(j + ew ↑e + 8 - l) - (↑r + ↑(ew ↑e) + 4) + (↑l - 4) = ↑j - ↑r -/ omega
lemma lll (h : 80 < n) : LLL (fun (e : Ev n) x => (1 - Se e (LO x)) ^ 2) Sp fun e => 2 * qE e.1 := by
  have S (e : Ev n) : ∑ e' with ¬Disjoint (Sp e) (Sp e'), 2 * qE e'.1 ≤ 0.005 := by
    refine (deg_le ..).trans (le_trans (sum_le_sum fun k hk => ?_) f_dl.1)
    --> k : ℕ;  hk : k ∈ range nE
    --> ⊢ ↑((ew ↑e.1 + 8 + ew k + 9) ^ 2) * (2 * qE k) ≤ ↑((13 + ew k + 9) ^ 2) * (2 * qE k)
    have : 0 ≤ qE k := qE_nn ⟨k, mem_range.1 hk⟩
    have := (f_ev _ e.1.2).2.2.2.1
    --> this : ew ↑e.1 ≤ 5
    gcongr; /-> ⊢ ew ↑e.1 + 8 ≤ 13 -/ omega
  refine ⟨by fun_prop, fun _ _ => sq_nonneg _, fun e x => pow_le_one₀ (Se_rg ..).2 (sub_le_self _ (Se_rg ..).1),
    fun e x y H => congrArg (fun t => (1 - t) ^ 2) (Se_dep e x y H), fun e => ?_, S, fun e => le_trans ?_ (S e)⟩
  --> e : Ev n  ⊢ ∫ (x : GG n × Fin 2 → ℝ), 1 - (1 - Se e (LO x)) ^ 2 ∂gam ≤ 2 * qE ↑e.1
  · refine ((HI.mul ⟨Se_int e, rfl⟩ 2).ub.mono (fun x => ?_) (by linarith [Se_le h e])).int fun x => ?_ <;> nlinarith [Se_rg e (LO x)]
  --> e : Ev n  ⊢ 2 * qE ↑e.1 ≤ ∑ e' with ¬Disjoint (Sp e) (Sp e'), 2 * qE ↑e'.1
  · have := Sp_mem e (t := 0) (p := 0) (by simp) (by simp)
    --> this : (e.2 + pr (ps (↑e.1) 0) + pr (off 4 0.1 0.2.1), 0.2.2) ∈ Sp e
    exact single_le_sum (f := fun e : Ev n => 2 * qE e.1) (fun e _ => by linarith [qE_nn e.1]) (mem_filter.2 ⟨mem_univ _, not_disjoint_iff.2 ⟨_, this, this⟩⟩)
def ZN (n : ℕ) [NeZero n] : ℝ := ∫ x : Ve n, chi (LO x) ^ 2 ∂gam
lemma ZN_pos (h : 80 < n) : 0 < ZN n := by simpa only [prod_pow, ZN, chi] using ((lll h).main univ).1
lemma ZN_HI (h : 80 < n) : HI gam (fun x : Ve n => chi (LO x) ^ 2) (ZN n) := ⟨.of_integral_ne_zero (ZN_pos h).ne', rfl⟩
lemma loc_ub (h : 80 < n) {f : Ve n → ℝ} {T v δ} (c : Continuous f) (i : HI gam f v) (f0 : ∀ x, 0 ≤ f x) (d : Dep f T)
    (s : ∑ e with ¬Disjoint T (Sp e), 2 * qE e.1 ≤ δ) (d1 : δ ≤ 0.025) : UB gam (fun x => f x * chi (LO x) ^ 2) (v * ((1 + 1.04 * δ) * ZN n)) := by
  simp only [ZN, chi, ← prod_pow]
  --> ⊢ UB gam (fun x => f x * ∏ x_1, (1 - Se x_1 (LO x)) ^ 2) (v * ((1 + 1.04 * δ) * ∫ (x : Ve n), ∏ x_1, (1 - Se x_1 (LO x)) ^ 2 ∂gam))
  exact ((lll h).ub c i (i.nn f0) d s d1).mono (fun x => mul_le_mul_of_nonneg_left (prod_anti (subset_univ _) ((lll h).lo · x) ((lll h).hi · x)) (f0 x)) le_rfl
def Gr (u : Ve n) : Ve n := ∑ e, (-(Real.smoothTransition (100 * (lam e.1 * (2.99999 - le e ⬝ᵥ u)))) * (Se e u * ∏ f ∈ univ.erase e, (1 - Se f u))) • lam e.1 • le e
@[fun_prop] lemma Gr_c : Continuous (Gr (n := n)) := by unfold Gr; /-> ⊢ Continuous fun u => ∑ e, (-(100 * (lam ↑e.1 * (2.99999 - le e ⬝ᵥ u))).smoothTransition * (Se e u * ∏ f ∈ univ.erase e, (1 - Se f u))) • lam ↑e.1 • le e -/ fun_prop
lemma chi_d (u v : Ve n) : HasDerivAt (fun t : ℝ => chi (u + t • v)) (Gr u ⬝ᵥ v) 0 := by
  simp only [chi, Se, dotProduct_add, dotProduct_smul, smul_eq_mul, Gr, sum_dotProduct, smul_dotProduct]
  --> ⊢ HasDerivAt (fun t => ∏ x, (1 - rexp (-rp (lam ↑x.1 * (2.99999 - (le x ⬝ᵥ u + t * le x ⬝ᵥ v)))))) (∑ x, -(100 * (lam ↑x.1 * (2.99999 - le x ⬝ᵥ u))).smoothTransition * (rexp (-rp (lam ↑x.1 * (2.99999 - le x ⬝ᵥ u))) * ∏ f ∈ univ.erase x, (1 - rexp (-rp (lam ↑f.1 * (2.99999 - le f ⬝ᵥ u))))) * (lam ↑x.1 * le x ⬝ᵥ v)) 0
  refine (HasDerivAt.fun_finset_prod fun e _ => (((rp_d _).comp 0 ((((hasDerivAt_mul_const _).const_add _).const_sub _).const_mul _)).fun_neg.exp).const_sub 1).congr_deriv (sum_congr rfl fun e _ => ?_)
  --> e : Ev n;  x✝ : e ∈ univ  ⊢ (long)
  simp only [Function.comp, zero_mul, add_zero, smul_eq_mul]; /-> ⊢ (∏ x ∈ univ.erase e, (1 - …)) * -(rexp (-rp (lam ↑e.1 * (2.99999 - le e ⬝ᵥ u))) * -((100 * (lam ↑e.1 * (2.99999 - le e ⬝ᵥ u))).smoothTransition * (lam ↑e.1 * -(le e ⬝ᵥ v)))) = -(100 * (lam ↑e.1 * (2.99999 - le e ⬝ᵥ u))).smoothTransition * (rexp (-rp (lam ↑e.1 * (2.99999 - le e ⬝ᵥ u))) * ∏ f ∈ univ.erase e, …) * (lam ↑e.1 * le e ⬝ᵥ v) -/ ring
def Ta (u : Ve n) (a : GG n × Fin 2) : ℝ := ∑ e : Ev n, |lam e.1 * le e a| * (Se e u * ∏ f with Disjoint (Sp e) (Sp f), (1 - Se f u) ^ 2)
lemma le_abs' (e : Ev n) (a) : |lam e.1 * le e a| ≤ ∑ t ∈ range 6, if a.1 - pr (ps e.1 t) = e.2 then |lam e.1 * co e.1 t a.2| else 0 := by
  rw [le, Finset.sum_apply, mul_sum]; refine (abs_sum_le_sum_abs _ _).trans_eq (sum_congr rfl fun t _ => ?_)
  --> t : ℕ;  x✝ : t ∈ range 6  ⊢ |lam ↑e.1 * (∑ c, co (↑e.1) t ↑c • bv (e.2 + pr (ps (↑e.1) t), c)) a| = …
  obtain ⟨g, c⟩ := a
  --> g : GG n;  c : Fin 2
  --> ⊢ |lam ↑e.1 * … (g, c)| = if (g, c).1 - pr (ps (↑e.1) t) = e.2 then |lam ↑e.1 * co (↑e.1) t ↑(g, c).2| else 0
  simp only [sub_eq_iff_eq_add, Finset.sum_apply]; /-> ⊢ |lam ↑e.1 * ∑ c_1, (co (↑e.1) t ↑c_1 • bv (e.2 + pr (ps (↑e.1) t), c_1)) (g, c)| = if g = e.2 + pr (ps (↑e.1) t) then |lam ↑e.1 * co (↑e.1) t ↑c| else 0 -/ split_ifs with h <;> simp [bv, Pi.single_apply, h]
lemma Ta_ub (h : 80 < n) (a : GG n × Fin 2) : UB gam (fun x => Ta (LO x) a) (up 3 * ZN n) := by
  have Z := ZN_pos h
  --> Z : 0 < ZN n
  refine (UB.sum univ fun e : Ev n => (((lll h).ub (by fun_prop) ⟨Se_int e, rfl⟩ (integral_nonneg fun _ => (Se_rg ..).1) (Se_dep e) ((lll h).s e) (by norm_num)).mono
    (w := qE e.1 * (1.01 * ZN n)) (fun _ => le_rfl) ?_).mul _ (abs_nonneg (lam e.1 * le e a))).mono (fun _ => le_rfl) ?_
  --> e : Ev n
  --> ⊢ (∫ (x : GG n × Fin 2 → ℝ), Se e (LO x) ∂gam) * ((1 + 1.04 * 5e-3) * ∫ (x : GG n × Fin 2 → ℝ), ∏ e, (1 - Se e (LO x)) ^ 2 ∂gam) ≤ qE ↑e.1 * (1.01 * ZN n)
  · simp only [prod_pow, ← chi.eq_1, ← ZN.eq_1]; have := qE_nn e.1; gcongr; exact Se_le h e; /-> this : 0 ≤ qE ↑e.1  ⊢ 1 + 1.04 * 5e-3 ≤ 1.01 -/ norm_num
  --> ⊢ ∑ b, |lam ↑b.1 * le b a| * (qE ↑b.1 * (1.01 * ZN n)) ≤ up 3 * ZN n
  grw [← f_tau _ a.2.2]; rw [sum_range, Fintype.sum_prod_type, mul_sum, sum_mul]; refine sum_le_sum fun e _ => ?_
  --> e : Fin nE;  x✝ : e ∈ univ
  --> ⊢ ∑ y, |lam ↑(e, y).1 * le (e, y) a| * (qE ↑(e, y).1 * (1.01 * ZN n)) ≤ (1.01 * ∑ t ∈ range 6, |lam ↑e * co (↑e) t ↑a.2| * qE ↑e) * ZN n
  have := qE_nn e
  --> this : 0 ≤ qE ↑e
  refine (sum_le_sum fun g _ => mul_le_mul_of_nonneg_right (le_abs' ..) (by positivity)).trans_eq ?_
  --> ⊢ ∑ i, (∑ t ∈ range 6, if a.1 - pr (ps (↑(e, i).1) t) = (e, i).2 then |lam ↑(e, i).1 * co (↑(e, i).1) t ↑a.2| else 0) * (qE ↑(e, i).1 * (1.01 * ZN n)) = …
  simp only [← sum_mul]; rw [sum_comm]; simp only [sum_ite_eq, mem_univ, if_true]; /-> ⊢ (∑ x ∈ range 6, |lam ↑e * co (↑e) x ↑a.2|) * (qE ↑e * (1.01 * ZN n)) = 1.01 * ((∑ x ∈ range 6, |lam ↑e * co (↑e) x ↑a.2|) * qE ↑e) * ZN n -/ ring
lemma one_hit {E} [DecidableEq E] {f : E → ℝ} (h : ∀ e, 0 ≤ f e ∧ 0 ≤ 1 - f e) (s : Finset E) :
    ∑ e ∈ s, f e * ∏ g ∈ s.erase e, (1 - f g) + ∏ g ∈ s, (1 - f g) ≤ 1 := by
  induction s using Finset.induction with
  --> ⊢ ∑ e ∈ ∅, f e * ∏ g ∈ ∅.erase e, (1 - f g) + ∏ g ∈ ∅, (1 - f g) ≤ 1
  | empty => simp
  | insert a s ha ih =>
    --> a : E;  ha : a ∉ s;  ih : ∑ e ∈ s, f e * ∏ g ∈ s.erase e, (1 - f g) + ∏ g ∈ s, (1 - f g) ≤ 1
    --> ⊢ ∑ e ∈ insert a s, f e * ∏ g ∈ (insert a s).erase e, (1 - f g) + ∏ g ∈ insert a s, (1 - f g) ≤ 1
    rw [sum_insert ha, prod_insert ha, erase_insert ha]
    --> ⊢ f a * ∏ g ∈ s, (1 - f g) + ∑ x ∈ s, f x * ∏ g ∈ (insert a s).erase x, (1 - f g) + (1 - f a) * ∏ x ∈ s, (1 - f x) ≤ 1
    have := sum_le_sum fun e (_ : e ∈ s) => mul_le_mul_of_nonneg_left (prod_le_prod_of_subset_of_le_one (f := fun g => 1 - f g) (erase_subset_erase e (subset_insert a s)) (fun g _ => (h g).2) fun g _ _ => sub_le_self _ (h g).1) (h e).1
    --> this : ∑ i ∈ s, f i * ∏ i ∈ (insert a s).erase i, (1 - f i) ≤ ∑ i ∈ s, f i * ∏ i ∈ s.erase i, (1 - f i)
    linarith
lemma Gr_le (hn : 80 < n) (u : Ve n) (a) : chi u * |Gr u a| ≤ Ta u a ∧ Gr u a ^ 2 ≤ up 2 * Ta u a := by
  have P {A B : Finset (Ev n)} (h : A ⊆ B) := prod_anti h (fun e => (Se_rg e u).2) fun e => sub_le_self _ (Se_rg e u).1
  --> P : ∀ {A B : Finset (Ev n)}, A ⊆ B → ∏ e ∈ B, (1 - Se e u) ≤ ∏ e ∈ A, (1 - Se e u)
  have P0 (A) : 0 ≤ ∏ e ∈ A, (1 - Se e u) := prod_nonneg fun e _ => (Se_rg e u).2
  have L (e : Ev n) : |lam e.1 * le e a| = 0 ∨ a ∈ Sp e ∧ |lam e.1 * le e a| ≤ up 2 := by
    by_cases h : ∃ t ∈ range 6, a.1 - pr (ps e.1 t) = e.2
    swap; /-> h : ¬∃ t ∈ range 6, a.1 - pr (ps (↑e.1) t) = e.2 -/ exact .inl (((le_abs' e a).trans_eq (sum_eq_zero fun t ht => if_neg fun g => h ⟨t, ht, g⟩)).antisymm (abs_nonneg _))
    --> h : ∃ t ∈ range 6, a.1 - pr (ps (↑e.1) t) = e.2
    obtain ⟨t, ht, h⟩ := h
    --> t : ℕ;  ht : t ∈ range 6;  h : a.1 - pr (ps (↑e.1) t) = e.2
    refine .inr ⟨by simpa [← h, off, Prod.mk_zero_zero] using Sp_mem e (p := (4, 4, a.2)) ht (by simp), (le_abs' e a).trans
      (le_of_eq_of_le (sum_congr rfl fun s hs => if_congr ?_ rfl rfl) (f_Lam.2 _ e.1.2 t (mem_range.1 ht) _ a.2.2))⟩
    --> s : ℕ;  hs : s ∈ range 6
    --> ⊢ a.1 - pr (ps (↑e.1) s) = e.2 ↔ px (↑e.1) s = px (↑e.1) t ∧ py (↑e.1) s = py (↑e.1) t
    obtain ⟨_, _, _, d, f⟩ := f_ev _ e.1.2
    --> left✝² : 0 < vE ↑e.1;  left✝¹ : 0 < mu ↑e.1;  left✝ : mu ↑e.1 < lam ↑e.1;  d : ew ↑e.1 ≤ 5
    --> f : ∀ t < 6, px (↑e.1) t ≤ ew ↑e.1 ∧ py (↑e.1) t ≤ ew ↑e.1
    have B {t} (h : t ∈ range 6) : Bx 5 (ps e.1 t) := by have := f t (mem_range.1 h); simp only [Bx, ps]; /-> this : px (↑e.1) t ≤ ew ↑e.1 ∧ py (↑e.1) t ≤ ew ↑e.1  ⊢ -↑5 ≤ ↑(px (↑e.1) t) ∧ ↑(px (↑e.1) t) ≤ ↑5 ∧ -↑5 ≤ ↑(py (↑e.1) t) ∧ ↑(py (↑e.1) t) ≤ ↑5 -/ omega
    rw [← h, sub_right_inj, pr_inj (B hs) (B ht) (by omega)]; /-> ⊢ ps (↑e.1) s = ps (↑e.1) t ↔ px (↑e.1) s = px (↑e.1) t ∧ py (↑e.1) s = py (↑e.1) t -/ simp [ps]
  have A : |Gr u a| ≤ ∑ e : Ev n, |lam e.1 * le e a| * (Se e u * ∏ f ∈ univ.erase e, (1 - Se f u)) := by
    rw [Gr, Finset.sum_apply]; refine (abs_sum_le_sum_abs _ _).trans (sum_le_sum fun e _ => ?_)
    --> e : Ev n;  x✝ : e ∈ univ
    --> ⊢ |((-(100 * (lam ↑e.1 * (2.99999 - le e ⬝ᵥ u))).smoothTransition * …) • lam ↑e.1 • le e) a| ≤ |lam ↑e.1 * le e a| * (Se e u * ∏ f ∈ univ.erase e, (1 - Se f u))
    have := mul_nonneg (Se_rg e u).1 (P0 (univ.erase e))
    --> this : 0 ≤ Se e u * ∏ e ∈ univ.erase e, (1 - Se e u)
    simp only [Pi.smul_apply, smul_eq_mul]; rw [abs_mul, abs_mul, abs_of_nonneg this, abs_neg, abs_of_nonneg (Real.smoothTransition.nonneg _), mul_comm]
    --> ⊢ |lam ↑e.1 * le e a| * (… * (Se e u * ∏ e ∈ univ.erase e, (1 - Se e u))) ≤ …
    exact mul_le_mul_of_nonneg_left (mul_le_of_le_one_left this (Real.smoothTransition.le_one _)) (abs_nonneg _)
  obtain ⟨K, hK⟩ : ∃ K : Finset (Ev n), ∀ e, e ∈ K ↔ a ∈ Sp e := ⟨univ.filter (a ∈ Sp ·), by simp⟩
  have B : (∏ f ∈ Kᶜ, (1 - Se f u)) * |Gr u a| ≤ Ta u a := by
    refine (mul_le_mul_of_nonneg_left A (P0 _)).trans ?_
    --> ⊢ (∏ e ∈ Kᶜ, (1 - Se e u)) * ∑ e, |lam ↑e.1 * le e a| * (Se e u * ∏ f ∈ univ.erase e, (1 - Se f u)) ≤ Ta u a
    rw [mul_sum]; refine sum_le_sum fun e _ => ?_
    --> e : Ev n;  x✝ : e ∈ univ
    --> ⊢ (∏ e ∈ Kᶜ, (1 - Se e u)) * (|lam ↑e.1 * le e a| * …) ≤ |lam ↑e.1 * le e a| * (Se e u * ∏ f with Disjoint (Sp e) (Sp f), (1 - Se f u) ^ 2)
    obtain z | ⟨m, -⟩ := L e
    --> z : |lam ↑e.1 * le e a| = 0
    · rw [z]; /-> ⊢ (∏ e ∈ Kᶜ, (1 - Se e u)) * (0 * …) ≤ 0 * … -/ simp
    --> m : a ∈ Sp e
    have := (Se_rg e u).1
    --> this : 0 ≤ Se e u
    rw [mul_left_comm, mul_left_comm _ (Se e u), prod_pow, sq]; gcongr _ * (_ * ?_)
    --> ⊢ (∏ e ∈ Kᶜ, (1 - Se e u)) * ∏ f ∈ univ.erase e, (1 - Se f u) ≤ (∏ x with Disjoint (Sp e) (Sp x), (1 - Se x u)) * ∏ x with Disjoint (Sp e) (Sp x), (1 - Se x u)
    have D {f} (h : f ∈ ({f | Disjoint (Sp e) (Sp f)} : Finset _)) : a ∉ Sp f := disjoint_left.1 (mem_filter.1 h).2 m
    exact mul_le_mul (P fun f h => by simp [hK, D h]) (P fun f h => mem_erase.2 ⟨fun g => D h (g ▸ m), mem_univ _⟩) (P0 _) (P0 _)
  refine ⟨(mul_le_mul_of_nonneg_right (P (subset_univ _)) (abs_nonneg _)).trans B, ?_⟩
  --> ⊢ Gr u a ^ 2 ≤ up 2 * Ta u a
  have u0 := f_Lam.1
  --> u0 : 0 ≤ up 2
  have C : |Gr u a| ≤ up 2 * ∏ f ∈ Kᶜ, (1 - Se f u) := by
    refine A.trans (le_trans ?_ (mul_le_of_le_one_right (mul_nonneg u0 (P0 _)) ((le_add_of_nonneg_right (P0 _)).trans (one_hit (Se_rg · u) K))))
    --> ⊢ ∑ e, |lam ↑e.1 * le e a| * (Se e u * ∏ f ∈ univ.erase e, (1 - Se f u)) ≤ (up 2 * ∏ f ∈ Kᶜ, (1 - Se f u)) * ∑ e ∈ K, Se e u * ∏ g ∈ K.erase e, (1 - Se g u)
    rw [← sum_subset (subset_univ K) fun e _ h => by rw [(L e).resolve_right fun g => h ((hK e).2 g.1), zero_mul], mul_sum]
    --> ⊢ ∑ x ∈ K, |lam ↑x.1 * le x a| * (Se x u * ∏ f ∈ univ.erase x, (1 - Se f u)) ≤ ∑ i ∈ K, (up 2 * ∏ f ∈ Kᶜ, (1 - Se f u)) * (Se i u * ∏ g ∈ K.erase i, (1 - Se g u))
    refine sum_le_sum fun e h => (mul_le_mul_of_nonneg_right ((L e).elim (·.trans_le u0) (·.2)) (mul_nonneg (Se_rg e u).1 (P0 _))).trans_eq ?_
    --> e : Ev n;  h : e ∈ K
    --> ⊢ up 2 * (Se e u * ∏ e ∈ univ.erase e, (1 - Se e u)) = (up 2 * ∏ f ∈ Kᶜ, (1 - Se f u)) * (Se e u * ∏ g ∈ K.erase e, (1 - Se g u))
    rw [← prod_sdiff (erase_subset_erase e (subset_univ K)), show univ.erase e \ K.erase e = Kᶜ by ext f; by_cases g : f = e <;> simp [g, h]]; /-> ⊢ up 2 * (Se e u * ((∏ x ∈ Kᶜ, (1 - Se x u)) * ∏ x ∈ K.erase e, (1 - Se x u))) = … -/ ring
  rw [← sq_abs]; /-> ⊢ |Gr u a| ^ 2 ≤ up 2 * Ta u a -/ linear_combination |Gr u a| * C + up 2 * B
end W
end

/-! ## Expectations in the cut-off Gaussian -/
noncomputable section
namespace W
open MeasureTheory Finset ComplexConjugate Filter Topology
open Complex (I)
open scoped Real
set_option maxHeartbeats 400000
open Numerics
variable [FF] {n : ℕ} [NeZero n]
attribute [local irreducible] bx
lemma LO_dep (g : GG n) (c) : Dep (LO · (g, c)) (bx g 8 4 ×ˢ univ) := op_dep kL 4 (g, c)
def Good (u : Ve n) : Prop := ∀ e, le e ⬝ᵥ u ≤ 2.99999
lemma chi_zero {u : Ve n} (h : ¬Good u) : chi u = 0 := by
  obtain ⟨e, h⟩ := not_forall.1 h
  --> e : Ev n;  h : ¬le e ⬝ᵥ u ≤ 2.99999
  obtain ⟨_, a, b, -⟩ := f_ev _ e.1.2
  --> left✝ : 0 < vE ↑e.1;  a : 0 < mu ↑e.1;  b : mu ↑e.1 < lam ↑e.1
  refine prod_eq_zero (mem_univ e) ?_
  --> ⊢ 1 - Se e u = 0
  rw [Se, rp_neg (mul_nonpos_of_nonneg_of_nonpos (a.trans b).le (by linarith))]; /-> ⊢ 1 - rexp (-0) = 0 -/ simp
def Uc (u : Ve n) (g : GG n) : ℂ := u (g, 0) + u (g, 1) * I
@[simp] lemma Uc_re (u : Ve n) (g) : (Uc u g).re = u (g, 0) := by simp [Uc]
@[simp] lemma Uc_im (u : Ve n) (g) : (Uc u g).im = u (g, 1) := by simp [Uc]
lemma Good.hex {u : Ve n} (h : Good u) (g) : ∃ a b : ℝ, Uc u g = lat ![a, b] ∧ |a| < 1 ∧ |b| < 1 ∧ |a + b| < 1 := by
  have := aa_pos
  --> this : 0 < aa
  obtain ⟨a, b, e0, e1⟩ : ∃ a b : ℝ, u (g, 0) = aa * (a + b / 2) ∧ u (g, 1) = aa * (√3 / 2 * b) :=
    ⟨(u (g, 0) - u (g, 1) / √3) / aa, 2 * u (g, 1) / √3 / aa, by field_simp; ring, by field_simp⟩
  refine ⟨a, b, by simp [Uc, lat, e0, e1], ?_⟩
  --> ⊢ |a| < 1 ∧ |b| < 1 ∧ |a + b| < 1
  have A (d) (k : d < 6) : (dx d - 1) * b - (dy d - 1) * a < 1 := by
    have H := h (⟨d + 3, by have := f_nE.1; omega⟩, g)
    --> H : le (⟨d + 3, ⋯⟩, g) ⬝ᵥ u ≤ 2.99999
    rw [le_dot, sum_congr rfl (g := fun _ => ((dx d - 1) * b - (dy d - 1) * a) / 2) fun t ht => ?_] at H
    --> H : ∑ x ∈ range 6, ((↑(dx d) - 1) * b - (↑(dy d) - 1) * a) / 2 ≤ 2.99999
    · simp at H; /-> H : 6 * (((↑(dx d) - 1) * b - (↑(dy d) - 1) * a) / 2) ≤ 2.99999 -/ linarith
    --> H : ∑ t ∈ range 6, ∑ c, co (↑(⟨d + 3, ⋯⟩, g).1) t ↑c * u ((⟨d + 3, ⋯⟩, g).2 + pr (ps (↑(⟨d + 3, ⋯⟩, g).1) t), c) ≤ 2.99999
    --> t : ℕ;  ht : t ∈ range 6
    --> ⊢ ∑ c, co (↑(⟨d + 3, ⋯⟩, g).1) t ↑c * u ((⟨d + 3, ⋯⟩, g).2 + pr (ps (↑(⟨d + 3, ⋯⟩, g).1) t), c) = ((↑(dx d) - 1) * b - (↑(dy d) - 1) * a) / 2
    simp [ps, f_hex d k t (mem_range.1 ht), co, show d + 3 < 9 by omega, Prod.mk_zero_zero, e0, e1, dvec, show ap = aa from rfl]; field_simp; /-> ⊢ -((↑(dy d) - 1) * (2 * a + b)) + b * (2 * (↑(dx d) - 1) + (↑(dy d) - 1)) = 2 * (b * (↑(dx d) - 1) - (↑(dy d) - 1) * a) -/ ring
  simp [Nat.forall_lt_succ_right, -Order.lt_two_iff, dx, dy] at A
  --> A : (((((2 - 1) * b < 1 ∧ -((2 - 1) * a) < 1) ∧ -b - (2 - 1) * a < 1) ∧ -b < 1) ∧ a < 1) ∧ (2 - 1) * b + a < 1
  simp only [abs_lt]; /-> ⊢ (-1 < a ∧ a < 1) ∧ (-1 < b ∧ b < 1) ∧ -1 < a + b ∧ a + b < 1 -/ grind
lemma Good.bd {u : Ve n} (h : Good u) (g) : ‖Uc u g‖ ≤ 7.15 := by
  obtain ⟨a, b, e, x, y, z⟩ := h.hex g
  --> a b : ℝ;  e : Uc u g = lat ![a, b];  x : |a| < 1;  y : |b| < 1;  z : |a + b| < 1
  apply le_of_sq_le_sq _ (by norm_num)
  --> ⊢ ‖Uc u g‖ ^ 2 ≤ 7.15 ^ 2
  rw [← sq_lt_one_iff_abs_lt_one] at x y z
  --> x : a ^ 2 < 1;  y : b ^ 2 < 1;  z : (a + b) ^ 2 < 1
  rw [e, lat_sq]; simp
  --> ⊢ 50.80635 * (a ^ 2 + a * b + b ^ 2) ≤ 7.15 ^ 2
  suffices a ^ 2 + a * b + b ^ 2 ≤ 1 by linarith
  by_contra! H
  --> H : 1 < a ^ 2 + a * b + b ^ 2  ⊢ False
  nlinarith [mul_pos (mul_pos (by linarith : 0 < -(a * b)) (by linarith : 0 < a * (a + b))) (by linarith : 0 < b * (a + b)), sq_nonneg (a * b * (a + b))]
lemma Good.bd' {u : Ve n} (h : Good u) : ∀ a, |u a| ≤ 7.15
  | (g, 0) => by simpa using (Complex.abs_re_le_norm _).trans (h.bd g)
  | (g, 1) => by simpa using (Complex.abs_im_le_norm _).trans (h.bd g)
lemma int_chi {f : Ve n → ℝ} {μ : Measure (Ve n)} [IsFiniteMeasureOnCompacts μ] (c : Continuous f) (h : ∀ x, chi (LO x) = 0 → f x = 0) : Integrable f μ := by
  refine c.integrable_of_hasCompactSupport (.intro (isCompact_closedBall 0 (6 * 7.15)) fun x g => h x (chi_zero fun k => g ?_))
  --> x : Ve n;  g : x ∉ Metric.closedBall 0 (6 * 7.15);  k : Good (LO x)
  --> ⊢ x ∈ Metric.closedBall 0 (6 * 7.15)
  rw [mem_closedBall_zero_iff]; /-> ⊢ ‖x‖ ≤ 6 * 7.15 -/ grw [L_co, (pi_norm_le_iff_of_nonempty (LO x)).2 k.bd']
lemma stein (h : 80 < n) (a b : GG n × Fin 2) : ∃ e, |e| ≤ up 0 * (7.15 * (up 3 * ZN n)) ∧
    HI gam (fun x => LO x a * LO x b * chi (LO x) ^ 2) (op kC 8 (bv a) b * ZN n + 2 * e) := by
  refine ⟨op kC 8 (fun c => ∫ x, LO x b * chi (LO x) * Gr (LO x) c ∂gam) a, (norm_le_pi_norm (op kC 8 _) a).trans ((op_bd f_Cn _).trans ?_), ?_⟩
  --> ⊢ up 0 * ‖fun c => ∫ (x : GG n × Fin 2 → ℝ), LO x b * chi (LO x) * Gr (LO x) c ∂gam‖ ≤ up 0 * (7.15 * (up 3 * ZN n))
  · refine mul_le_mul_of_nonneg_left ((pi_norm_le_iff_of_nonempty _).2 fun c => ((Ta_ub h c).mul _ (by norm_num)).abs fun x => ?_) (le_trans (by positivity) (f_Cn 0 two_pos))
    --> c : GG n × Fin 2;  x : GG n × Fin 2 → ℝ  ⊢ |LO x b * chi (LO x) * Gr (LO x) c| ≤ 7.15 * Ta (LO x) c
    grw [← (Gr_le h ..).1]; have := chi_nn (LO x)
    --> this : 0 ≤ chi (LO x)  ⊢ |LO x b * chi (LO x) * Gr (LO x) c| ≤ 7.15 * (chi (LO x) * |Gr (LO x) c|)
    by_cases g : Good (LO x)
    --> g : Good (LO x)
    · grw [abs_mul, abs_mul, g.bd' b, abs_of_nonneg this, mul_assoc]
    --> g : ¬Good (LO x)
    · simp [chi_zero g]
  --> ⊢ HI gam … ((op kC 8) (bv a) b * ZN n + 2 * (op kC 8) (fun c => ∫ (x : GG n × Fin 2 → ℝ), LO x b * chi (LO x) * Gr (LO x) c ∂gam) a)
  have A : HI gam (fun x => LO x b * chi (LO x) * op kC 8 (Gr (LO x)) a) (op kC 8 (fun c => ∫ x, LO x b * chi (LO x) * Gr (LO x) c ∂gam) a) := by
    simp only [op_eq, mul_sum, mul_left_comm _ (kC ..)]
    --> ⊢ HI gam (fun x => ∑ x_1 ∈ St 8, kC (↑a.2) x_1.1 x_1.2.1 ↑x_1.2.2 * (LO x b * chi (LO x) * Gr (LO x) (a.1 + pr (off 8 x_1.1 x_1.2.1), x_1.2.2))) (∑ p ∈ St 8, kC (↑a.2) p.1 p.2.1 ↑p.2.2 * ∫ (x : GG n × Fin 2 → ℝ), LO x b * chi (LO x) * Gr (LO x) (a.1 + pr (off 8 p.1 p.2.1), p.2.2) ∂gam)
    exact .sum _ fun _ _ => .mul ⟨int_chi (by fun_prop) fun x h => by simp [h], rfl⟩ _
  have i : Integrable (fun x => LO x a * LO x b * chi (LO x) ^ 2) gam := int_chi (by fun_prop) fun x h => by simp [h]
  refine ⟨i, sub_eq_zero.1 ((HI.sub ⟨i, rfl⟩ (((ZN_HI h).mul _).add (A.mul 2))).2.symm.trans ?_)⟩
  --> ⊢ ∫ (x : Ve n), (fun x => LO x a * LO x b * chi (LO x) ^ 2 - ((op kC 8) (bv a) b * chi (LO x) ^ 2 + 2 * (LO x b * chi (LO x) * (op kC 8) (Gr (LO x)) a))) x ∂gam = 0
  obtain ⟨c, -, H⟩ := gam_dens (κ := GG n × Fin 2)
  --> c : ℝ
  --> H : ∀ (f : (GG n × Fin 2 → ℝ) → ℝ), ∫ (x : GG n × Fin 2 → ℝ), f x ∂gam = c * ∫ (x : GG n × Fin 2 → ℝ), f x * rexp (-(x ⬝ᵥ x) / 2)
  rw [H]; refine mul_eq_zero_of_right _ (int_ld (v := LO (bv a)) (f := fun x => -(LO x b * chi (LO x) ^ 2 * Real.exp (-(x ⬝ᵥ x) / 2))) (fun x => ?_)
    (int_chi (by fun_prop) fun x h => by simp [h]) (int_chi (by fun_prop) fun x h => by simp [h])).2
  --> x : Ve n
  --> ⊢ HasDerivAt (fun t => -(LO (x + t • LO (bv a)) b * chi (LO (x + t • LO (bv a))) ^ 2 * rexp (-((x + t • LO (bv a)) ⬝ᵥ (x + t • LO (bv a))) / 2))) ((LO x a * LO x b * chi (LO x) ^ 2 - …) * rexp (-(x ⬝ᵥ x) / 2)) 0
  have L (a b : ℝ) : HasDerivAt (fun t => a + t * b) b 0 := (hasDerivAt_mul_const b).const_add a
  simp only [map_add, map_smul, Pi.add_apply, Pi.smul_apply, dotProduct_add, add_dotProduct, dotProduct_smul, smul_dotProduct, smul_eq_mul]
  --> ⊢ HasDerivAt (fun t => -((LO x b + t * LO (LO (bv a)) b) * chi (LO x + t • LO (LO (bv a))) ^ 2 * rexp (-(x ⬝ᵥ x + t * LO (bv a) ⬝ᵥ x + t * (x ⬝ᵥ LO (bv a) + t * LO (bv a) ⬝ᵥ LO (bv a))) / 2))) … 0
  refine (((L _ _).fun_mul ((chi_d _ _).fun_pow 2)).fun_mul (((L _ _).fun_add ((hasDerivAt_id' _).fun_mul (L _ _))).fun_neg.div_const 2).exp).fun_neg.congr_deriv ?_
  simp only [dotProduct_comm x (LO _), dotProduct_comm (Gr _) (LO _), ← L_sym (bv a), ← L_sym (LO (bv a)), bv_dot]; simp [LL_eq]; /-> ⊢ LO x b * chi (LO x) ^ 2 * (rexp (-(x ⬝ᵥ x) / 2) * LO x a) + -(((op kC 8) (bv a) b * chi (LO x) ^ 2 + LO x b * (2 * chi (LO x) * (op kC 8) (Gr (LO x)) a)) * rexp (-(x ⬝ᵥ x) / 2)) = … * rexp (-(x ⬝ᵥ x) / 2) -/ ring
lemma pair_cov {M d} (h : Bx M d) (k : M + 8 < n) (g : GG n) (c c') :
    LO (bv (g + pr d, c) - bv (g, c)) ⬝ᵥ LO (bv (g + pr d, c') - bv (g, c')) = VY d c c' := by
  have A (g : GG n) := op_bv kC 8 (s := 0) (d := 0) (by simp [Bx]) (by omega) g c c'
  --> A : ∀ (g : GG n), (op kC 8) (bv (g + pr 0, c')) (g, c) = ex kC 8 (↑c) 0 ↑c'
  have B (a b : GG n × Fin 2) : LO (bv a) ⬝ᵥ LO (bv b) = op kC 8 (bv b) a := by rw [← L_sym, LL_eq, bv_dot]
  simp [ex, Bx] at A
  --> A : ∀ (a b : ZMod n), (op kC 8) (bv ((a, b), c')) ((a, b), c) = kC (↑c) 8 8 ↑c'
  simp only [map_sub, sub_dotProduct, dotProduct_sub, dotProduct_comm (LO (bv (g + pr d, c))) (LO (bv (g, c')))]
  --> ⊢ LO (bv (g + pr d, c)) ⬝ᵥ LO (bv (g + pr d, c')) - LO (bv (g, c)) ⬝ᵥ LO (bv (g + pr d, c')) - (LO (bv (g, c')) ⬝ᵥ LO (bv (g + pr d, c)) - LO (bv (g, c)) ⬝ᵥ LO (bv (g, c'))) = VY d ↑c ↑c'
  simp only [B, A, op_bv kC 8 h k, VY]; /-> ⊢ kC (↑c) 8 8 ↑c' - ex kC 8 (↑c) d ↑c' - (ex kC 8 (↑c') d ↑c - kC (↑c) 8 8 ↑c') = 2 * kC (↑c) 8 8 ↑c' - ex kC 8 (↑c) d ↑c' - ex kC 8 (↑c') d ↑c -/ ring
lemma pair_gauss {M d β} (h : Bx M d) (k : M + 8 < n) (g : GG n) (b : 0 ≤ β) :
    HI gam (fun x => ga β (Rv d + (Uc (LO x) (g + pr d) - Uc (LO x) g))) (ed d β) := by
  refine ⟨bint 1 (fun _ => ga_le b _) (Continuous.measurable (by unfold Uc; fun_prop)), Eq.trans ?_ (gam_2d _ _ (Rv d) (pair_cov h k g 0 0) (pair_cov h k g 1 1) (pair_cov h k g 0 1) b rfl)⟩
  --> ⊢ ∫ (x : GG n × Fin 2 → ℝ), … x ∂gam = ∫ (x : GG n × Fin 2 → ℝ), ga β (Rv d + (↑(LO (bv (g + pr d, 0) - bv (g, 0)) ⬝ᵥ x) + ↑(LO (bv (g + pr d, 1) - bv (g, 1)) ⬝ᵥ x) * I)) ∂gam
  congr 1; funext x; simp only [← L_sym, sub_dotProduct, bv_dot, Uc]; congr 1; push_cast; /-> x : GG n × Fin 2 → ℝ  ⊢ Rv d + (↑(LO x (g + pr d, 0)) + ↑(LO x (g + pr d, 1)) * I - (↑(LO x (g, 0)) + ↑(LO x (g, 1)) * I)) = Rv d + (↑(LO x (g + pr d, 0)) - ↑(LO x (g, 0)) + (↑(LO x (g + pr d, 1)) - ↑(LO x (g, 1))) * I) -/ ring
lemma real2 : Real2 := fun _ h => ⟨_, _, _, _, fun _ => pair_gauss (n := 17) h (by omega) 0⟩
lemma pair_ub (hn : 80 < n) {M d β} (h : Bx M d) (k : M + 8 < n) (d0 : d ≠ 0) (b : 0 ≤ β) :
    UB gam (fun x : Ve n => (∑ g, ga β (Rv d + (Uc (LO x) (g + pr d) - Uc (LO x) g))) * chi (LO x) ^ 2) (n ^ 2 * (BB d β * ZN n)) := by
  have tr : VY d 0 0 + VY d 1 1 ≤ 7 := by
    by_cases h : Bx 8 d
    --> h : Bx 8 d
    · obtain ⟨i, j, a, b, rfl⟩ : ∃ i j, i < 17 ∧ j < 17 ∧ d = off 8 i j := ⟨(d.1 + 8).toNat, (d.2 + 8).toNat, by simp only [Bx, off, Prod.ext_iff] at *; /-> h✝ : -↑M ≤ d.1 ∧ d.1 ≤ ↑M ∧ -↑M ≤ d.2 ∧ d.2 ≤ ↑M;  h : -↑8 ≤ d.1 ∧ d.1 ≤ ↑8 ∧ -↑8 ≤ d.2 ∧ d.2 ≤ ↑8  ⊢ (d.1 + 8).toNat < 17 ∧ (d.2 + 8).toNat < 17 ∧ d.1 = ↑(d.1 + 8).toNat - ↑8 ∧ d.2 = ↑(d.2 + 8).toNat - ↑8 -/ omega⟩
      --> ⊢ VY (off 8 i j) 0 0 + VY (off 8 i j) 1 1 ≤ 7
      simp only [VY_off a b]; /-> ⊢ vY i j 0 0 + vY i j 1 1 ≤ 7 -/ exact ((f_vY i a j b).resolve_left (mt off0.2 d0)).1
    --> h : ¬Bx 8 d
    · obtain ⟨_, _, a, b, -⟩ := f_iso
      --> left✝¹ : 2 ≤ up 5;  left✝ : up 5 ≤ 3;  a : |2 * kC 0 8 8 0 - up 5| ≤ 1e-8
      --> b : |2 * kC 1 8 8 1 - up 5| ≤ 1e-8
      simp only [VY, ex, if_neg h]; /-> ⊢ 2 * kC 0 8 8 0 - 0 - 0 + (2 * kC 1 8 8 1 - 0 - 0) ≤ 7 -/ linarith [(abs_le.1 a).2, (abs_le.1 b).2]
  refine (UB.sum univ (v := fun _ => BB d β * ZN n) (f := fun (g : GG n) x => (ga β (Rv d + (Uc (LO x) (g + pr d) - Uc (LO x) g)) +
    2 * β * ga β (Rv d) * inner ℝ (Rv d) (Uc (LO x) (g + pr d) - Uc (LO x) g)) * chi (LO x) ^ 2) fun g => ?_).mono (fun x => ?_) (by simp [sq])
  swap
  --> x : Ve n
  --> ⊢ … ≤ ∑ b, (ga β (Rv d + (Uc (LO x) (b + pr d) - Uc (LO x) b)) + 2 * β * ga β (Rv d) * inner ℝ (Rv d) (Uc (LO x) (b + pr d) - Uc (LO x) b)) * chi (LO x) ^ 2
  · rw [← sum_mul, sum_add_distrib, ← mul_sum, ← inner_sum, sum_sub_distrib, ← Equiv.sum_comp (Equiv.addRight (pr d)) (Uc (LO x))]; /-> ⊢ … ≤ (∑ x_1, ga β (Rv d + (Uc (LO x) (x_1 + pr d) - Uc (LO x) x_1)) + 2 * β * ga β (Rv d) * inner ℝ (Rv d) (∑ x_1, Uc (LO x) (x_1 + pr d) - ∑ i, Uc (LO x) ((Equiv.addRight (pr d)) i))) * chi (LO x) ^ 2 -/ simp
  --> g : GG n
  --> ⊢ UB gam (fun x => (… + 2 * β * ga β (Rv d) * inner ℝ (Rv d) (Uc (LO x) (g + pr d) - Uc (LO x) g)) * chi (LO x) ^ 2) (BB d β * ZN n)
  have m (c) := gam_mom (LO (bv (g + pr d, c) - bv (g, c)))
  --> m : ∀ (c : Fin 2), HI gam (fun x => LO (bv (g + pr d, c) - bv (g, c)) ⬝ᵥ x) 0 ∧ HI gam (fun x => (LO (bv (g + pr d, c) - bv (g, c)) ⬝ᵥ x) ^ 2) (LO (bv (g + pr d, c) - bv (g, c)) ⬝ᵥ LO (bv (g + pr d, c) - bv (g, c)))
  simp only [pair_cov h k] at m; simp only [← L_sym, sub_dotProduct, bv_dot] at m
  --> m : ∀ (c : Fin 2), HI gam (fun x => LO x (g + pr d, c) - LO x (g, c)) 0 ∧ HI gam (fun x => (LO x (g + pr d, c) - LO x (g, c)) ^ 2) (VY d ↑c ↑c)
  have K : HI gam (fun _ : Ve n => 1) 1 := by simp [HI]
  --> K : HI gam (fun x => 1) 1
  have g0 := (ga_pos β (Rv d)).le
  --> g0 : 0 ≤ ga β (Rv d)
  obtain ⟨_, _, _, l1, _, l2⟩ := f_dl
  --> left✝³ : dl 13 ≤ 5e-3;  left✝² : dl 80 ≤ up 7;  left✝¹ : up 7 ≤ 25e-3;  l1 : 2 * dl 8 ≤ up 4
  --> left✝ : 0 ≤ up 4;  l2 : up 4 ≤ 5e-3
  have A := loc_ub hn (T := bx (g + pr d) 8 4 ×ˢ univ ∪ bx g 8 4 ×ˢ univ) (δ := up 4) (by unfold Uc; fun_prop) ((pair_gauss h k g b).sub
    (((((((m 0).1.mul (2 * (Rv d).re)).add ((m 1).1.mul (2 * (Rv d).im))).add ((m 0).2.add (m 1).2)).mul (-β)).add K).mul (ga β (Rv d))))
    (fun x => by
      --> x : Ve n
      --> ⊢ 0 ≤ … - ga β (Rv d) * (-β * (2 * (Rv d).re * (LO x (g + pr d, 0) - LO x (g, 0)) + 2 * (Rv d).im * (LO x (g + pr d, 1) - LO x (g, 1)) + ((LO x (g + pr d, 0) - LO x (g, 0)) ^ 2 + (LO x (g + pr d, 1) - LO x (g, 1)) ^ 2)) + 1)
      rw [sub_nonneg]; grw [Real.add_one_le_exp]; simp only [ga, ← Real.exp_add, nsq, Real.exp_le_exp]; simp; /-> ⊢ β * (((Rv d).re + (LO x (g + pr d, 0) - LO x (g, 0))) ^ 2 + ((Rv d).im + (LO x (g + pr d, 1) - LO x (g, 1))) ^ 2) ≤ β * … + β * ((Rv d).re ^ 2 + (Rv d).im ^ 2) -/ linarith)
    (fun x y H => by
      --> x y : GG n × Fin 2 → ℝ;  H : ∀ a ∈ bx (g + pr d) 8 4 ×ˢ univ ∪ bx g 8 4 ×ˢ univ, x a = y a  ⊢ (long)
      have a (c) : LO x (g + pr d, c) = LO y (g + pr d, c) := LO_dep _ _ x y fun a h => H a (mem_union_left _ h)
      have b (c) : LO x (g, c) = LO y (g, c) := LO_dep _ _ x y fun a h => H a (mem_union_right _ h)
      simp only [Uc, a, b])
    (by
      --> ⊢ ∑ e with ¬Disjoint (bx (g + pr d) 8 4 ×ˢ univ ∪ bx g 8 4 ×ˢ univ) (Sp e), 2 * qE ↑e.1 ≤ up 4
      refine le_trans ?_ ((add_le_add (deg_le (g + pr d) 8 4) (deg_le g 8 4)).trans (by linarith))
      --> ⊢ … ≤ ∑ e with ¬Disjoint (bx (g + pr d) 8 4 ×ˢ univ) (Sp e), 2 * qE ↑e.1 + ∑ e with ¬Disjoint (bx g 8 4 ×ˢ univ) (Sp e), 2 * qE ↑e.1
      simp only [sum_filter, ← sum_add_distrib, disjoint_union_left]; refine sum_le_sum fun e _ => ?_
      --> e : Ev n;  x✝ : e ∈ univ
      --> ⊢ (if ¬(… ∧ Disjoint (bx g 8 4 ×ˢ univ) (Sp e)) then 2 * qE ↑e.1 else 0) ≤ (if ¬Disjoint (bx (g + pr d) 8 4 ×ˢ univ) (Sp e) then 2 * qE ↑e.1 else 0) + if ¬Disjoint (bx g 8 4 ×ˢ univ) (Sp e) then 2 * qE ↑e.1 else 0
      have := qE_nn e.1; clear * - this; split_ifs <;> first | linarith | tauto) (by linarith)
  have B (c : Fin 2) : UB gam (fun x => -((LO x (g + pr d, c) - LO x (g, c)) ^ 2 * chi (LO x) ^ 2)) ((4 * (14.3 * up 0 * up 3) - VY d c c) * ZN n) := by
    rw [← pair_cov h k g, ← L_sym, LL_eq]; generalize (g + pr d, c) = a; generalize (g, c) = b
    --> a b : GG n × Fin 2
    --> ⊢ UB gam (fun x => -((LO x a - LO x b) ^ 2 * chi (LO x) ^ 2)) ((4 * (14.3 * up 0 * up 3) - (bv a - bv b) ⬝ᵥ (op kC 8) (bv a - bv b)) * ZN n)
    choose e e1 e2 using stein hn
    --> e : GG n × Fin 2 → GG n × Fin 2 → ℝ
    --> e1 : ∀ (a b : GG n × Fin 2), |e a b| ≤ up 0 * (7.15 * (up 3 * ZN n))
    --> e2 : ∀ (a b : GG n × Fin 2), HI gam (fun x => LO x a * LO x b * chi (LO x) ^ 2) ((op kC 8) (bv a) b * ZN n + 2 * e a b)
    refine (((e2 a b).add (e2 b a)).sub ((e2 a a).add (e2 b b))).ub.mono (fun _ => by linarith) ?_
    --> ⊢ (op kC 8) (bv a) b * ZN n + 2 * e a b + ((op kC 8) (bv b) a * ZN n + 2 * e b a) - ((op kC 8) (bv a) a * ZN n + 2 * e a a + ((op kC 8) (bv b) b * ZN n + 2 * e b b)) ≤ … * ZN n
    simp only [abs_le] at e1; simp only [map_sub, sub_dotProduct, bv_dot, Pi.sub_apply]
    --> e1 : ∀ (a b : GG n × Fin 2), -(up 0 * (7.15 * (up 3 * ZN n))) ≤ e a b ∧ e a b ≤ up 0 * (7.15 * (up 3 * ZN n))
    --> ⊢ … ≤ (4 * (14.3 * up 0 * up 3) - ((op kC 8) (bv a) a - (op kC 8) (bv b) a - ((op kC 8) (bv a) b - (op kC 8) (bv b) b))) * ZN n
    linarith [(e1 a b).2, (e1 b a).2, (e1 a a).1, (e1 b b).1]
  refine ((A.add ((ZN_HI hn).mul (ga β (Rv d))).ub).add (((B 0).add (B 1)).mul _ (mul_nonneg b g0))).mono (fun x => le_of_eq (by simp; ring)) ?_
  --> ⊢ (ed d β - ga β (Rv d) * (-β * (2 * (Rv d).re * 0 + 2 * (Rv d).im * 0 + (VY d ↑0 ↑0 + VY d ↑1 ↑1)) + 1)) * ((1 + 1.04 * up 4) * ZN n) + ga β (Rv d) * ZN n + β * ga β (Rv d) * ((4 * (14.3 * up 0 * up 3) - VY d ↑0 ↑0) * ZN n + (4 * (14.3 * up 0 * up 3) - VY d ↑1 ↑1) * ZN n) ≤ BB d β * ZN n
  have := ZN_pos hn
  --> this : 0 < ZN n
  simp only [BB, ep, de, Fin.val_zero, Fin.val_one]
  --> ⊢ (ed d β - ga β (Rv d) * (-β * (… + (VY d 0 0 + VY d 1 1)) + 1)) * ((1 + 1.04 * up 4) * ZN n) + ga β (Rv d) * ZN n + β * ga β (Rv d) * ((4 * (14.3 * up 0 * up 3) - VY d 0 0) * ZN n + (4 * (14.3 * up 0 * up 3) - VY d 1 1) * ZN n) ≤ ((1 + 1.04 * up 4) * ed d β + ((7 * (1.04 * up 4) + 8 * (14.3 * up 0 * up 3)) * β - 1.04 * up 4) * ga β (Rv d)) * ZN n
  linear_combination 1.04 * up 4 * ZN n * β * ga β (Rv d) * tr
lemma pair_sum (hn : 80 < n) {M β} (k : M + 8 < n) (M0 : 10 ≤ M) (b : 0 < β) (A : Finset (ℤ × ℤ)) (h : 0 ∉ A) :
    UB gam (fun x : Ve n => ∑ d ∈ A, (∑ g, ga β (Rv d + (Uc (LO x) (g + pr d) - Uc (LO x) g))) * chi (LO x) ^ 2)
      (n ^ 2 * ((Tot β + 2 / (β * M) * Th (β / 8)) * ZN n)) := by
  obtain ⟨F, s, F0, H⟩ := BB_sum b
  --> F : ℤ × ℤ → ℝ;  s : HasSum F (Tot β);  F0 : F 0 = 0;  H : ∀ (d : ℤ × ℤ), d ≠ 0 → BB d β ≤ F d
  have Z := ZN_pos hn
  --> Z : 0 < ZN n
  have K (d) (d0 : d ≠ 0) : UB gam (fun x : Ve n => (∑ g, ga β (Rv d + (Uc (LO x) (g + pr d) - Uc (LO x) g))) * chi (LO x) ^ 2) (n ^ 2 * ((F d + 2 / (β * M) * ga (β / 8) (Rv d)) * ZN n)) := by
    have p := ga_pos (β / 8) (Rv d)
    --> p : 0 < ga (β / 8) (Rv d)
    by_cases h : Bx M d
    --> h : Bx M d
    · exact (pair_ub hn h k d0 b.le).mono (fun _ => le_rfl) (by gcongr; /-> ⊢ BB d β ≤ F d + 2 / (β * ↑M) * ga (β / 8) (Rv d) -/ exact le_add_of_le_of_nonneg (H d d0) (by positivity))
    --> h : ¬Bx M d
    have r : 6 * M ≤ ‖Rv d‖ := by
      have : (M:ℤ) ≤ |d.1| ∨ (M:ℤ) ≤ |d.2| := by simp only [Bx, le_abs] at *; /-> h : ¬(-↑M ≤ d.1 ∧ d.1 ≤ ↑M ∧ -↑M ≤ d.2 ∧ d.2 ≤ ↑M)  ⊢ (↑M ≤ d.1 ∨ ↑M ≤ -d.1) ∨ ↑M ≤ d.2 ∨ ↑M ≤ -d.2 -/ omega
      rify at this; rcases this with h | h <;> grw [h]
      --> h : ↑M ≤ |↑d.1|  ⊢ 6 * |↑d.1| ≤ ‖Rv d‖
      exacts [lat_ge ![d.1, d.2] 0, lat_ge ![d.1, d.2] 1]
    rify at M0
    --> M0 : 10 ≤ ↑M
    refine ((ZN_HI hn).mul (n ^ 2 * ga (β / 4) (Rv d))).ub.mono (fun x => ?_) ?_
    --> x : GG n × Fin 2 → ℝ  ⊢ … ≤ ↑n ^ 2 * ga (β / 4) (Rv d) * chi (LO x) ^ 2
    · by_cases G : Good (LO x)
      swap; /-> G : ¬Good (LO x) -/ simp [chi_zero G]
      --> G : Good (LO x)
      gcongr; refine (sum_le_card_nsmul _ _ (ga (β / 4) (Rv d)) fun g _ => ?_).trans (by simp [sq])
      --> g : GG n;  x✝ : g ∈ univ  ⊢ ga β (Rv d + (Uc (LO x) (g + pr d) - Uc (LO x) g)) ≤ ga (β / 4) (Rv d)
      have := norm_sub_le_of_le (G.bd (g + pr d)) (G.bd g)
      --> this : ‖Uc (LO x) (g + pr d) - Uc (LO x) g‖ ≤ 7.15 + 7.15
      generalize Uc _ _ - _ = Y at this ⊢
      --> Y : ℂ;  this : ‖Y‖ ≤ 7.15 + 7.15  ⊢ ga β (Rv d + Y) ≤ ga (β / 4) (Rv d)
      have : ‖Rv d‖ ≤ 2 * ‖Rv d + Y‖ := by linarith [norm_le_add_norm_add (Rv d) Y]
      apply Real.exp_le_exp.2; /-> ⊢ -β * ‖Rv d + Y‖ ^ 2 ≤ -(β / 4) * ‖Rv d‖ ^ 2 -/ linear_combination β / 4 * pow_le_pow_left₀ (norm_nonneg _) this 2
    --> ⊢ ↑n ^ 2 * ga (β / 4) (Rv d) * ZN n ≤ ↑n ^ 2 * ((F d + 2 / (β * ↑M) * ga (β / 8) (Rv d)) * ZN n)
    rw [mul_assoc]; gcongr; grw [← H d d0]
    --> ⊢ ga (β / 4) (Rv d) ≤ BB d β + 2 / (β * ↑M) * ga (β / 8) (Rv d)
    have a : ga (β / 4) (Rv d) ≤ ga (β / 8) (Rv d) / (β * M) := by
      grw [(by linarith [Real.add_one_le_exp (β * M)] : β * M ≤ Real.exp (β * M))]
      --> ⊢ ga (β / 4) (Rv d) ≤ ga (β / 8) (Rv d) / rexp (β * ↑M)
      simp only [ga, ← Real.exp_sub, Real.exp_le_exp]
      --> ⊢ -(β / 4) * ‖Rv d‖ ^ 2 ≤ -(β / 8) * ‖Rv d‖ ^ 2 - β * ↑M
      linear_combination β * (by nlinarith only [r, M0] : M ≤ ‖Rv d‖ ^ 2 / 8)
    obtain ⟨d0, d1⟩ := de_rg; have e0 := f_iso.2.2.2.2.2.1; have q := ga_pos β (Rv d)
    --> d0 : 0 ≤ de;  d1 : de ≤ 1e-2;  e0 : 0 ≤ ep;  q : 0 < ga β (Rv d)
    have : 0 ≤ (1 + de) * ed d β + (ep * β + 0.99) * ga β (Rv d) := by unfold ed EG; /-> ⊢ 0 ≤ (1 + de) * (rexp (-β * ((Rv d).re ^ 2 + (Rv d).im ^ 2 + 2 * β * (VY d 1 1 * (Rv d).re ^ 2 + VY d 0 0 * (Rv d).im ^ 2 - 2 * VY d 0 1 * (Rv d).re * (Rv d).im)) / (1 + 2 * β * (VY d 0 0 + VY d 1 1) + 4 * β ^ 2 * (VY d 0 0 * VY d 1 1 - VY d 0 1 ^ 2))) / √(1 + 2 * β * (VY d 0 0 + VY d 1 1) + 4 * β ^ 2 * (VY d 0 0 * VY d 1 1 - VY d 0 1 ^ 2))) + (ep * β + 0.99) * ga β (Rv d) -/ positivity
    rw [BB]; /-> ⊢ ga (β / 4) (Rv d) ≤ (1 + de) * ed d β + (ep * β - de) * ga β (Rv d) + 2 / (β * ↑M) * ga (β / 8) (Rv d) -/ linear_combination 2 * a + this + ga β (Rv d) * d1 + ga_mono (by linarith : β / 4 ≤ β) (Rv d)
  rw [funext fun _ => (sum_coe_sort A _).symm]
  --> ⊢ UB gam (fun x => ∑ i, (∑ g, ga β (Rv ↑i + (Uc (LO x) (g + pr ↑i) - Uc (LO x) g))) * chi (LO x) ^ 2) …
  refine (UB.sum univ fun d : A => K d fun e => h (e ▸ d.2)).mono (fun _ => le_rfl) ((sum_coe_sort A _).trans_le
    (sum_le_hasSum A (fun d _ => ?_) (((s.add ((Th_sum (β := β / 8) (by positivity)).mul_left (2 / (β * M)))).mul_right (ZN n)).mul_left ((n:ℝ) ^ 2))))
  --> d : ℤ × ℤ;  x✝ : d ∉ A  ⊢ 0 ≤ ↑n ^ 2 * ((F d + 2 / (β * ↑M) * ga (β / 8) (Rv d)) * ZN n)
  by_cases d0 : d = 0
  --> d0 : d = 0
  · rw [d0, F0, ga]; /-> ⊢ 0 ≤ ↑n ^ 2 * ((0 + 2 / (β * ↑M) * rexp (-(β / 8) * ‖Rv 0‖ ^ 2)) * ZN n) -/ positivity
  --> d0 : ¬d = 0
  · exact (abs_nonneg _).trans ((K d d0).abs (g := 0) fun _ => by simp only [Pi.zero_apply, abs_zero, ga]; /-> x✝ : GG n × Fin 2 → ℝ  ⊢ 0 ≤ (∑ g, rexp (-β * ‖Rv d + (Uc (LO x✝) (g + pr d) - Uc (LO x✝) g)‖ ^ 2)) * chi (LO x✝) ^ 2 -/ positivity)
def ww (u : Ve n) (a : GG n × Fin 2) : ℝ := (if a.2 = 0 then -op kP 36 u (a.1, 1) else op kP 36 u (a.1, 0)) - u a / 2 + Li (Li u) a / 2
lemma kin_ub (hn : 80 < n) (a : GG n × Fin 2) : UB gam (fun x => (chi (LO x) * ww (LO x) a - Gr (LO x) a) ^ 2) (ek * ZN n) := by
  obtain ⟨w0, w1, w2⟩ := f_W _ a.2.2
  --> w0 : 0 < vW ↑a.2;  w1 : vW ↑a.2 < 1 / 4;  w2 : 1 / √(1 - 4 * vW ↑a.2) - 1 ≤ 2 * up 1
  obtain ⟨_, l1, l2, -⟩ := f_dl
  --> left✝ : dl 13 ≤ 5e-3;  l1 : dl 80 ≤ up 7;  l2 : up 7 ≤ 25e-3
  have K : HI gam (fun _ : Ve n => 1) 1 := by simp [HI]
  --> K : HI gam (fun x => 1) 1
  obtain ⟨v, v1, v2⟩ := rowW hn a
  --> v : Ve n;  v1 : v ⬝ᵥ v = vW ↑a.2;  v2 : ∀ (x : GG n × Fin 2 → ℝ), v ⬝ᵥ x = (op kW 40) x a
  have A := ((gam_sq v1 w0 w1).sub K).mul (1 / 2)
  --> A : HI gam (fun x => 1 / 2 * (rexp (2 * (v ⬝ᵥ x) ^ 2) - 1)) (1 / 2 * (1 / √(1 - 4 * vW ↑a.2) - 1))
  simp only [v2] at A
  --> A : HI gam (fun x => 1 / 2 * (rexp (2 * (op kW 40) x a ^ 2) - 1)) (1 / 2 * (1 / √(1 - 4 * vW ↑a.2) - 1))
  replace l1 := (deg_le a.1 80 40).trans l1
  --> l1 : ∑ e with ¬Disjoint (bx a.1 80 40 ×ˢ univ) (Sp e), 2 * qE ↑e.1 ≤ up 7
  have B := loc_ub hn (by fun_prop) A (fun x => by simp [sq_nonneg]) (fun x y h => by have := op_dep kW 40 a x y h; simp only at this; simp only [this]) l1 l2
  --> B : UB gam (fun x => 1 / 2 * (rexp (2 * (op kW 40) x a ^ 2) - 1) * chi (LO x) ^ 2) (1 / 2 * (1 / √(1 - 4 * vW ↑a.2) - 1) * ((1 + 1.04 * up 7) * ZN n))
  have u2 := f_Lam.1
  --> u2 : 0 ≤ up 2
  refine (((B.add ((Ta_ub hn a).mul (1 + 1.25 * up 2) (by positivity))).mul 1.0001 (by norm_num)).add ((ZN_HI hn).mul 1e-7).ub).mono (fun x => ?_) ?_
  swap
  --> ⊢ 1.0001 * (1 / 2 * (1 / √(1 - 4 * vW ↑a.2) - 1) * ((1 + 1.04 * up 7) * ZN n) + (1 + 1.25 * up 2) * (up 3 * ZN n)) + 1e-7 * ZN n ≤ ek * ZN n
  · have := (sum_nonneg fun e _ => by linarith [qE_nn e.1]).trans l1; have := ZN_pos hn
    --> this✝ : 0 ≤ up 7;  this : 0 < ZN n
    rw [ek]; /-> ⊢ … ≤ (1.0001 * ((1 + 1.04 * up 7) * up 1 + up 3 + 1.25 * up 2 * up 3) + 1e-7) * ZN n -/ linear_combination 1.0001 / 2 * (1 + 1.04 * up 7) * ZN n * w2
  --> x : GG n × Fin 2 → ℝ
  --> ⊢ … ≤ 1.0001 * (1 / 2 * (rexp (2 * (op kW 40) x a ^ 2) - 1) * chi (LO x) ^ 2 + (1 + 1.25 * up 2) * Ta (LO x) a) + 1e-7 * chi (LO x) ^ 2
  obtain ⟨g1, g2⟩ := Gr_le hn (LO x) a
  --> g1 : chi (LO x) * |Gr (LO x) a| ≤ Ta (LO x) a;  g2 : Gr (LO x) a ^ 2 ≤ up 2 * Ta (LO x) a
  have c0 := chi_nn (LO x)
  --> c0 : 0 ≤ chi (LO x)
  have e : (ww (LO x) a - op kW 40 x a) ^ 2 * chi (LO x) ^ 2 ≤ 1e-6 ^ 2 * chi (LO x) ^ 2 := by
    by_cases G : Good (LO x)
    swap; simp [chi_zero G]
    --> G : Good (LO x)
    have p := abs_le.1 ((norm_le_pi_norm _ a).trans (QL (Li x))); have q := L_co (Li x)
    --> p : -(1e-9 * ‖Li x‖) ≤ ((op kQ 40) (LO (Li x)) - Li x) a ∧ ((op kQ 40) (LO (Li x)) - Li x) a ≤ 1e-9 * ‖Li x‖
    --> q : ‖Li x‖ ≤ 6 * ‖LO (Li x)‖
    have r := L_co x; have s := (pi_norm_le_iff_of_nonempty (LO x)).2 G.bd'
    --> r : ‖x‖ ≤ 6 * ‖LO x‖;  s : ‖LO x‖ ≤ 7.15
    simp only [L_Li, Pi.sub_apply] at p q
    --> p : -(1e-9 * ‖Li x‖) ≤ (op kQ 40) x a - Li x a ∧ (op kQ 40) x a - Li x a ≤ 1e-9 * ‖Li x‖
    --> q : ‖Li x‖ ≤ 6 * ‖x‖
    refine mul_le_mul_of_nonneg_right (sq_le_sq' ?_ ?_) (sq_nonneg _) <;> rw [ww, W_eq, Li_L] <;> linarith [p.1, p.2]
  grw [← Real.quadratic_le_exp_of_nonneg (by positivity)]
  --> ⊢ … ≤ 1.0001 * (1 / 2 * (1 + 2 * (op kW 40) x a ^ 2 + (2 * (op kW 40) x a ^ 2) ^ 2 / 2 - 1) * chi (LO x) ^ 2 + (1 + 1.25 * up 2) * Ta (LO x) a) + 1e-7 * chi (LO x) ^ 2
  generalize op kW 40 x a = w at *; generalize ww (LO x) a = v at *; generalize chi (LO x) = c at *; generalize Gr (LO x) a = G at *
  --> v1 : v✝ ⬝ᵥ v✝ = vW ↑a.2;  v2 : ∀ (x : GG n × Fin 2 → ℝ), v✝ ⬝ᵥ x = (op kW 40) x a;  w v c : ℝ
  --> c0 : 0 ≤ c;  e : (v - w) ^ 2 * c ^ 2 ≤ 1e-6 ^ 2 * c ^ 2;  G : ℝ;  g2 : G ^ 2 ≤ up 2 * Ta (LO x) a
  --> g1 : c * |G| ≤ Ta (LO x) a
  --> ⊢ (c * v - G) ^ 2 ≤ 1.0001 * (1 / 2 * (1 + 2 * w ^ 2 + (2 * w ^ 2) ^ 2 / 2 - 1) * c ^ 2 + (1 + 1.25 * up 2) * Ta (LO x) a) + 1e-7 * c ^ 2
  have : (c * w - G) ^ 2 ≤ c ^ 2 * (w ^ 2 + w ^ 4) + c * |G| + 1.25 * G ^ 2 := by
    rcases abs_cases G with ⟨e, h⟩ | ⟨e, h⟩ <;> rw [e]
    --> e : |G| = G;  h : 0 ≤ G  ⊢ (c * w - G) ^ 2 ≤ c ^ 2 * (w ^ 2 + w ^ 4) + c * G + 1.25 * G ^ 2
    · linarith [mul_nonneg (mul_nonneg c0 h) (sq_nonneg (w + 1)), sq_nonneg (c * w ^ 2 - G / 2)]
    --> e : |G| = -G;  h : G < 0  ⊢ (c * w - G) ^ 2 ≤ c ^ 2 * (w ^ 2 + w ^ 4) + c * -G + 1.25 * G ^ 2
    · linarith [mul_nonneg (mul_nonneg c0 (neg_pos.2 h).le) (sq_nonneg (w - 1)), sq_nonneg (c * w ^ 2 + G / 2)]
  linarith [sq_nonneg ((c * w - G) / 100 - 100 * (v - w) * c), sq_nonneg c]
end W
end

/-! ## The antisymmetric trial state and the upper bound -/
noncomputable section
namespace W
open MeasureTheory Finset ComplexConjugate Filter Topology
open Complex (I)
open scoped Real
set_option maxHeartbeats 1000000
open Numerics
section
variable {ι : Type} [Fintype ι] [DecidableEq ι] {ψ : (ι → ℂ) → ℂ}
def pm (σ : Equiv.Perm ι) : (ι → ℂ) ≃L[ℝ] (ι → ℂ) := (LinearEquiv.funCongrLeft ℝ ℂ σ).toContinuousLinearEquiv
lemma antisym (h : Nice ψ) (u : ∀ x σ, x ∈ tsupport ψ → pm σ x ∈ tsupport ψ → σ = 1) (n) :
    ∃ (Ψ : (ι → ℂ) → ℂ) (c : ℝ), 0 < c ∧ Nice Ψ ∧ (∀ i j, i ≠ j → ∀ x, Ψ (x ∘ Equiv.swap i j) = -Ψ x) ∧ Nm Ψ = c * Nm ψ ∧ En n Ψ = c * En n ψ := by
  obtain ⟨s, s1, s2⟩ : ∃ s : Equiv.Perm ι → ℂ, (∀ σ, ‖s σ‖ = 1) ∧ ∀ i j σ, i ≠ j → s (Equiv.swap i j * σ) = -s σ :=
    ⟨fun σ => (σ.sign : ℤ), fun σ => by rcases Int.units_eq_one_or σ.sign with h | h <;> simp [h], fun i j σ h => by simp [h]⟩
  let Ψ (x) := ∑ σ, s σ * ψ (pm σ x)
  have D (i v x) : Dv Ψ i v x = ∑ σ, s σ * Dv ψ (σ.symm i) v (pm σ x) := by
    have : HasFDerivAt Ψ _ x := HasFDerivAt.fun_sum fun σ _ => ((h.df _).hasFDerivAt.comp x (pm σ).hasFDerivAt).const_mul (s σ)
    --> this : HasFDerivAt Ψ (∑ i, s i • fderiv ℝ ψ ((pm i) x) ∘SL ↑(pm i)) x
    have e (σ : Equiv.Perm ι) : pm σ (Pi.single i v) = Pi.single (σ.symm i) v := Pi.single_comp_equiv σ i v
    rw [Dv, this.fderiv, ContinuousLinearMap.sum_apply, mul_sum, ← sum_add_distrib]
    --> ⊢ ∑ x_1, ((s x_1 • fderiv ℝ ψ ((pm x_1) x) ∘SL ↑(pm x_1)) (Pi.single i v) + I * ↑(((starRingEnd ℂ) (x i) * v).im / 2) * (s x_1 * ψ ((pm x_1) x))) = …
    refine sum_congr rfl fun σ _ => ?_
    --> σ : Equiv.Perm ι;  x✝ : σ ∈ univ
    --> ⊢ (s σ • fderiv ℝ ψ ((pm σ) x) ∘SL ↑(pm σ)) (Pi.single i v) + … * (s σ * ψ ((pm σ) x)) = …
    simp [Dv, e, show pm σ x (σ.symm i) = x i from congrArg x (σ.apply_symm_apply i)]; /-> ⊢ s σ * (fderiv ℝ ψ ((pm σ) x)) (Pi.single ((Equiv.symm σ) i) v) + I * ((↑(x i).re * ↑v.im + -(↑(x i).im * ↑v.re)) / 2) * (s σ * ψ ((pm σ) x)) = s σ * ((fderiv ℝ ψ ((pm σ) x)) (Pi.single ((Equiv.symm σ) i) v) + I * ((↑(x i).re * ↑v.im + -(↑(x i).im * ↑v.re)) / 2) * ψ ((pm σ) x)) -/ ring
  have A (x) (f : Equiv.Perm ι → ℂ) (z : ∀ σ, pm σ x ∉ tsupport ψ → f σ = 0) : ‖∑ σ, s σ * f σ‖ ^ 2 = ∑ σ, ‖f σ‖ ^ 2 := by
    by_cases H : ∃ σ, pm σ x ∈ tsupport ψ
    swap; /-> H : ¬∃ σ, (pm σ) x ∈ tsupport ψ -/ simp [fun σ => z σ (not_exists.1 H σ)]
    --> H : ∃ σ, (pm σ) x ∈ tsupport ψ
    obtain ⟨σ, H⟩ := H
    --> σ : Equiv.Perm ι;  H : (pm σ) x ∈ tsupport ψ
    have this (τ) (ne : τ ≠ σ) : f τ = 0 := z _ fun G => ne (inv_mul_eq_one.1 (u _ (σ⁻¹ * τ) H (by
      --> τ : Equiv.Perm ι;  ne : τ ≠ σ;  G : (pm τ) x ∈ tsupport ψ  ⊢ (pm (σ⁻¹ * τ)) ((pm σ) x) ∈ tsupport ψ
      rwa [show pm (σ⁻¹ * τ) (pm σ x) = pm τ x from funext fun i => congrArg x (σ.apply_symm_apply _)]))).symm
    rw [Fintype.sum_eq_single σ fun τ h => by simp [this τ h], Fintype.sum_eq_single σ fun τ h => by simp [this τ h]]; /-> ⊢ ‖s σ * f σ‖ ^ 2 = ‖f σ‖ ^ 2 -/ simp [s1]
  have B {f : (ι → ℂ) → ℝ} (i : Integrable f) : ∫ x, ∑ σ, f (pm σ x) = Fintype.card (Equiv.Perm ι) * ∫ x, f x := by
    have m (σ : Equiv.Perm ι) : MeasurePreserving (pm σ) := (volume_measurePreserving_piCongrLeft (fun _ => ℂ) σ).symm
    exact (HI.sum univ fun σ _ => ⟨(m σ).integrable_comp_of_integrable i, (m σ).integral_comp (pm σ).toHomeomorph.measurableEmbedding f⟩).2.trans (by simp)
  have P (x) : ‖Ψ x‖ ^ 2 = _ := A x _ fun σ h => (off_supp h).1
  --> P : ∀ (x : ι → ℂ), ‖Ψ x‖ ^ 2 = ∑ σ, ‖ψ ((pm σ) x)‖ ^ 2
  have K (x) : kin Ψ x = ∑ σ, kin ψ (pm σ x) := by
    simp only [kin, D, fun i v => A x _ fun σ h => (off_supp h).2 (σ.symm i) v, ← sum_div, ← sum_add_distrib]
    --> ⊢ (∑ x_1, ∑ x_2, (‖Dv ψ ((Equiv.symm x_2) x_1) 1 ((pm x_2) x)‖ ^ 2 + ‖Dv ψ ((Equiv.symm x_2) x_1) I ((pm x_2) x)‖ ^ 2)) / 2 = (∑ i, ∑ i_1, (‖Dv ψ i_1 1 ((pm i) x)‖ ^ 2 + ‖Dv ψ i_1 I ((pm i) x)‖ ^ 2)) / 2
    rw [sum_comm]; congr 1; /-> ⊢ ∑ y, ∑ x_1, (‖Dv ψ ((Equiv.symm y) x_1) 1 ((pm y) x)‖ ^ 2 + ‖Dv ψ ((Equiv.symm y) x_1) I ((pm y) x)‖ ^ 2) = ∑ i, … -/ exact sum_congr rfl fun σ _ => Fintype.sum_equiv σ.symm _ _ fun _ => rfl
  refine ⟨Ψ, Fintype.card (Equiv.Perm ι), by positivity, ⟨ContDiff.sum fun σ _ => contDiff_const.mul (h.sm.comp (pm σ).contDiff), ?_⟩, fun i j ne x => ?_, ?_, ?_⟩
  --> ⊢ HasCompactSupport Ψ
  · refine .intro (isCompact_iUnion fun σ => (pm σ).toHomeomorph.isCompact_preimage.2 h.cs) fun x H => sum_eq_zero fun σ _ => ?_
    --> x : ι → ℂ;  H : x ∉ ⋃ i, ⇑(pm i).toHomeomorph ⁻¹' tsupport ψ;  σ : Equiv.Perm ι;  x✝ : σ ∈ univ
    --> ⊢ s σ * ψ ((pm σ) x) = 0
    exact mul_eq_zero_of_right _ (off_supp fun G => H (Set.mem_iUnion.2 ⟨σ, G⟩)).1
  --> i j : ι;  ne : i ≠ j;  x : ι → ℂ  ⊢ Ψ (x ∘ ⇑(Equiv.swap i j)) = -Ψ x
  · rw [← sum_neg_distrib]; refine Fintype.sum_equiv (Equiv.mulLeft (Equiv.swap i j)) _ _ fun σ => ?_
    --> σ : Equiv.Perm ι
    --> ⊢ s σ * ψ ((pm σ) (x ∘ ⇑(Equiv.swap i j))) = -(s ((Equiv.mulLeft (Equiv.swap i j)) σ) * ψ ((pm ((Equiv.mulLeft (Equiv.swap i j)) σ)) x))
    simp only [Equiv.coe_mulLeft, s2 i j σ ne, neg_mul, neg_neg]; /-> ⊢ s σ * ψ ((pm σ) (x ∘ ⇑(Equiv.swap i j))) = s σ * ψ ((pm (Equiv.swap i j * σ)) x) -/ rfl
  --> ⊢ Nm Ψ = ↑(Fintype.card (Equiv.Perm ι)) * Nm ψ
  · simp only [Nm, P]; /-> ⊢ ∫ (x : ι → ℂ), ∑ σ, ‖ψ ((pm σ) x)‖ ^ 2 = ↑(Fintype.card (Equiv.Perm ι)) * ∫ (x : ι → ℂ), ‖ψ x‖ ^ 2 -/ exact B h.iP
  --> ⊢ En n Ψ = ↑(Fintype.card (Equiv.Perm ι)) * En n ψ
  have J (x σ) : Jel cou n x * ‖ψ (pm σ x)‖ ^ 2 = (fun x => Jel cou n x * ‖ψ x‖ ^ 2) (pm σ x) := by
    simp only [Jel]; symm; congr 3
    --> ⊢ (∑ i, ∑ j, cou ((pm σ) x i - (pm σ) x j)) / 2 = (∑ i, ∑ j, cou (x i - x j)) / 2
    · congr 1; /-> ⊢ ∑ i, ∑ j, cou ((pm σ) x i - (pm σ) x j) = ∑ i, ∑ j, cou (x i - x j) -/ exact Fintype.sum_equiv σ _ _ fun _ => Fintype.sum_equiv σ _ _ fun _ => rfl
    --> ⊢ ∑ i, pot cou n ((pm σ) x i) = ∑ i, pot cou n (x i)
    · exact Fintype.sum_equiv σ _ _ fun _ => rfl
  simp only [En, P, K, mul_sum]; rw [B h.ikin, funext fun x => sum_congr rfl fun σ _ => J x σ, B (h.iJel n)]; /-> ⊢ (↑(Fintype.card (Equiv.Perm ι)) * ∫ (x : ι → ℂ), kin ψ x) + 1 / sB * (↑(Fintype.card (Equiv.Perm ι)) * ∫ (x : ι → ℂ), Jel cou n x * ‖ψ x‖ ^ 2) = ↑(Fintype.card (Equiv.Perm ι)) * ((∫ (x : ι → ℂ), kin ψ x) + 1 / sB * ∫ (x : ι → ℂ), Jel cou n x * ‖ψ x‖ ^ 2) -/ ring
end
variable [FF] {n : ℕ} [NeZero n]
abbrev Si (n : ℕ) := Fin 2 → Fin n
def gq : Si n ≃ GG n where
  toFun i := ((i 0 : ℕ), (i 1 : ℕ))
  invFun g := ![⟨g.1.val, g.1.val_lt⟩, ⟨g.2.val, g.2.val_lt⟩]
  left_inv i := by simp [funext_iff, Nat.mod_eq_of_lt]
  right_inv g := by simp
lemma gq_dd (i j : Si n) : gq i + pr (dd i j) = gq j := by simp [gq, pr, dd]
def CE : Ve n ≃L[ℝ] (Si n → ℂ) := LinearEquiv.toContinuousLinearEquiv
  { toFun := fun u i => Uc u (gq i)
    invFun := fun x a => if a.2 = 0 then (x (gq.symm a.1)).re else (x (gq.symm a.1)).im
    map_add' := fun _ _ => by simp [funext_iff, Complex.ext_iff]
    map_smul' := fun _ _ => by simp [funext_iff, Complex.ext_iff]
    left_inv := fun _ => by simp [funext_iff]
    right_inv := fun _ => by simp [funext_iff, Complex.ext_iff] }
def R0 (i : Si n) : ℂ := lat (st i)
def uu (x : Si n → ℂ) : Ve n := CE.symm (x - R0)
lemma Uc_uu (x : Si n → ℂ) (i) : Uc (uu x) (gq i) = x i - R0 i := congrFun (CE.apply_symm_apply (x - R0)) i
def dZ (d : ℕ) : ℤ × ℤ := (dx d - 1, dy d - 1)
lemma dZ_neg : ∀ a < 6, ∀ b < 6, (a + 3) % 6 = b ↔ dZ b = -dZ a := by decide
lemma step_nn {x : Si n → ℂ} {σ} (h : Good (uu x)) (g : Good (uu (pm σ x))) (i) (ne : σ i ≠ i) : ∃ d < 6, dd i (σ i) = dZ d := by
  obtain ⟨a, b, e, p⟩ := h.hex (gq (σ i)); obtain ⟨c, d, f, q⟩ := g.hex (gq i)
  --> a b : ℝ;  e : Uc (uu x) (gq (σ i)) = lat ![a, b];  p : |a| < 1 ∧ |b| < 1 ∧ |a + b| < 1;  c d : ℝ
  --> f : Uc (uu ((pm σ) x)) (gq i) = lat ![c, d];  q : |c| < 1 ∧ |d| < 1 ∧ |c + d| < 1
  have z : dd i (σ i) ≠ 0 := fun h => ne (dd_inj i (h.trans (by simp [dd, Prod.ext_iff])))
  have E : lat (![((dd i (σ i)).1 : ℝ), (dd i (σ i)).2] + ![a, b] - ![c, d]) = 0 := by
    rw [lat_sub, lat_add, ← e, ← f, ← Rv, Rv_dd, Uc_uu, Uc_uu, show pm σ x i = x (σ i) from rfl, R0, R0]; /-> ⊢ lat (st (σ i)) - lat (st i) + (x (σ i) - lat (st (σ i))) - (x (σ i) - lat (st i)) = 0 -/ ring
  generalize dd i (σ i) = k at *; obtain ⟨k, l⟩ := k
  --> k l : ℤ;  z : (k, l) ≠ 0;  E : lat (![↑(k, l).1, ↑(k, l).2] + ![a, b] - ![c, d]) = 0
  --> ⊢ ∃ d < 6, (k, l) = dZ d
  have A (c) := abs_le.1 ((le_div_iff₀' (by norm_num)).2 ((lat_ge _ c).trans_eq (congrArg norm E)))
  --> A : ∀ (c_1 : Fin 2), -(‖0‖ / 6) ≤ (![↑(k, l).1, ↑(k, l).2] + ![a, b] - ![c, d]) c_1 ∧ (![↑(k, l).1, ↑(k, l).2] + ![a, b] - ![c, d]) c_1 ≤ ‖0‖ / 6
  simp [abs_lt] at A p q z
  --> A : (c ≤ ↑k + a ∧ ↑k + a ≤ c) ∧ d ≤ ↑l + b ∧ ↑l + b ≤ d
  --> p : (-1 < a ∧ a < 1) ∧ (-1 < b ∧ b < 1) ∧ -1 < a + b ∧ a + b < 1
  --> q : (-1 < c ∧ c < 1) ∧ (-1 < d ∧ d < 1) ∧ -1 < c + d ∧ c + d < 1;  z : k = 0 → ¬l = 0
  have : -2 < k ∧ k < 2 ∧ -2 < l ∧ l < 2 ∧ -2 < k + l ∧ k + l < 2 := by clear * - A p q; rify; /-> ⊢ -2 < ↑k ∧ ↑k < 2 ∧ -2 < ↑l ∧ ↑l < 2 ∧ -2 < ↑k + ↑l ∧ ↑k + ↑l < 2 -/ grind
  simp [Nat.exists_lt_succ_right, -Order.lt_two_iff, dZ, dx, dy]; /-> ⊢ ((((k = 1 ∧ l = 0 ∨ k = 0 ∧ l = 1) ∨ k = -1 ∧ l = 1) ∨ k = -1 ∧ l = 0) ∨ k = 0 ∧ l = -1) ∨ k = 1 ∧ l = -1 -/ omega
lemma path_lt {u : Ve n} (h : Good u) (σ : Equiv.Perm (Si n)) (H : ∀ i, σ i ≠ i → ∃ d < 6, dd i (σ i) = dZ d) (i) (ne : σ i ≠ i) :
    ∑ t ∈ range 6, dt (Uc u (gq (σ^[t] i))) (Rv (dd (σ^[t] i) (σ (σ^[t] i)))) / 50.80635 ≤ 2.99999 := by
  choose! d d6 D using H
  --> d : Si n → ℕ;  d6 : ∀ (i : Si n), σ i ≠ i → d i < 6
  --> D : ∀ (i : Si n), σ i ≠ i → dd i (σ i) = dZ (d i)
  have M {i} (ne : σ i ≠ i) (t) : σ (σ^[t] i) ≠ σ^[t] i := by
    rw [← Function.iterate_succ_apply' σ]; /-> ⊢ (⇑σ)^[t.succ] i ≠ (⇑σ)^[t] i -/ exact (σ.injective.iterate t).ne ne
  have A (i) (ne : σ i ≠ i) (e) (e1 : e < nE) (e2 : ¬(3 ≤ e ∧ e < 9)) (E : ∀ t < 6, dr e t = d (σ^[t] i)) :
      ∑ t ∈ range 6, dt (Uc u (gq (σ^[t] i))) (Rv (dd (σ^[t] i) (σ (σ^[t] i)))) / 50.80635 ≤ 2.99999 := by
    refine le_of_eq_of_le ?_ (h (⟨e, e1⟩, gq i - pr (ps e 0)))
    --> ⊢ … = le (⟨e, e1⟩, gq i - pr (ps e 0)) ⬝ᵥ u
    rw [le_dot]; refine sum_congr rfl fun t ht => ?_
    --> t : ℕ;  ht : t ∈ range 6
    --> ⊢ … = ∑ c, co (↑(⟨e, e1⟩, gq i - pr (ps e 0)).1) t ↑c * u ((⟨e, e1⟩, gq i - pr (ps e 0)).2 + pr (ps (↑(⟨e, e1⟩, gq i - pr (ps e 0)).1) t), c)
    rw [mem_range] at ht
    --> ht : t < 6
    have : gq i - pr (ps e 0) + pr (ps e t) = gq (σ^[t] i) := by
      induction t with
      --> ht : 0 < 6  ⊢ gq i - pr (ps e 0) + pr (ps e 0) = gq ((⇑σ)^[0] i)
      | zero => simp
      | succ t ih =>
        --> ih : t < 6 → gq i - pr (ps e 0) + pr (ps e t) = gq ((⇑σ)^[t] i);  ht : t + 1 < 6
        --> ⊢ gq i - pr (ps e 0) + pr (ps e (t + 1)) = gq ((⇑σ)^[t + 1] i)
        rw [Function.iterate_succ_apply', ← gq_dd (σ^[t] i) (σ _), ← ih (by omega), D _ (M ne t), ← E t (by omega), add_assoc, ← map_add]
        --> ⊢ gq i - pr (ps e 0) + pr (ps e (t + 1)) = gq i - pr (ps e 0) + pr (ps e t + dZ (dr e t))
        have := (f_path e e1).resolve_left e2 t (by omega)
        --> this : px e (t + 1) + 1 = px e t + dx (dr e t) ∧ py e (t + 1) + 1 = py e t + dy (dr e t)
        congr 2; simp [ps, dZ]; /-> ⊢ ↑(px e (t + 1)) = ↑(px e t) + (↑(dx (dr e t)) - 1) ∧ ↑(py e (t + 1)) = ↑(py e t) + (↑(dy (dr e t)) - 1) -/ omega
    have p := aa_pos
    --> p : 0 < aa
    simp only [this, co, if_neg e2, E t ht, D _ (M ne t), ← aa_sq]
    --> ⊢ dt (Uc u (gq ((⇑σ)^[t] i))) (Rv (dZ (d ((⇑σ)^[t] i)))) / aa ^ 2 = ∑ x, dvec (d ((⇑σ)^[t] i)) ↑x * u (gq ((⇑σ)^[t] i), x)
    simp [dt, Rv, dZ, dvec, show ap = aa from rfl]; /-> ⊢ (u (gq ((⇑σ)^[t] i), 0) * (aa * (↑(dx (d ((⇑σ)^[t] i))) - 1 + (↑(dy (d ((⇑σ)^[t] i))) - 1) / 2)) + u (gq ((⇑σ)^[t] i), 1) * (aa * (√3 / 2 * (↑(dy (d ((⇑σ)^[t] i))) - 1)))) / aa ^ 2 = (↑(dx (d ((⇑σ)^[t] i))) - 1 + (↑(dy (d ((⇑σ)^[t] i))) - 1) / 2) / aa * u (gq ((⇑σ)^[t] i), 0) + √3 / 2 * (↑(dy (d ((⇑σ)^[t] i))) - 1) / aa * u (gq ((⇑σ)^[t] i), 1) -/ field_simp
  have B {i} (ne : σ i ≠ i) : (d i + 3) % 6 = d (σ i) ↔ σ (σ i) = i := by
    have n2 := σ.injective.ne ne
    --> n2 : σ (σ i) ≠ σ i
    rw [dZ_neg _ (d6 _ ne) _ (d6 _ n2), ← D _ ne, ← D _ n2, ← (dd_inj (σ i)).eq_iff]; /-> ⊢ dd (σ i) (σ (σ i)) = -dd i (σ i) ↔ dd (σ i) (σ (σ i)) = dd (σ i) i -/ simp only [dd, Prod.neg_mk, neg_sub]
  by_cases s : σ (σ i) = i
  --> s : σ (σ i) = i
  · have C (i) (ne : σ i ≠ i) (s : σ (σ i) = i) (l : d i < 3) := A i ne (d i) (by have := f_nE.1; omega) (by omega) fun t ht => by
      --> ne✝ : σ i✝ ≠ i✝;  s✝ : σ (σ i✝) = i✝;  l : d i < 3;  t : ℕ;  ht : t < 6
      --> ⊢ dr (d i) t = d ((⇑σ)^[t] i)
      rw [f_nE.2 _ l t ht]; have := (B ne).2 s
      --> this : (d i + 3) % 6 = d (σ i)  ⊢ d i + 3 * (t % 2) = d ((⇑σ)^[t] i)
      interval_cases t <;> simp only [Function.iterate_succ_apply, Function.iterate_zero_apply, s] <;> omega
    --> C : ∀ (i : Si n), σ i ≠ i → σ (σ i) = i → d i < 3 → ∑ t ∈ range 6, dt (Uc u (gq ((⇑σ)^[t] i))) (Rv (dd ((⇑σ)^[t] i) (σ ((⇑σ)^[t] i)))) / 50.80635 ≤ 2.99999
    by_cases l : d i < 3
    --> l : d i < 3
    · exact C i ne s l
    --> l : ¬d i < 3
    have := C (σ i) (M ne 1) (by rw [s]) (by have := (B ne).2 s; have := d6 i ne; /-> this✝ : (d i + 3) % 6 = d (σ i);  this : d i < 6  ⊢ d (σ i) < 3 -/ omega)
    --> this : ∑ t ∈ range 6, dt (Uc u (gq ((⇑σ)^[t] (σ i)))) (Rv (dd ((⇑σ)^[t] (σ i)) (σ ((⇑σ)^[t] (σ i))))) / 50.80635 ≤ 2.99999
    simp only [sum_range_succ, sum_range_zero, Function.iterate_succ_apply, Function.iterate_zero_apply, s] at this ⊢; linarith
  --> s : ¬σ (σ i) = i
  have C (t) : (d (σ^[t] i) + 3) % 6 ≠ d (σ^[t + 1] i) := by
    rw [Function.iterate_succ_apply', Ne, B (M ne t), ← Function.iterate_succ_apply' σ, ← Function.iterate_succ_apply' σ]
    --> ⊢ ¬(⇑σ)^[t.succ.succ] i = (⇑σ)^[t] i
    exact (σ.injective.iterate t).ne s
  have E (f : ℕ → ℕ) (h : ∀ t, f t < 6) : ∃ c < 46656, ∀ t < 6, c / 6 ^ t % 6 = f t :=
    ⟨finFunctionFinEquiv (fun t : Fin 6 => ⟨f t, h t⟩), Fin.is_lt _, fun t g =>
      congrArg Fin.val (congrFun (finFunctionFinEquiv.symm_apply_apply fun t : Fin 6 => (⟨f t, h t⟩ : Fin 6)) ⟨t, g⟩)⟩
  obtain ⟨c, c1, c2⟩ := E _ fun t => d6 _ (M ne t)
  --> c : ℕ;  c1 : c < 46656;  c2 : ∀ t < 6, c / 6 ^ t % 6 = d ((⇑σ)^[t] i)
  have L := f_look c c1
  --> L : (c / 6 ^ 0 % 6 + 3) % 6 = c / 6 ^ 1 % 6 ∨ (c / 6 ^ 1 % 6 + 3) % 6 = c / 6 ^ 2 % 6 ∨ (c / 6 ^ 2 % 6 + 3) % 6 = c / 6 ^ 3 % 6 ∨ (c / 6 ^ 3 % 6 + 3) % 6 = c / 6 ^ 4 % 6 ∨ (c / 6 ^ 4 % 6 + 3) % 6 = c / 6 ^ 5 % 6 ∨ 9 ≤ look c ∧ look c < nE ∧ ∀ t < 6, dr (look c) t = c / 6 ^ t % 6
  rw [c2 0, c2 1, c2 2, c2 3, c2 4, c2 5] at L <;> try decide
  --> L : (d ((⇑σ)^[0] i) + 3) % 6 = d ((⇑σ)^[1] i) ∨ (d ((⇑σ)^[1] i) + 3) % 6 = d ((⇑σ)^[2] i) ∨ (d ((⇑σ)^[2] i) + 3) % 6 = d ((⇑σ)^[3] i) ∨ (d ((⇑σ)^[3] i) + 3) % 6 = d ((⇑σ)^[4] i) ∨ (d ((⇑σ)^[4] i) + 3) % 6 = d ((⇑σ)^[5] i) ∨ …
  obtain ⟨a, b, L⟩ := ((((L.resolve_left (C 0)).resolve_left (C 1)).resolve_left (C 2)).resolve_left (C 3)).resolve_left (C 4)
  --> a : 9 ≤ look c;  b : look c < nE;  L : ∀ t < 6, dr (look c) t = c / 6 ^ t % 6
  exact A i ne _ b (by omega) fun t h => (L t h).trans (c2 t h)
lemma uniq {x : Si n → ℂ} {σ} (h : Good (uu x)) (g : Good (uu (pm σ x))) : σ = 1 := by
  refine Equiv.ext fun i => by_contra fun (ne : σ i ≠ i) => ?_
  --> i : Si n;  ne : σ i ≠ i  ⊢ False
  have M (t) : σ (σ^[t] i) ≠ σ^[t] i := by
    rw [← Function.iterate_succ_apply' σ]; exact (σ.injective.iterate t).ne ne
  have a := path_lt g σ (step_nn h g) i ne
  --> a : ∑ t ∈ range 6, dt (Uc (uu ((pm σ) x)) (gq ((⇑σ)^[t] i))) (Rv (dd ((⇑σ)^[t] i) (σ ((⇑σ)^[t] i)))) / 50.80635 ≤ 2.99999
  have b := path_lt h σ.symm (step_nn g (by rwa [show pm σ.symm (pm σ x) = x from funext fun i => congrArg x (σ.apply_symm_apply _)])) (σ^[6] i)
    fun e => M 6 (σ.symm_apply_eq.1 e).symm
  --> b : ∑ t ∈ range 6, dt (Uc (uu x) (gq ((⇑(Equiv.symm σ))^[t] ((⇑σ)^[6] i)))) (Rv (dd ((⇑(Equiv.symm σ))^[t] ((⇑σ)^[6] i)) ((Equiv.symm σ) ((⇑(Equiv.symm σ))^[t] ((⇑σ)^[6] i))))) / 50.80635 ≤ 2.99999
  have c (i) (ne : σ i ≠ i) : dt (Uc (uu (pm σ x)) (gq i)) (Rv (dd i (σ i))) = 50.80635 - dt (Uc (uu x) (gq (σ i))) (Rv (dd (σ i) i)) := by
    obtain ⟨d, l, e⟩ := step_nn h g i ne
    --> d : ℕ;  l : d < 6;  e : dd i (σ i) = dZ d
    have : ‖Rv (dd i (σ i))‖ ^ 2 = 50.80635 := by rw [e, Rv_sq]; /-> ⊢ 50.80635 * (↑(dZ d).1 ^ 2 + ↑(dZ d).1 * ↑(dZ d).2 + ↑(dZ d).2 ^ 2) = 50.80635 -/ interval_cases d <;> norm_num [dZ, dx, dy]
    simp only [← this, nsq, Uc_uu, Rv_dd, R0, dt, show pm σ x i = x (σ i) from rfl, Complex.sub_re, Complex.sub_im]; /-> ⊢ ((x (σ i)).re - (lat (st i)).re) * ((lat (st (σ i))).re - (lat (st i)).re) + ((x (σ i)).im - (lat (st i)).im) * ((lat (st (σ i))).im - (lat (st i)).im) = ((lat (st (σ i))).re - (lat (st i)).re) ^ 2 + ((lat (st (σ i))).im - (lat (st i)).im) ^ 2 - (((x (σ i)).re - (lat (st (σ i))).re) * ((lat (st i)).re - (lat (st (σ i))).re) + ((x (σ i)).im - (lat (st (σ i))).im) * ((lat (st i)).im - (lat (st (σ i))).im)) -/ ring
  simp only [c _ (M _)] at a
  --> a : ∑ x_1 ∈ range 6, (50.80635 - dt (Uc (uu x) (gq (σ ((⇑σ)^[x_1] i)))) (Rv (dd (σ ((⇑σ)^[x_1] i)) ((⇑σ)^[x_1] i)))) / 50.80635 ≤ 2.99999
  simp only [sum_range_succ, sum_range_zero, Function.iterate_succ_apply, Function.iterate_zero_apply, σ.symm_apply_apply, show (50.80635:ℝ) = 5080635 / 100000 by norm_num] at a b; linarith
def AA : Ve n := fun a => if a.2 = 0 then -(R0 (gq.symm a.1)).im / 2 else (R0 (gq.symm a.1)).re / 2
def ex0 (u : Ve n) : ℂ := Complex.exp ((-(Li u ⬝ᵥ Li u) / 4 : ℝ) + (u ⬝ᵥ op kP 36 u / 2 - AA ⬝ᵥ u : ℝ) * I)
def tr (x : Si n → ℂ) : ℂ := chi (uu x) * ex0 (uu x)
lemma ex0_sq (u : Ve n) : ‖ex0 u‖ ^ 2 = Real.exp (-(Li u ⬝ᵥ Li u) / 2) := by
  rw [ex0, Complex.norm_exp, ← Real.exp_nat_mul]; simp; /-> ⊢ 2 * (-(Li u ⬝ᵥ Li u) / 4) = -(Li u ⬝ᵥ Li u) / 2 -/ ring
lemma tr_supp : tsupport (tr (n := n)) ⊆ {x | Good (uu x)} := by
  refine closure_minimal (fun x h => by_contra fun g => h (by simp [tr, chi_zero g])) ?_
  --> ⊢ IsClosed {x | Good (uu x)}
  simp only [Good, Set.setOf_forall, uu]; /-> ⊢ IsClosed (⋂ i, {x | le i ⬝ᵥ CE.symm (x - R0) ≤ 2.99999}) -/ exact isClosed_iInter fun _ => isClosed_le (by fun_prop) (by fun_prop)
lemma Good.near {x : Si n → ℂ} (h : Good (uu x)) (i) : ‖x i - lat (st i)‖ ≤ 15 := by
  have := h.bd (gq i); rw [Uc_uu, R0] at this; /-> this : ‖x i - lat (st i)‖ ≤ 7.15 -/ linarith
lemma tr_nice : Nice (tr (n := n)) := by
  refine ⟨?_, (isCompact_closedBall R0 15).of_isClosed_subset (isClosed_tsupport _) fun x h =>
    mem_closedBall_iff_norm.2 ((pi_norm_le_iff_of_nonneg (by norm_num)).2 (Good.near (tr_supp h)))⟩
  --> ⊢ ContDiff ℝ (↑⊤) tr
  have : ContDiff ℝ (⊤ : ℕ∞) Complex.ofReal := Complex.ofRealCLM.contDiff
  refine ContDiff.comp (g := fun u => chi u * ex0 u) (f := uu) ?_ ((CE (n := n)).symm.contDiff.comp (f := fun x : Si n → ℂ => x - R0) (contDiff_id.sub contDiff_const))
  --> ⊢ ContDiff ℝ ↑⊤ fun u => ↑(chi u) * ex0 u
  refine (this.comp (contDiff_prod fun e _ => ?_)).mul ?_ <;> simp only [Se, funext ex0.eq_1, dotProduct] <;> fun_prop
lemma tr_D (x : Si n → ℂ) (i c) : Dv tr i (![1, I] c) x = ex0 (uu x) * (Gr (uu x) (gq i, c) + chi (uu x) *
    (-Li (Li (uu x)) (gq i, c) / 2 + I * (op kP 36 (uu x) (gq i, c) + ((conj (Uc (uu x) (gq i)) * ![1, I] c).im / 2 : ℝ)))) := by
  have e : Pi.single i (![1, I] c) = CE (bv (gq i, c)) := by
    funext j; show _ = Uc _ _
    --> j : Si n  ⊢ Pi.single i (![1, I] c) j = Uc (bv (gq i, c)) (gq j)
    by_cases h : j = i <;> fin_cases c <;> simp [Uc, bv, h]
  have a := tr_nice.ld x (CE (bv (gq i, c)))
  --> a : HasDerivAt (fun t => tr (x + t • CE (bv (gq i, c)))) ((fderiv ℝ tr x) (CE (bv (gq i, c)))) 0
  have f (t : ℝ) (v) : uu (x + t • CE v) = uu x + t • v := by simp [uu, add_sub_right_comm]
  have g : (conj (Uc (uu x) (gq i)) * ![1, I] c).im / 2 = (conj (x i) * ![1, I] c).im / 2 - AA (gq i, c) := by
    rw [Uc_uu]; /-> ⊢ ((starRingEnd ℂ) (x i - R0 i) * ![1, I] c).im / 2 = ((starRingEnd ℂ) (x i) * ![1, I] c).im / 2 - AA (gq i, c) -/ fin_cases c <;> simp [AA] <;> ring
  have L (a b : ℝ) : HasDerivAt (fun t => a + t * b) b 0 := (hasDerivAt_mul_const b).const_add a
  have Q (a b c d : Ve n) : HasDerivAt (fun t : ℝ => (a + t • b) ⬝ᵥ (c + t • d)) (b ⬝ᵥ c + a ⬝ᵥ d) 0 :=
    (HasDerivAt.fun_sum fun i _ => (L (a i) (b i)).fun_mul (L (c i) (d i))).congr_deriv (by simp [dotProduct, sum_add_distrib])
  simp only [tr, f, ex0, map_add, map_smul, dotProduct_add AA, dotProduct_smul, smul_eq_mul] at a
  --> a : HasDerivAt (fun t => ↑(chi (uu x + t • bv (gq i, c))) * Complex.exp (↑(-((Li (uu x) + t • Li (bv (gq i, c))) ⬝ᵥ (Li (uu x) + t • Li (bv (gq i, c)))) / 4) + ↑((uu x + t • bv (gq i, c)) ⬝ᵥ ((op kP 36) (uu x) + t • (op kP 36) (bv (gq i, c))) / 2 - (AA ⬝ᵥ uu x + t * AA ⬝ᵥ bv (gq i, c))) * I)) … 0
  rw [Dv, e, g, a.unique ((chi_d _ _).ofReal_comp.fun_mul (((Q ..).fun_neg.div_const 4).ofReal_comp.fun_add ((((Q ..).div_const 2).fun_sub (L ..)).ofReal_comp.mul_const I)).cexp), tr]
  generalize uu x = u; generalize (gq i, c) = a
  --> u : Ve n;  a : GG n × Fin (Nat.succ 0).succ  ⊢ (long)
  have s : Li (bv a) ⬝ᵥ Li u = Li (Li u) a := by simpa using L_sym (Li (bv a)) (Li (Li u))
  simp only [dotProduct_comm (Li u) (Li (bv a)), s, op_sym f_Ps u (bv a), dotProduct_comm AA (bv a), dotProduct_comm (Gr u) (bv a), bv_dot, zero_smul, zero_mul, add_zero, ex0]
  push_cast; ring
lemma tr_int : ∃ c : ℝ, 0 < c ∧ ∀ f : Ve n → ℝ, ∫ x, f (uu x) * ‖ex0 (uu x)‖ ^ 2 = c * ∫ x, f (LO x) ∂gam := by
  let T := (CE (n := n)).symm.trans LEq.symm
  have := T.isAddHaarMeasure_map volume
  --> this : (Measure.map (⇑T) volume).IsAddHaarMeasure
  have hm := Measure.isAddLeftInvariant_eq_smul (Measure.map T volume) volume
  --> hm : Measure.map (⇑T) volume = (Measure.map (⇑T) volume).addHaarScalarFactor volume • volume
  have hp := Measure.addHaarScalarFactor_pos_of_isAddHaarMeasure (Measure.map T volume) volume
  --> hp : 0 < (Measure.map (⇑T) volume).addHaarScalarFactor volume
  generalize Measure.addHaarScalarFactor (Measure.map T volume) volume = c at hm hp
  --> c : NNReal;  hm : Measure.map (⇑T) volume = c • volume;  hp : 0 < c
  obtain ⟨d, d0, H⟩ := gam_dens (κ := GG n × Fin 2)
  --> d : ℝ;  d0 : 0 < d
  --> H : ∀ (f : (GG n × Fin 2 → ℝ) → ℝ), ∫ (x : GG n × Fin 2 → ℝ), f x ∂gam = d * ∫ (x : GG n × Fin 2 → ℝ), f x * rexp (-(x ⬝ᵥ x) / 2)
  refine ⟨c / d, by positivity, fun f => ?_⟩
  --> f : Ve n → ℝ
  --> ⊢ ∫ (x : Si n → ℂ), f (uu x) * ‖ex0 (uu x)‖ ^ 2 = ↑c / d * ∫ (x : GG n × Fin 2 → ℝ), f (LO x) ∂gam
  have := T.toHomeomorph.measurableEmbedding.integral_map (μ := volume) fun x => f (LO x) * Real.exp (-(x ⬝ᵥ x) / 2)
  --> this : ∫ (y : Ve n), f (LO y) * rexp (-(y ⬝ᵥ y) / 2) ∂Measure.map (⇑T.toHomeomorph) volume = ∫ (x : Si n → ℂ), f (LO (T.toHomeomorph x)) * rexp (-(T.toHomeomorph x ⬝ᵥ T.toHomeomorph x) / 2)
  simp only [ContinuousLinearEquiv.coe_toHomeomorph] at this
  --> this : ∫ (y : Ve n), f (LO y) * rexp (-(y ⬝ᵥ y) / 2) ∂Measure.map (⇑T) volume = ∫ (x : Si n → ℂ), f (LO (T x)) * rexp (-(T x ⬝ᵥ T x) / 2)
  rw [hm, integral_smul_nnreal_measure, ← integral_sub_right_eq_self _ R0] at this
  --> this : c • ∫ (x : Ve n), f (LO x) * rexp (-(x ⬝ᵥ x) / 2) ∂volume = ∫ (x : Si n → ℂ), f (LO (T (x - R0))) * rexp (-(T (x - R0) ⬝ᵥ T (x - R0)) / 2) ∂volume
  rw [H, ← mul_assoc, div_mul_cancel₀ _ d0.ne']; refine Eq.trans ?_ this.symm
  --> ⊢ … = ∫ (x : Si n → ℂ), f (LO (T (x - R0))) * rexp (-(T (x - R0) ⬝ᵥ T (x - R0)) / 2) ∂volume
  simp only [show ∀ x, T (x - R0) = Li (uu x) from fun _ => rfl, L_Li, ex0_sq]
lemma tr_sq (x : Si n → ℂ) : ‖tr x‖ ^ 2 = chi (uu x) ^ 2 * ‖ex0 (uu x)‖ ^ 2 := by simp [tr, mul_pow]
lemma tr_main (hn : 80 < n) : 0 < Nm (tr (n := n)) ∧ (∫ x, kin (tr (n := n)) x) ≤ n ^ 2 * (ek + 1 / 2) * Nm (tr (n := n)) ∧
    ∀ M β, M + 8 < n → 10 ≤ M → 0 < β → ∫ x : Si n → ℂ, SS (fun i j => ga β (x i - x j)) * ‖tr x‖ ^ 2 ≤ n ^ 2 * Nm (tr (n := n)) * (Tot β + 2 / (β * M) * Th (β / 8)) := by
  obtain ⟨c, c0, H⟩ := tr_int (n := n)
  --> c : ℝ;  c0 : 0 < c
  --> H : ∀ (f : Ve n → ℝ), ∫ (x : Si n → ℂ), f (uu x) * ‖ex0 (uu x)‖ ^ 2 = c * ∫ (x : GG n × Fin 2 → ℝ), f (LO x) ∂gam
  have N : Nm (tr (n := n)) = c * ZN n := by simp only [Nm, tr_sq]; /-> ⊢ ∫ (x : Si n → ℂ), chi (uu x) ^ 2 * ‖ex0 (uu x)‖ ^ 2 = c * ZN n -/ exact H (chi · ^ 2)
  rw [N]; refine ⟨mul_pos c0 (ZN_pos hn), ?_, fun M β a b b0 => ?_⟩
  --> ⊢ ∫ (x : Si n → ℂ), kin tr x ≤ ↑n ^ 2 * (ek + 1 / 2) * (c * ZN n)
  · have h := tr_nice (n := n); have cD := h.cD
    --> h : Nice tr;  cD : ∀ (i : Si n) (v : ℂ), Continuous (Dv tr i v)
    have A := h.kin_eq.le (g := fun x => ∑ i, ‖Dv tr i 1 x - I * Dv tr i I x‖ ^ 2 / 2) ⟨h.int (by fun_prop) fun x _ h => by simp [h], rfl⟩ fun x => by
      --> x : Si n → ℂ
      --> ⊢ (∑ i, ‖sc tr i x - tc tr i x‖ ^ 2 / 2) * ‖tr x‖ ^ 2 ≤ ∑ i, ‖Dv tr i 1 x - I * Dv tr i I x‖ ^ 2 / 2
      rw [sum_mul]; refine sum_le_sum fun i _ => ?_
      --> i : Si n;  x✝ : i ∈ univ
      --> ⊢ ‖sc tr i x - tc tr i x‖ ^ 2 / 2 * ‖tr x‖ ^ 2 ≤ ‖Dv tr i 1 x - I * Dv tr i I x‖ ^ 2 / 2
      rw [show ‖sc tr i x - tc tr i x‖ ^ 2 = ‖lg tr i 1 x - I * lg tr i I x‖ ^ 2 by simp [nsq, sc, tc]; ring, lg, lg, ← mul_div_assoc, ← sub_div, norm_div]
      --> ⊢ (‖Dv tr i 1 x - I * Dv tr i I x‖ / ‖tr x‖) ^ 2 / 2 * ‖tr x‖ ^ 2 ≤ ‖Dv tr i 1 x - I * Dv tr i I x‖ ^ 2 / 2
      by_cases z : ‖tr x‖ = 0
      --> z : ‖tr x‖ = 0
      · simp [z]; /-> ⊢ 0 ≤ ‖Dv tr i 1 x - I * Dv tr i I x‖ ^ 2 / 2 -/ positivity
      --> z : ¬‖tr x‖ = 0
      · apply le_of_eq; /-> ⊢ (‖Dv tr i 1 x - I * Dv tr i I x‖ / ‖tr x‖) ^ 2 / 2 * ‖tr x‖ ^ 2 = ‖Dv tr i 1 x - I * Dv tr i I x‖ ^ 2 / 2 -/ field_simp
    --> A : (∫ (x : Si n → ℂ), kin tr x) - ↑(Fintype.card (Si n)) / 2 * Nm tr ≤ ∫ (x : Si n → ℂ), (fun x => ∑ i, ‖Dv tr i 1 x - I * Dv tr i I x‖ ^ 2 / 2) x
    have e (x : Si n → ℂ) : ∑ i, ‖Dv tr i 1 x - I * Dv tr i I x‖ ^ 2 / 2 = (1 / 2 * ∑ a, (chi (uu x) * ww (uu x) a - Gr (uu x) a) ^ 2) * ‖ex0 (uu x)‖ ^ 2 := by
      rw [Fintype.sum_prod_type, ← gq.sum_comp, mul_sum, sum_mul]; refine sum_congr rfl fun i _ => ?_
      --> i : Si n;  x✝ : i ∈ univ
      --> ⊢ … = (1 / 2 * ∑ y, (chi (uu x) * ww (uu x) (gq i, y) - Gr (uu x) (gq i, y)) ^ 2) * ‖ex0 (uu x)‖ ^ 2
      rw [show Dv tr i 1 x = _ from tr_D x i 0, show Dv tr i I x = _ from tr_D x i 1, mul_left_comm I, ← mul_sub, norm_mul, mul_pow, nsq (_ - _)]
      simp [ww]; ring
    rw [funext e, H fun u => 1 / 2 * ∑ a, (chi u * ww u a - Gr u a) ^ 2] at A
    --> A : … ≤ c * ∫ (x : GG n × Fin 2 → ℝ), 1 / 2 * ∑ a, (chi (LO x) * ww (LO x) a - Gr (LO x) a) ^ 2 ∂gam
    have B := ((UB.sum univ (kin_ub hn)).mul (1 / 2) (by norm_num)).int fun _ => by positivity
    --> B : ∫ (x : GG n × Fin 2 → ℝ), 1 / 2 * ∑ b, (chi (LO x) * ww (LO x) b - Gr (LO x) b) ^ 2 ∂gam ≤ 1 / 2 * ∑ b, ek * ZN n
    simp only [N, sum_const, card_univ, Fintype.card_prod, ZMod.card, Fintype.card_fin, Fintype.card_fun, nsmul_eq_mul] at A B
    --> A : (∫ (x : Si n → ℂ), kin tr x) - ↑(n ^ 2) / 2 * (c * ZN n) ≤ …
    --> B : … ≤ 1 / 2 * (↑(n * n * 2) * (ek * ZN n))
    push_cast at A B; /-> A : (∫ (x : Si n → ℂ), kin tr x) - ↑n ^ 2 / 2 * (c * ZN n) ≤ …;  B : … ≤ 1 / 2 * (↑n * ↑n * 2 * (ek * ZN n)) -/ linear_combination A + c * B
  --> M : ℕ;  β : ℝ;  a : M + 8 < n;  b : 10 ≤ M;  b0 : 0 < β
  --> ⊢ … ≤ ↑n ^ 2 * (c * ZN n) * (Tot β + 2 / (β * ↑M) * Th (β / 8))
  let A : Finset (ℤ × ℤ) := (univ.image fun p : Si n × Si n => dd p.1 p.2).erase 0
  have e (x : Si n → ℂ) (i j) : ga β (x i - x j) = ga β (Rv (dd i j) + (Uc (uu x) (gq i + pr (dd i j)) - Uc (uu x) (gq i))) := by
    rw [gq_dd, Uc_uu, Uc_uu, Rv_dd, ga, ga, norm_sub_rev, R0, R0]; congr 4; /-> ⊢ x j - x i = lat (st j) - lat (st i) + (x j - lat (st j) - (x i - lat (st i))) -/ ring
  simp only [e, tr_sq, ← mul_assoc]
  --> ⊢ ∫ (x : Si n → ℂ), (SS fun i j => ga β (Rv (dd i j) + (Uc (uu x) (gq i + pr (dd i j)) - Uc (uu x) (gq i)))) * chi (uu x) ^ 2 * ‖ex0 (uu x)‖ ^ 2 ≤ ↑n ^ 2 * c * ZN n * (Tot β + 2 / (β * ↑M) * Th (β / 8))
  rw [H fun u => SS (fun i j => ga β (Rv (dd i j) + (Uc u (gq i + pr (dd i j)) - Uc u (gq i)))) * chi u ^ 2]
  --> ⊢ c * ∫ (x : GG n × Fin 2 → ℝ), (SS fun i j => ga β (Rv (dd i j) + (Uc (LO x) (gq i + pr (dd i j)) - Uc (LO x) (gq i)))) * chi (LO x) ^ 2 ∂gam ≤ …
  refine (mul_le_mul_of_nonneg_left (((pair_sum hn a b b0 A (notMem_erase _ _)).mono (fun x => ?_) le_rfl).int fun _ => by unfold SS ga; positivity) c0.le).trans_eq (by ring)
  --> x : GG n × Fin 2 → ℝ
  --> ⊢ … ≤ ∑ d ∈ A, (∑ g, ga β (Rv d + (Uc (LO x) (g + pr d) - Uc (LO x) g))) * chi (LO x) ^ 2
  rw [← sum_mul, sum_comm, ← gq.sum_comp]; gcongr; refine sum_le_sum fun i _ => ?_
  --> i : Fin 2 → Fin n;  x✝ : i ∈ univ
  --> ⊢ ∑ j ∈ univ.erase i, (fun i j => …) i j ≤ ∑ x_1 ∈ A, ga β (Rv x_1 + (Uc (LO x) (gq i + pr x_1) - Uc (LO x) (gq i)))
  refine le_of_eq_of_le (by rw [sum_map]; rfl) (sum_le_sum_of_subset_of_nonneg (s := (univ.erase i).map ⟨_, dd_inj i⟩) (fun d h => ?_) fun _ _ _ => (ga_pos ..).le)
  --> d : ℤ × ℤ;  h : d ∈ Finset.map { toFun := dd i, inj' := ⋯ } (univ.erase i)  ⊢ d ∈ A
  obtain ⟨j, hj, rfl⟩ := Finset.mem_map.1 h
  --> j : Fin 2 → Fin n;  hj : j ∈ univ.erase i
  --> h : { toFun := dd i, inj' := ⋯ } j ∈ Finset.map { toFun := dd i, inj' := ⋯ } (univ.erase i)
  --> ⊢ { toFun := dd i, inj' := ⋯ } j ∈ A
  exact mem_erase.2 ⟨fun e => ne_of_mem_erase hj (dd_inj i (e.trans (by simp [dd, Prod.ext_iff]))), mem_image.2 ⟨(i, j), mem_univ _, rfl⟩⟩
lemma short_le {s0 η N : ℝ} (h0 : 0 < s0) (h1 : s0 ≤ un 1) (N0 : 0 < N)
    (H : ∀ s, s0 < s → ∫ x : Si n → ℂ, SS (fun i j => ga (s ^ 2) (x i - x j)) * ‖tr x‖ ^ 2 ≤ N * (Tot (s ^ 2) + η / s ^ 2)) :
    UB volume (fun x : Si n → ℂ => SS (fun i j => vS s0 (x i - x j)) * ‖tr x‖ ^ 2) (2 / √π * (N * (up 6 + (π * rho + η) / s0))) := by
  have i : Integrable fun x : Si n → ℂ => SS (fun i j => vS s0 (x i - x j)) * ‖tr x‖ ^ 2 := by
    simp only [SS, sum_mul]; /-> ⊢ Integrable (fun x => ∑ x_1, ∑ i ∈ univ.erase x_1, vS s0 (x x_1 - x i) * ‖tr x‖ ^ 2) volume -/ exact integrable_finset_sum _ fun i _ => integrable_finset_sum _ fun j _ => tr_nice.ipair (vS_L1 h0).1.i (vS_L1 h0).1.m i j
  have A : ∀ᵐ x : Si n → ℂ, HI (volume.restrict (Set.Ioi s0)) (fun s => SS (fun i j => ga (s ^ 2) (x i - x j)) * ‖tr x‖ ^ 2)
      (√π / 2 * (SS (fun i j => vS s0 (x i - x j)) * ‖tr x‖ ^ 2)) := ae_inj.mono fun x hx => by
    --> x : Si n → ℂ;  hx : ∀ (i j : Si n), j ≠ i → x i - x j ≠ 0
    --> ⊢ HI (volume.restrict (Set.Ioi s0)) (fun s => (SS fun i j => ga (s ^ 2) (x i - x j)) * ‖tr x‖ ^ 2) (√π / 2 * ((SS fun i j => vS s0 (x i - x j)) * ‖tr x‖ ^ 2))
    simp only [SS, sum_mul, mul_sum]; refine .sum _ fun i _ => .sum _ fun j h => ?_
    --> i : Si n;  x✝ : i ∈ univ;  j : Si n;  h : j ∈ univ.erase i
    --> ⊢ HI (volume.restrict (Set.Ioi s0)) (fun s => ga (s ^ 2) (x i - x j) * ‖tr x‖ ^ 2) (√π / 2 * (vS s0 (x i - x j) * ‖tr x‖ ^ 2))
    have := hx i j (ne_of_mem_erase h)
    --> this : x i - x j ≠ 0
    exact ⟨(ga_is this).restrict.mul_const _, by rw [integral_mul_const, vS_eq h0 this]; /-> ⊢ (∫ (a : ℝ) in Set.Ioi s0, ga (a ^ 2) (x i - x j)) * ‖tr x‖ ^ 2 = √π / 2 * ((2 / √π * ∫ (s : ℝ) in Set.Ioi s0, ga (s ^ 2) (x i - x j)) * ‖tr x‖ ^ 2) -/ field_simp⟩
  have c := (tr_nice (n := n)).sm.continuous
  --> c : Continuous tr
  have j : Integrable (Function.uncurry fun (x : Si n → ℂ) s => SS (fun i j => ga (s ^ 2) (x i - x j)) * ‖tr x‖ ^ 2) (volume.prod (volume.restrict (Set.Ioi s0))) := by
    refine (integrable_prod_iff (Continuous.aestronglyMeasurable (.mul (by unfold SS; fun_prop) (c.fst'.norm.pow 2)))).2 ⟨A.mono fun _ h => h.1, (i.const_mul (√π / 2)).congr (A.mono fun x h => h.2.symm.trans ?_)⟩
    --> x : Si n → ℂ
    --> h : HI (volume.restrict (Set.Ioi s0)) (fun s => (SS fun i j => ga (s ^ 2) (x i - x j)) * ‖tr x‖ ^ 2) (√π / 2 * ((SS fun i j => vS s0 (x i - x j)) * ‖tr x‖ ^ 2))
    --> ⊢ ∫ (x_1 : ℝ) in Set.Ioi s0, (fun s => …) x_1 = (fun x => ∫ (y : ℝ) in Set.Ioi s0, ‖((fun a => SS fun i j => ga (a.2 ^ 2) (a.1 i - a.1 j)) * (fun x => ‖tr x.1‖) ^ 2) (x, y)‖) x
    exact integral_congr_ae (.of_forall fun s => (abs_of_nonneg (by unfold SS ga; positivity)).symm)
  have B := (HI.mul ⟨j.integral_prod_right, (integral_integral_swap j).symm.trans ((integral_congr_ae (A.mono fun _ h => h.2)).trans (integral_const_mul ..))⟩ N⁻¹).sub (isq h0 (π * rho + η))
  --> B : HI (volume.restrict (Set.Ioi s0)) (fun x => (N⁻¹ * ∫ (x_1 : Si n → ℂ), Function.uncurry (fun x s => (SS fun i j => ga (s ^ 2) (x i - x j)) * ‖tr x‖ ^ 2) (x_1, x)) - (π * rho + η) / x ^ 2) (N⁻¹ * (√π / 2 * ∫ (a : Si n → ℂ), (SS fun i j => vS s0 (a i - a j)) * ‖tr a‖ ^ 2) - (π * rho + η) / s0)
  have C := int_Tot real2 h0 h1 B.1 fun s h => by
    --> s : ℝ;  h : s0 < s
    --> ⊢ (N⁻¹ * ∫ (x : Si n → ℂ), Function.uncurry (fun x s => (SS fun i j => ga (s ^ 2) (x i - x j)) * ‖tr x‖ ^ 2) (x, s)) - (π * rho + η) / s ^ 2 ≤ Tot (s ^ 2) - π * rho / s ^ 2
    simp only [Function.uncurry_apply_pair]; /-> ⊢ (N⁻¹ * ∫ (x : Si n → ℂ), …) - (π * rho + η) / s ^ 2 ≤ Tot (s ^ 2) - π * rho / s ^ 2 -/ linear_combination (inv_mul_le_iff₀ N0).2 (H s h)
  --> C : ∫ (s : ℝ) in Set.Ioi s0, (N⁻¹ * ∫ (x : Si n → ℂ), Function.uncurry (fun x s => (SS fun i j => ga (s ^ 2) (x i - x j)) * ‖tr x‖ ^ 2) (x, s)) - (π * rho + η) / s ^ 2 ≤ up 6
  rw [B.2] at C
  --> C : N⁻¹ * (√π / 2 * ∫ (a : Si n → ℂ), (SS fun i j => vS s0 (a i - a j)) * ‖tr a‖ ^ 2) - (π * rho + η) / s0 ≤ up 6
  refine (HI.ub ⟨i, rfl⟩).mono (fun _ => le_rfl) ?_
  --> ⊢ ∫ (x : Si n → ℂ), (SS fun i j => vS s0 (x i - x j)) * ‖tr x‖ ^ 2 ≤ 2 / √π * (N * (up 6 + (π * rho + η) / s0))
  grw [← C]; /-> ⊢ … ≤ 2 / √π * (N * (N⁻¹ * (√π / 2 * ∫ (a : Si n → ℂ), (SS fun i j => vS s0 (a i - a j)) * ‖tr a‖ ^ 2) - (π * rho + η) / s0 + (π * rho + η) / s0)) -/ rw [sub_add_cancel, mul_inv_cancel_left₀ N0.ne', ← mul_assoc, show 2 / √π * (√π / 2) = 1 by field_simp, one_mul]
lemma upper {b : ℝ} (hb : 0.14 * (ek + kc / 2 * up 6 + 0.0000001) < b) : ¬Claim b := by
  intro C
  --> C : Claim b  ⊢ False
  obtain ⟨s0, h0, h1, h2⟩ : ∃ s0 : ℝ, 0 < s0 ∧ s0 ≤ un 1 ∧ s0 ≤ 1e-15 := ⟨_, lt_min (un_pos f_un.2.2.1) (by norm_num), min_le_left .., min_le_right ..⟩
  obtain ⟨M, M0, M1⟩ := ((eventually_ge_atTop 10).and ((tendsto_const_div_atTop_nhds_zero_nat (2 * Th (s0 ^ 2 / 8))).eventually_le_const (by positivity : 0 < 1e-9 * s0))).exists
  --> M : ℕ;  M0 : 10 ≤ M;  M1 : 2 * Th (s0 ^ 2 / 8) / ↑M ≤ 1e-9 * s0
  obtain ⟨L, e⟩ := vS_L1 h0
  --> L : L1 (vS s0);  e : ∫ (r : ℂ), vS s0 r = 2 / √π * (π / s0)
  obtain ⟨n, C, hn, B1, B2⟩ := (C.and ((eventually_gt_atTop (M + 80)).and ((L.bulk (η := 1e-9) (by norm_num)).and (L.self (η := 1e-9) (by norm_num))))).exists
  --> n : ℕ
  --> C : ∀ (ψ : (Fin (n ^ 2) → Space) → ℂ), IsState (n ^ 2) 0 ψ → ↑n ^ 2 * (b + field / 2) ≤ energy field (coulomb n) ψ
  --> hn : M + 80 < n
  --> B1 : ∀ (u : (Fin 2 → Fin n) → ℂ), (∀ (i : Fin 2 → Fin n), ‖u i‖ ≤ 15) → |↑n ^ 2 * (rho * ∫ (r : ℂ), vS s0 r) - ∑ i, pot (vS s0) n (lat (st i) + u i)| ≤ 1e-9 * ↑n ^ 2
  --> B2 : |↑n ^ 2 * (rho * ∫ (r : ℂ), vS s0 r) - slf (vS s0) n| ≤ 1e-9 * ↑n ^ 2
  have n0 : 0 < n := by omega
  have : NeZero n := ⟨n0.ne'⟩
  obtain ⟨N0, K, P⟩ := tr_main (n := n) (by omega)
  --> N0 : 0 < Nm tr;  K : ∫ (x : Si n → ℂ), kin tr x ≤ ↑n ^ 2 * (ek + 1 / 2) * Nm tr
  --> P : ∀ (M : ℕ) (β : ℝ), M + 8 < n → 10 ≤ M → 0 < β → ∫ (x : Si n → ℂ), (SS fun i j => ga β (x i - x j)) * ‖tr x‖ ^ 2 ≤ ↑n ^ 2 * Nm tr * (Tot β + 2 / (β * ↑M) * Th (β / 8))
  obtain ⟨Ψ, c, c0, a1, a2, a3, a4⟩ := antisym (tr_nice (n := n)) (fun x σ h g => uniq (tr_supp h) (tr_supp g)) n
  --> Ψ : (Si n → ℂ) → ℂ;  c : ℝ;  c0 : 0 < c;  a1 : Nice Ψ
  --> a2 : ∀ (i j : Si n), i ≠ j → ∀ (x : Si n → ℂ), Ψ (x ∘ ⇑(Equiv.swap i j)) = -Ψ x
  --> a3 : Nm Ψ = c * Nm tr;  a4 : En n Ψ = c * En n tr
  refine not_claim_of _ b hb n n0 (by simp) Ψ a1 a2 (by rw [a3]; positivity) ?_ C
  --> ⊢ En n Ψ ≤ ↑n ^ 2 * (ek + kc / 2 * up 6 + 1e-7 + 1 / 2) * Nm Ψ
  rw [a3, a4, mul_left_comm]; gcongr
  --> ⊢ En n tr ≤ ↑n ^ 2 * (ek + kc / 2 * up 6 + 1e-7 + 1 / 2) * Nm tr
  have S := short_le (n := n) (η := 1e-9 * s0) (N := n ^ 2 * Nm (tr (n := n))) h0 h1 (by positivity) fun s h => by
    --> s : ℝ;  h : s0 < s
    --> ⊢ ∫ (x : Si n → ℂ), (SS fun i j => ga (s ^ 2) (x i - x j)) * ‖tr x‖ ^ 2 ≤ ↑n ^ 2 * Nm tr * (Tot (s ^ 2) + 1e-9 * s0 / s ^ 2)
    have := h0.trans h
    --> this : 0 < s
    have T := hasSum_le (fun _ => ga_mono (by gcongr) _) (Th_sum (β := s ^ 2 / 8) (by positivity)) (Th_sum (β := s0 ^ 2 / 8) (by positivity))
    --> T : Th (s ^ 2 / 8) ≤ Th (s0 ^ 2 / 8)
    grw [P M _ (by omega) M0 (by positivity), ← M1, T]; apply le_of_eq; /-> ⊢ ↑n ^ 2 * Nm tr * (Tot (s ^ 2) + 2 / (s ^ 2 * ↑M) * Th (s0 ^ 2 / 8)) = ↑n ^ 2 * Nm tr * (Tot (s ^ 2) + 2 * Th (s0 ^ 2 / 8) / ↑M / s ^ 2) -/ ring
  --> S : UB volume (fun x => (SS fun i j => vS s0 (x i - x j)) * ‖tr x‖ ^ 2) (2 / √π * (↑n ^ 2 * Nm tr * (up 6 + (π * rho + 1e-9 * s0) / s0)))
  have V := ((S.add (HI.mul ⟨tr_nice.iP, rfl⟩ (n ^ 2 * (2 / √π * (2e-9 - π * rho / s0) + 3e-9))).ub).mul (1 / 2) (by norm_num)).mono
    (g := fun x => Jel cou n x * ‖tr x‖ ^ 2) (fun x => by
    --> x : Si n → ℂ
    --> ⊢ Jel cou n x * ‖tr x‖ ^ 2 ≤ 1 / 2 * ((SS fun i j => vS s0 (x i - x j)) * ‖tr x‖ ^ 2 + ↑n ^ 2 * (2 / √π * (2e-9 - π * rho / s0) + 3e-9) * ‖tr x‖ ^ 2)
    by_cases G : Good (uu x)
    swap; /-> G : ¬Good (uu x) -/ simp [tr, chi_zero G]
    --> G : Good (uu x)
    have a := (abs_le.1 (B1 _ G.near)).2; have b := Jel_long_le h0 h2 _ G.near; have c := (abs_le.1 B2).1
    --> hb : 0.14 * (ek + kc / 2 * up 6 + 1e-7) < b✝;  C✝ : Claim b✝
    --> C : ∀ (ψ : (Fin (n ^ 2) → Space) → ℂ), IsState (n ^ 2) 0 ψ → ↑n ^ 2 * (b✝ + field / 2) ≤ energy field (coulomb n) ψ
    --> c0 : 0 < c✝;  a3 : Nm Ψ = c✝ * Nm tr;  a4 : En n Ψ = c✝ * En n tr
    --> a : ↑n ^ 2 * (rho * ∫ (r : ℂ), vS s0 r) - ∑ i, pot (vS s0) n (lat (st i) + (x i - lat (st i))) ≤ 1e-9 * ↑n ^ 2
    --> b : (Jel (vL s0) n fun i => lat (st i) + (x i - lat (st i))) ≤ 2 / √π * (1e-15 * (1e6 * ↑n ^ 2))
    --> c : -(1e-9 * ↑n ^ 2) ≤ ↑n ^ 2 * (rho * ∫ (r : ℂ), vS s0 r) - slf (vS s0) n
    simp only [add_sub_cancel, e] at a b c
    --> a : ↑n ^ 2 * (rho * (2 / √π * (π / s0))) - ∑ x_1, pot (vS s0) n (x x_1) ≤ 1e-9 * ↑n ^ 2
    --> b : (Jel (vL s0) n fun i => x i) ≤ 2 / √π * (1e-15 * (1e6 * ↑n ^ 2))
    --> c : -(1e-9 * ↑n ^ 2) ≤ ↑n ^ 2 * (rho * (2 / √π * (π / s0))) - slf (vS s0) n
    rw [← add_mul, ← mul_assoc, Jel_split h0, Jel.eq_1 (vS s0)]; gcongr
    --> ⊢ Jel (vL s0) n x + ((∑ i, ∑ j, vS s0 (x i - x j)) / 2 - ∑ i, pot (vS s0) n (x i) + slf (vS s0) n / 2) ≤ 1 / 2 * ((SS fun i j => vS s0 (x i - x j)) + …)
    simp [SS, sum_add_distrib, vS_zero h0]
    --> ⊢ … ≤ 2⁻¹ * (∑ x_1, ∑ x_2, vS s0 (x x_1 - x x_2) + ↑n ^ 2 * (2 / √π * s0) + …)
    linear_combination a + b + c / 2 + (by positivity : 0 ≤ n ^ 2 / √π * s0)) le_rfl |>.le ⟨tr_nice.iJel n, rfl⟩
  --> V : ∫ (x : Si n → ℂ), (fun x => Jel cou n x * ‖tr x‖ ^ 2) x ≤ 1 / 2 * (2 / √π * (↑n ^ 2 * Nm tr * (up 6 + (π * rho + 1e-9 * s0) / s0)) + ↑n ^ 2 * (2 / √π * (2e-9 - π * rho / s0) + 3e-9) * ∫ (x : Si n → ℂ), ‖tr x‖ ^ 2)
  have p := sB_pos
  --> p : 0 < sB
  have k : 1 / sB * (3e-9 / √π + 1.5e-9) ≤ 1e-7 := by
    have q : 0.1 ≤ sB := Real.le_sqrt_of_sq_le (by norm_num)
    grw [← q, ← Real.one_le_sqrt.2 (by linarith [Real.pi_gt_three] : 1 ≤ π)]; /-> ⊢ 1 / 0.1 * (3e-9 / 1 + 15e-10) ≤ 1e-7 -/ norm_num
  rw [add_div, mul_div_cancel_right₀ _ h0.ne', ← Nm] at V
  --> V : … ≤ 1 / 2 * (2 / √π * (↑n ^ 2 * Nm tr * (up 6 + (π * rho / s0 + 1e-9))) + … * Nm tr)
  rw [En, kc, ← sB]; /-> ⊢ (∫ (x : Si n → ℂ), kin tr x) + 1 / sB * ∫ (x : Si n → ℂ), Jel cou n x * ‖tr x‖ ^ 2 ≤ ↑n ^ 2 * (ek + 1 / sB * (2 / √π) / 2 * up 6 + 1e-7 + 1 / 2) * Nm tr -/ linear_combination K + 1 / sB * V + n ^ 2 * Nm (tr (n := n)) * k
end W
end

theorem main : Facts → Claim (-0.10684073) ∧ ¬Claim (-0.10555488) := fun h =>
  have : W.FF := ⟨h⟩
  ⟨W.lower W.f_low, W.upper W.f_upp⟩
```
